# Energy of the molecule C₄H₁₀O (SMILES CCCOC): bounds proved in Lean

## Problem

I want rigorous lower and upper bounds on the ground-state energy of the molecule C₄H₁₀O (SMILES CCCOC), in hartree. It has 42 electrons, whose total spin is free. The Hamiltonian is the nonrelativistic Coulomb one, with fixed point nuclei, and the energy includes their repulsion. The Lean file below gives their positions in bohr.

## Result

The exact value is between -245.8339 and -232.1671. The bounds differ by 5.6% of the size of the lower one.

## The claim in Lean 4

```lean
import Mathlib

open MeasureTheory

abbrev Space := EuclideanSpace ℝ (Fin 3)

/-- `N` quantum particles: their masses, their potential energy, and a condition on their wave function. -/
structure Particles (N : ℕ) where
  mass : Fin N → ℝ
  potential : (Fin N → Space) → ℝ
  Allowed : ((Fin N → Space) → ℝ) → Prop

def Particles.IsState {N : ℕ} (S : Particles N) (ψ : (Fin N → Space) → ℝ) : Prop :=
  ContDiff ℝ (⊤ : ℕ∞) ψ ∧ HasCompactSupport ψ ∧ S.Allowed ψ ∧ ∫ x, ψ x ^ 2 = 1

noncomputable def kinetic {N : ℕ} (mass : Fin N → ℝ) (ψ : (Fin N → Space) → ℝ)
    (x : Fin N → Space) : ℝ :=
  ∑ i, ∑ k, fderiv ℝ ψ x (Pi.single i (EuclideanSpace.single k 1)) ^ 2 / (2 * mass i)

noncomputable def Particles.energy {N : ℕ} (S : Particles N) (ψ : (Fin N → Space) → ℝ) : ℝ :=
  ∫ x, (kinetic S.mass ψ x + S.potential x * ψ x ^ 2)

noncomputable def Particles.groundEnergy {N : ℕ} (S : Particles N) : ℝ :=
  sInf (S.energy '' {ψ | S.IsState ψ})

/-- The Pauli principle for electrons, of which the first `up` have spin up and the rest spin down. -/
def Pauli {N : ℕ} (up : ℕ) (ψ : (Fin N → Space) → ℝ) : Prop :=
  ∀ i j : Fin N, i ≠ j → (i.val < up ↔ j.val < up) → ∀ x, ψ (x ∘ Equiv.swap i j) = -ψ x

/-- The Coulomb energy of electrons at `x`, among nuclei given as (charge, position). -/
noncomputable def coulomb {N : ℕ} (nuclei : List (ℝ × Space)) (x : Fin N → Space) : ℝ :=
  ∑ i, ((∑ j ∈ Finset.Iio i, 1 / ‖x i - x j‖) - (nuclei.map fun n => n.1 / ‖x i - n.2‖).sum)

/-- The Coulomb repulsion of the nuclei, with each pair counted once. -/
noncomputable def nuclearRepulsion : List (ℝ × Space) → ℝ
  | [] => 0
  | n :: rest => (rest.map fun m => n.1 * m.1 / ‖n.2 - m.2‖).sum + nuclearRepulsion rest

/-- `N` electrons, `up` of them with spin up, among fixed nuclei. -/
noncomputable def molecule (N up : ℕ) (nuclei : List (ℝ × Space)) : Particles N where
  mass _ := 1
  potential x := coulomb nuclei x + nuclearRepulsion nuclei
  Allowed := Pauli up

/-- The same particles, with a further condition on their wave function. -/
def Particles.restrict {N : ℕ} (S : Particles N) (P : ((Fin N → Space) → ℝ) → Prop) : Particles N :=
  { S with Allowed := fun ψ => S.Allowed ψ ∧ P ψ }

/-- The same particles, with `V` added to their potential energy. -/
def Particles.perturb {N : ℕ} (S : Particles N) (V : (Fin N → Space) → ℝ) : Particles N :=
  { S with potential := fun x => S.potential x + V x }

/-- The energy levels, by the min-max principle. They are counted from 0, with multiplicity. -/
noncomputable def Particles.level {N : ℕ} (S : Particles N) (k : ℕ) : ℝ :=
  sInf {E | ∃ ψ : Fin (k + 1) → (Fin N → Space) → ℝ, ∀ c : Fin (k + 1) → ℝ, ∑ a, c a ^ 2 = 1 →
    S.IsState (∑ a, c a • ψ a) ∧ S.energy (∑ a, c a • ψ a) ≤ E}

noncomputable def mean {N : ℕ} (f ψ : (Fin N → Space) → ℝ) : ℝ :=
  ∫ x, f x * ψ x ^ 2

/-- The value of `A` in the ground state, or its least value if there are several: the lower limit of
`A ψ` as the energy of `ψ` tends to the lowest. -/
noncomputable def Particles.groundValue {N : ℕ} (S : Particles N) (A : ((Fin N → Space) → ℝ) → ℝ) : ℝ :=
  sSup {a | ∃ ε > 0, ∀ ψ, S.IsState ψ → S.energy ψ ≤ S.groundEnergy + ε → a ≤ A ψ}

noncomputable def nuclei : List (ℝ × Space) :=
  [(6, !₂[-0.003, -0.549, -4.657]), (6, !₂[0.005, 1.029, -2.251]), (6, !₂[0.001, -0.624, 0.107]),
   (8, !₂[-0.007, 0.948, 2.259]), (6, !₂[0.002, -0.406, 4.535]), (1, !₂[-1.677, -1.74, -4.737]),
   (1, !₂[1.657, -1.76, -4.734]), (1, !₂[0.006, 0.671, -6.31]), (1, !₂[1.674, 2.238, -2.198]),
   (1, !₂[-1.655, 2.249, -2.194]), (1, !₂[1.686, -1.85, 0.129]), (1, !₂[-1.678, -1.857, 0.119]),
   (1, !₂[-0.008, 0.984, 6.05]), (1, !₂[-1.674, -1.619, 4.701]), (1, !₂[1.694, -1.595, 4.7])]

noncomputable def quantity : ℝ :=
  (molecule 42 21 nuclei).groundEnergy

def Claim (bound : ℝ) : Prop :=
  bound ≤ quantity
```

## Numerical facts

These assertions were checked in ball arithmetic. The proof assumes them, as the proposition `Facts` about exact real numbers, with their definitions in the namespace `Numerics`. A body of `...` stands for an array in the certificate.

```python
bits = 104
PI = pi
def nAll() -> Nat: ...
def nT() -> Nat: ...
def nP() -> Nat: ...
def oT() -> Nat: ...
def nB() -> Nat: ...
def nU() -> Nat: ...
def nH() -> Nat: ...
def oH() -> Nat: ...
def nK() -> Nat: ...
def oZ() -> Nat: ...
def nZ() -> Nat: ...
def nJ() -> Nat: ...
def n1() -> Nat: ...
def nF() -> Nat: ...
def nS() -> Nat: ...
def nL() -> Nat: ...
def nO() -> Nat: ...
def nE() -> Nat: ...
def nI() -> Nat: ...
def nM() -> Nat: ...
def nW() -> Nat: ...
def nFit() -> Nat: ...
def nQ() -> Nat: ...
def nC() -> Nat: ...
def nD() -> Nat: ...
def nHa() -> Nat: ...
def nR1() -> Nat: ...
def nR2() -> Nat: ...
def v0() -> Real: ...
def vA() -> Real: ...
def vt() -> Real: ...
def kap() -> Real: ...
def epsN() -> Real: ...
def epsS() -> Real: ...
def thP() -> Real: ...
def thB() -> Real: ...
def lB() -> Real: ...
def g0() -> Real: ...
def cell() -> Real: ...
# Nuclei.
@table(15)
def Zn(A: Nat) -> Real:
    return 8 if A == 3 else 6 if A < 5 else 1
@table(15, 3)
def Rn(A: Nat, d: Nat) -> Real:
    return (-0.003 if d == 0 else -0.549 if d == 1 else -4.657) if A == 0 else (0.005 if d == 0 else 1.029 if d == 1 else -2.251) if A == 1 else (0.001 if d == 0 else -0.624 if d == 1 else 0.107) if A == 2 else (-0.007 if d == 0 else 0.948 if d == 1 else 2.259) if A == 3 else (0.002 if d == 0 else -0.406 if d == 1 else 4.535) if A == 4 else (-1.677 if d == 0 else -1.74 if d == 1 else -4.737) if A == 5 else (1.657 if d == 0 else -1.76 if d == 1 else -4.734) if A == 6 else (0.006 if d == 0 else 0.671 if d == 1 else -6.31) if A == 7 else (1.674 if d == 0 else 2.238 if d == 1 else -2.198) if A == 8 else (-1.655 if d == 0 else 2.249 if d == 1 else -2.194) if A == 9 else (1.686 if d == 0 else -1.85 if d == 1 else 0.129) if A == 10 else (-1.678 if d == 0 else -1.857 if d == 1 else 0.119) if A == 11 else (-0.008 if d == 0 else 0.984 if d == 1 else 6.05) if A == 12 else (-1.674 if d == 0 else -1.619 if d == 1 else 4.701) if A == 13 else (1.694 if d == 0 else -1.595 if d == 1 else 4.7)
Enn = sum(Zn(B) * Zn(A) / sqrt(((Rn(B,0) - Rn(A,0)) ** 2 + (Rn(B,1) - Rn(A,1)) ** 2 + (Rn(B,2) - Rn(A,2)) ** 2)) for A in range(15) for B in range(A))
# Gaussian integrals.
def nvol(a: Real) -> Real:
    q = PI / a
    return q * sqrt(q)
def nkf(a: Real, b: Real, r: Real) -> Real:
    return exp(-(a * b / (a + b) * r))
def nov(a: Real, b: Real, r: Real) -> Real:
    return nvol(a + b) * nkf(a, b, r)
def nkin(a: Real, b: Real, r: Real) -> Real:
    return a * b / (a + b) * (3 - 2 * (a * b / (a + b)) * r) * nov(a, b, r)
def Wn(v: Real, s: Real) -> Real:
    return 2 / sqrt(PI) / sqrt(v) * boys(0, s / v) if s < 1e-6 else erf(sqrt(s / v)) / sqrt(s)
def tk(v: Real, s: Real, g: Real) -> Real:
    q = 1 + g * v
    return exp(-(g * s / q)) / (q * sqrt(q))
def tw(i: Nat, j: Nat) -> Real:
    return 1 if i == j else 2
def dl(i: Nat, j: Nat) -> Real:
    return 1 if i == j else 0
# The primitive Gaussians.
def pa(i: Nat) -> Real: ...
def pb(i: Nat, j: Nat) -> Real: ...
def pat(i: Nat) -> Nat: ...
@table(nAll())
def ea(i: Nat) -> Real:
    return pa(i) if 0 < pa(i) else 1
@table(nAll(), 3)
def eb(i: Nat, d: Nat) -> Real:
    return ea(i) * Rn(pat(i), d) if pat(i) < 15 else pb(i, d)
@table(nAll(), 3)
def ex(i: Nat, d: Nat) -> Real:
    return eb(i, d) / ea(i)
@table(nAll())
def ev(i: Nat) -> Real:
    return 1 / ea(i)
@table(nAll())
def eo(i: Nat) -> Real:
    return nvol(ea(i))
def pr(i: Nat, j: Nat) -> Real:
    return ((ex(i,0) - ex(j,0)) ** 2 + (ex(i,1) - ex(j,1)) ** 2 + (ex(i,2) - ex(j,2)) ** 2)
def kp(i: Nat, j: Nat) -> Real:
    return nkf(ea(i), ea(j), pr(i, j))
def So(i: Nat, j: Nat) -> Real:
    return nov(ea(i), ea(j), pr(i, j))
def Ki(i: Nat, j: Nat) -> Real:
    return nkin(ea(i), ea(j), pr(i, j))
def md(i: Nat, j: Nat, d: Nat) -> Real:
    return (ea(i) * ex(i, d) + ea(j) * ex(j, d)) / (ea(i) + ea(j))
def vv(i: Nat, j: Nat) -> Real:
    return 1 / (ea(i) + ea(j))
def isp(i: Nat, j: Nat, k: Nat) -> Nat:
    return 1 if ea(k) == ea(i) + ea(j) and eb(k, 0) == eb(i, 0) + eb(j, 0) and eb(k, 1) == eb(i, 1) + eb(j, 1) and eb(k, 2) == eb(i, 2) + eb(j, 2) else 0
# Gram-Schmidt: 0 is the determinant, 1 + A and 6 + A belong to core A.
def gn(i: Nat) -> Nat: ...
def gl(i: Nat) -> Nat: ...
def oD(i: Nat) -> Nat: ...
def oC(i: Nat) -> Nat: ...
def iL(i: Nat) -> Nat: ...
def iR(i: Nat) -> Nat: ...
def iw(i: Nat) -> Nat: ...
def gv(i: Nat, j: Nat, k: Nat) -> Real: ...
def sL(i: Nat) -> Real: ...
@table(5, nO())
def gw(A: Nat, i: Nat) -> Real:
    return 1 / (sL(A) * sL(A) * kp(iL(A), oC(A) + i))
@table(11, nH(), nH())
def Sg(p: Nat, i: Nat, j: Nat) -> Real:
    return (So(oH() + i, oH() + j) if p == 0 else So(oD(p - 1) + i, oD(p - 1) + j) if p < 6 else gw(p - 6, i) * So(oC(p - 6) + i, oD(p - 6) + j)) if i < gl(p) and j < gl(p) else 0
@table(11, nO(), nO())
def GO(p: Nat, a: Nat, b: Nat) -> Real:
    return sum(gv(p, a, i) * Sg(p, i, j) * gv(p, b, j) for i in range(gl(p)) for j in range(gl(p)))
@table(11, nO(), nO())
def GW(p: Nat, a: Nat, k: Nat) -> Real:
    return dl(a, k) - sum(sum(GW(p, b, l) * GO(p, a, l) for l in range(gn(p))) / sum(GW(p, b, l) * GO(p, b, l) for l in range(gn(p))) * GW(p, b, k) for b in range(a))
@table(11, nO())
def GN(p: Nat, a: Nat) -> Real:
    return sum(GW(p, a, l) * GO(p, a, l) for l in range(gn(p)))
@table(11, nO(), nH())
def GC(p: Nat, a: Nat, i: Nat) -> Real:
    return sum(GW(p, a, k) / sqrt(GN(p, a)) * gv(p, k, i) for k in range(gn(p)))
assert all(0 < GN(p, a) for p in range(11) for a in range(gn(p)))
assert gn(0) == 21 and gl(0) == nH()
assert 0 < v0() and 0 < vA() and 0 < vt() and vt() <= v0() and 0 < epsS() and 0 < thB() and 0 < lB() and 0 < g0() and 0 < cell()
# Radial inequalities.
def nN(i: Nat) -> Nat: ...
def ty(i: Nat) -> Nat: ...
def na(i: Nat, j: Nat) -> Real: ...
def nc(i: Nat, j: Nat) -> Real: ...
def me(i: Nat) -> Real: ...
def mc(i: Nat) -> Real: ...
def sg(n: Nat, i: Nat) -> Real:
    return 81 * (i / n) ** 8
def RAD(t: Nat, s: Real) -> Real:
    return sum(nc(t, k) * exp(-na(t, k) * s) for k in range(nN(t)))
assert all(0 <= na(t, k) and 0 <= nc(t, k) for t in range(2) for k in range(nN(t))) and all(0 <= me(r) for r in range(nM()))
assert all(Wn(vt(), sg(nR1(), i)) - Wn(v0() + vA(), sg(nR1(), i)) <= epsN() + RAD(t, sg(nR1(), i + 1)) for t in range(2) for i in range(nR1()))
assert Wn(vt(), sg(nR1(), nR1())) - Wn(v0() + vA(), sg(nR1(), nR1())) <= epsN()
def mlo(s: Real, t: Real) -> Real:
    return sum(mc(r) * exp(-me(r) * (t if 0 <= mc(r) else s)) for r in range(nM()))
assert all(exp(-(2 * g0()) * sg(nR2(), i)) <= mlo(sg(nR2(), i), sg(nR2(), i + 1)) * (Wn(vt(), sg(nR2(), i + 1)) - Wn(v0() + v0(), sg(nR2(), i + 1)) + epsS()) for i in range(nR2()))
assert exp(-(2 * g0()) * sg(nR2(), nR2())) <= sum(mc(r) if me(r) == 0 else min(mc(r), 0) * exp(-me(r) * sg(nR2(), nR2())) for r in range(nM())) * epsS()
# The potential, as a sum of Gaussians. Number 0 is anisotropic and number 1 is constant.
def wa(i: Nat) -> Real: ...
def vc(i: Nat, j: Nat) -> Real: ...
def wl(i: Nat) -> Real: ...
def tP(i: Nat) -> Real: ...
def hc(i: Nat) -> Real: ...
def wn(i: Nat) -> Nat: ...
def vi(i: Nat, j: Nat) -> Nat: ...
def wi(i: Nat) -> Nat: ...
def ni(i: Nat, j: Nat) -> Nat: ...
def hi(i: Nat) -> Nat: ...
@table(nT(), 3)
def ta(i: Nat, d: Nat) -> Real:
    return wa(d) if i == 0 else 0 if i == 1 else ea(i)
@table(nT())
def tv(i: Nat) -> Real:
    return sum(vc(j, s) if vi(j, s) == i else 0 for j in range(nW()) for s in range(wn(j)))
assert all(0 < wa(d) for d in range(3))
assert all(wi(j) < nT() and 0 < wl(j) and all(vi(j, s) < nT() and all(ta(wi(j), d) <= 2 * ta(vi(j, s), d) for d in range(3)) for s in range(wn(j))) for j in range(nW()))
assert all(ty(A) < 2 and all(2 <= ni(A, k) and ni(A, k) < nT() and pat(ni(A, k)) == A and ea(ni(A, k)) == na(ty(A), k) for k in range(nN(ty(A)))) for A in range(15))
assert all(2 <= hi(k) and hi(k) < nT() and v0() < ev(hi(k)) for k in range(nHa()))
assert all(2 <= iL(A) and iL(A) < nT() for A in range(5))
assert all(tv(i) <= sum(hc(k) if hi(k) == i else 0 for k in range(nHa())) - sum(Zn(A) * nc(ty(A), k) if ni(A, k) == i else 0 for A in range(15) for k in range(nN(ty(A)))) - sum(sL(A) * sL(A) if iL(A) == i else 0 for A in range(5)) for i in range(nT()))
assert 2 + nP() <= nT() and all(0 <= tP(k) for k in range(nP()))
# Two pointwise inequalities, checked on an octree.
def cn(i: Nat) -> Nat: ...
def bn(i: Nat, j: Nat, k: Nat) -> Nat: ...
def bi(i: Nat, j: Nat, k: Nat, l: Nat) -> Nat: ...
@table(2, nT())
def oc(p: Nat, i: Nat) -> Real:
    return tv(i) - sum(wl(j) if wi(j) == i else 0 for j in range(nW())) - (lB() if 0 == i else 0) + sum(tP(k) if 2 + k == i else 0 for k in range(nP())) if p == 0 else sum(-(tP(k) / ea(2 + k)) if 2 + k == i else 0 for k in range(nP()))
def ok(p: Nat) -> Real:
    return kap() if p == 0 else thP()
def far(p: Nat, i: Nat, x: Real, y: Real, z: Real, h: Real) -> Real:
    return 0 if 0 <= oc(p, i) else oc(p, i) * exp(-(ta(i, 0) * max(abs(x - ex(i, 0)) - h, 0) ** 2 + ta(i, 1) * max(abs(y - ex(i, 1)) - h, 0) ** 2 + ta(i, 2) * max(abs(z - ex(i, 2)) - h, 0) ** 2))
def cz(d: Nat, a: Nat) -> Real:
    return (2 * real(a) + 1 - cn(d)) * cell()
@table(cn(0), cn(1), cn(2), nT())
def mult(a: Nat, b: Nat, c: Nat, i: Nat) -> Nat:
    return sum(1 if bi(a, b, c, s) == i else 0 for s in range(bn(a, b, c)))
@table(3, cn(2), nT())
def fx(d: Nat, a: Nat, i: Nat) -> Real:
    return exp(-(ta(i, d) * max(abs(cz(d, a) - ex(i, d)) - cell(), 0) ** 2))
@table(2, cn(0), cn(1), cn(2))
def rst(p: Nat, a: Nat, b: Nat, c: Nat) -> Real:
    return ok(p) + sum((0 if 0 <= oc(p, i) else oc(p, i) * (fx(0, a, i) * fx(1, b, i) * fx(2, c, i))) if mult(a, b, c, i) == 0 else 0 for i in range(nT()))
def nG() -> Nat: ...
def env(c: Real, a: Real, H: Real, e: Real) -> Real:
    return exp(-(a * e * e) - (a * H * (2 * abs(e) + H)) ** 2 * 0.125) if 0 <= c else exp(a * (H * H * 0.25 - e * e))
def low(p: Nat, a: Nat, b: Nat, c: Nat, x: Real, y: Real, z: Real, h: Real) -> Nat:
    n = bn(a, b, c)
    H = 2 * h / (nG() + 1)
    @table(n)
    def I(s: Nat) -> Nat:
        return bi(a, b, c, s)
    @table(n)
    def u(s: Nat) -> Nat:
        return 1 if ta(I(s), 0) * H * H < 1.23456789 else 0
    r = rst(p, a, b, c) + sum(0 if u(s) == 1 else far(p, I(s), x, y, z, h) for s in range(n))
    @table(nG() + 2, n)
    def A(k: Nat, s: Nat) -> Real:
        return oc(p, I(s)) * env(oc(p, I(s)), ta(I(s), 0), H, x - h + k * H - ex(I(s), 0)) if u(s) == 1 else 0
    @table(nG() + 2, n)
    def B(k: Nat, s: Nat) -> Real:
        return env(oc(p, I(s)), ta(I(s), 1), H, y - h + k * H - ex(I(s), 1)) if u(s) == 1 else 0
    @table(nG() + 2, n)
    def C(k: Nat, s: Nat) -> Real:
        return env(oc(p, I(s)), ta(I(s), 2), H, z - h + k * H - ex(I(s), 2)) if u(s) == 1 else 0
    @table(nG() + 2, nG() + 2, n)
    def AB(k: Nat, l: Nat, s: Nat) -> Real:
        return A(k, s) * B(l, s)
    return sum(0 if 0 <= r + sum(AB(k, l, s) * C(m, s) for s in range(n)) else 1 for k in range(nG() + 2) for l in range(nG() + 2) for m in range(nG() + 2))
def box(p: Nat, a: Nat, b: Nat, c: Nat, k: Nat, x: Real, y: Real, z: Real, h: Real) -> Nat:
    return 0 if low(p, a, b, c, x, y, z, h) == 0 else 1 if k == 0 else sum(box(p, a, b, c, k - 1, x + (i - 0.5) * h, y + (j - 0.5) * h, z + (l - 0.5) * h, h / 2) for i in range(2) for j in range(2) for l in range(2))
assert all(mult(a, b, c, i) <= 1 for a in range(cn(0)) for b in range(cn(1)) for c in range(cn(2)) for i in range(nT()))
assert all(bi(a, b, c, s) < nT() for a in range(cn(0)) for b in range(cn(1)) for c in range(cn(2)) for s in range(bn(a, b, c)))
assert all(0 <= ok(p) + sum(min(oc(p, i), 0) * exp(-(ta(i, d) * max(cn(d) * cell() - abs(ex(i, d)), 0) ** 2)) for i in range(nT())) for p in range(2) for d in range(3))
@table(2, cn(0), cn(1), cn(2))
def bad(p: Nat, a: Nat, b: Nat, c: Nat) -> Nat:
    return box(p, a, b, c, 12, cz(0, a), cz(1, b), cz(2, c), cell())
assert all(bad(p, a, b, c) == 0 for p in range(2) for a in range(cn(0)) for b in range(cn(1)) for c in range(cn(2)))
# The energy of the determinant.
@table(nH(), nH())
def PH(i: Nat, j: Nat) -> Real:
    return sum(GC(0, m, i) * GC(0, m, j) for m in range(21))
@table(nH(), nH())
def HS(i: Nat, j: Nat) -> Real:
    return tw(i, j) * So(oH() + i, oH() + j)
@table(nH(), nH())
def HV(i: Nat, j: Nat) -> Real:
    return vv(oH() + i, oH() + j)
@table(nH(), nH())
def HW(i: Nat, j: Nat) -> Real:
    return Wn(HV(i, j), 0)
@table(nH(), nH(), 3)
def HX(i: Nat, j: Nat, d: Nat) -> Real:
    return md(oH() + i, oH() + j, d)
def eri(i: Nat, j: Nat, k: Nat, l: Nat) -> Real:
    c = (4 * PH(i, j) * PH(k, l) - PH(i, k) * PH(j, l) - PH(i, l) * PH(j, k)) * HS(i, j) * HS(k, l)
    return max(c, 0) * HW(i, j) if abs(c) < 1e-9 else c * Wn(HV(i, j) + HV(k, l), ((HX(i,j,0) - HX(k,l,0)) ** 2 + (HX(i,j,1) - HX(k,l,1)) ** 2 + (HX(i,j,2) - HX(k,l,2)) ** 2))
EU = Enn + 2 * sum(PH(i, j) * Ki(oH() + i, oH() + j) for i in range(nH()) for j in range(nH())) - sum(Zn(A) * (2 * sum(PH(i, j) * So(oH() + i, oH() + j) * Wn(HV(i, j), ((HX(i,j,0) - Rn(A,0)) ** 2 + (HX(i,j,1) - Rn(A,1)) ** 2 + (HX(i,j,2) - Rn(A,2)) ** 2)) for i in range(nH()) for j in range(nH()))) for A in range(15)) + sum(tw(i, k) * sum(eri(i, j, k, l) for j in range(i + 1) for l in range(k + 1)) for i in range(nH()) for k in range(i + 1)) / 2
assert show(EU) < -232.1671
# The functionals.
def fo(i: Nat) -> Nat: ...
def fL(i: Nat) -> Nat: ...
def fp(i: Nat) -> Nat: ...
def fj(i: Nat) -> Nat: ...
def au(i: Nat) -> Nat: ...
def ix(i: Nat, j: Nat) -> Nat: ...
def iv(i: Nat, j: Nat) -> Nat: ...
def rk(i: Nat) -> Nat: ...
def yx(i: Nat, j: Nat, k: Nat) -> Real: ...
def yp(i: Nat, j: Nat, k: Nat) -> Real: ...
def yG(i: Nat, j: Nat) -> Real: ...
def yD(i: Nat) -> Real: ...
@table(21, nK(), nU())
def yy(m: Nat, k: Nat, i: Nat) -> Real:
    return sum(yx(m, s, k) * yp(m, s, i) for s in range(rk(m)))
@table(nK(), nU())
def yk(k: Nat, i: Nat) -> Real:
    return kp(au(k), oT() + i)
@table(21, nZ())
def zc(m: Nat, p: Nat) -> Real:
    return sum(yy(m, k, iv(p, k)) * yk(k, iv(p, k)) if iv(p, k) < nU() else 0 for k in range(nK()))
def fc(a: Nat, i: Nat) -> Real:
    return zc(fj(a), i) if fp(a) == 12 else 1 if fp(a) == 11 else GC(fp(a), fj(a), i)
def isf(a: Nat, p: Nat, j: Nat, o: Nat, l: Nat) -> Nat:
    return 1 if fp(a) == p and fj(a) == j and fo(a) == o and fL(a) == l else 0
def oA(A: Nat) -> Nat:
    return nB() + 42 + A * nL()
assert all(isf(i, 11, 0, oT() + i, 1) == 1 for i in range(nB()))
assert all(isf(nB() + m, 0, m, oH(), nH()) == 1 and isf(nB() + 21 + m, 12, m, oZ(), nZ()) == 1 for m in range(21))
assert all(isf(oA(A) + a, 6 + A, a, oD(A), nO()) == 1 for A in range(5) for a in range(nO()))
assert all(isf(oA(A) + nO(), 1 + A, 0, oD(A), gl(1 + A)) == 1 and 0 < gn(1 + A) and gn(6 + A) == nO() and gl(6 + A) == nO() and oA(A) + nL() <= n1() for A in range(5))
assert all(isf(n1() + k, 11, 0, 2 + k, 1) == 1 for k in range(nP()))
assert nF() == n1() + nP() and nU() <= nB() and nB() + 42 <= n1() and nO() < nL() and 0 < nI()
# The short-range repulsion of the core electrons.
def cx(i: Nat, j: Nat) -> Nat: ...
def cy(i: Nat, j: Nat) -> Nat: ...
def jx(i: Nat, j: Nat, k: Nat) -> Nat: ...
def jy(i: Nat, j: Nat, k: Nat) -> Nat: ...
def ct(i: Nat, j: Nat) -> Nat: ...
def cg(i: Nat, j: Nat) -> Real: ...
def cC(i: Nat, j: Nat, k: Nat) -> Real: ...
def cf(i: Nat, j: Nat, k: Nat) -> Real: ...
def cu(i: Nat, j: Nat, k: Nat) -> Real: ...
def cw(i: Nat, j: Nat) -> Real: ...
def ck(i: Nat, j: Nat) -> Real: ...
def cl(i: Nat, j: Nat) -> Real: ...
def cM(i: Nat, j: Nat, k: Nat, l: Nat) -> Real: ...
assert all(0 < sL(A) and isp(iR(A), iR(A), iL(A)) == 1 and all(isp(iL(A), oC(A) + i, oD(A) + i) == 1 for i in range(nO())) and all(0 < cl(A, s) for s in range(nO() + 1)) for A in range(5))
assert all(0 <= cg(A, e) and isp(iR(A), ct(A, e), jx(A, A, e)) == 1 and all(isp(iw(B), cx(A, e), jx(A, B, e)) == 1 and isp(iw(B), cy(A, e), jy(A, B, e)) == 1 for B in range(5)) for A in range(5) for e in range(nE()))
@table(5, 5, nI(), nE())
def CB(A: Nat, B: Nat, j: Nat, e: Nat) -> Real:
    return cC(A, j, e) * (kp(iw(B), cx(A, e)) * kp(iw(B), cy(A, e)))
@table(5, nI(), nE())
def CT(A: Nat, j: Nat, e: Nat) -> Real:
    return CB(A, A, j, e) / (sL(A) * kp(iR(A), ct(A, e)))
def two(i: Nat, j: Nat, k: Nat, l: Nat, g: Real) -> Real:
    return So(i, j) * So(k, l) * tk(vv(i, j) + vv(k, l), ((md(i,j,0) - md(k,l,0)) ** 2 + (md(i,j,1) - md(k,l,1)) ** 2 + (md(i,j,2) - md(k,l,2)) ** 2), g)
def twom(i: Nat, j: Nat, k: Nat, l: Nat, g: Real) -> Real:
    v = vv(i, j) + vv(k, l)
    s = ((md(i,j,0) - md(k,l,0)) ** 2 + (md(i,j,1) - md(k,l,1)) ** 2 + (md(i,j,2) - md(k,l,2)) ** 2)
    return So(i, j) * So(k, l) * sum(mc(r) * tk(v, s, me(r) + g) for r in range(nM()))
@table(5, 5, nE(), nE())
def ED(A: Nat, B: Nat, e: Nat, f: Nat) -> Real:
    return twom(jx(A, B, e), jx(A, B, f), jy(A, B, e), jy(A, B, f), cg(A, e) + cg(A, f))
@table(5, 5, nE(), nE())
def EX(A: Nat, B: Nat, e: Nat, f: Nat) -> Real:
    return twom(jy(A, B, e), jx(A, B, f), jx(A, B, e), jy(A, B, f), cg(A, e) + cg(A, f))
@table(5, nI(), nI())
def MD(A: Nat, i: Nat, j: Nat) -> Real:
    return sum(CB(A, B, i, e) * ED(A, B, e, f) * CB(A, B, j, f) for B in range(5) for e in range(nE()) for f in range(nE()))
@table(5, nI(), nI())
def MX(A: Nat, i: Nat, j: Nat) -> Real:
    return sum(CB(A, B, i, e) * EX(A, B, e, f) * CB(A, B, j, f) for B in range(5) for e in range(nE()) for f in range(nE()))
@table(5)
def TT(A: Nat) -> Real:
    return sum(sum(tw(j, 0) * CT(A, j, e) * CT(A, j, f) for j in range(nI())) * two(ct(A, e), ct(A, f), jy(A, A, e), jy(A, A, f), (g0() + cg(A, e)) + (g0() + cg(A, f))) for e in range(nE()) for f in range(nE()))
def qa(A: Nat, i: Nat, e: Nat) -> Real:
    return (g0() + cg(A, e)) / (1 + (g0() + cg(A, e)) * vv(oC(A) + i, jx(A, A, e)))
@table(5, nO(), nE())
def ua(A: Nat, i: Nat, e: Nat) -> Real:
    return qa(A, i, e) + ea(jy(A, A, e))
@table(5, nO(), nE(), 3)
def ux(A: Nat, i: Nat, e: Nat, d: Nat) -> Real:
    return (qa(A, i, e) * md(oC(A) + i, jx(A, A, e), d) + ea(jy(A, A, e)) * ex(jy(A, A, e), d)) / ua(A, i, e)
@table(5, nO(), nE())
def uc(A: Nat, i: Nat, e: Nat) -> Real:
    return So(oC(A) + i, jx(A, A, e)) * tk(vv(oC(A) + i, jx(A, A, e)), 0, g0() + cg(A, e)) * nkf(qa(A, i, e), ea(jy(A, A, e)), ((md(oC(A) + i, jx(A, A, e),0) - ex(jy(A, A, e),0)) ** 2 + (md(oC(A) + i, jx(A, A, e),1) - ex(jy(A, A, e),1)) ** 2 + (md(oC(A) + i, jx(A, A, e),2) - ex(jy(A, A, e),2)) ** 2))
@table(5, nE(), nE())
def den(A: Nat, e: Nat, f: Nat) -> Real:
    return sum(tw(j, 0) * CB(A, A, j, e) * CB(A, A, j, f) for j in range(nI()))
@table(5, nO(), nO())
def QQ(A: Nat, i: Nat, k: Nat) -> Real:
    return tw(i, k) * sum(den(A, e, f) * (uc(A, i, e) * (uc(A, k, f) * nov(ua(A, i, e), ua(A, k, f), ((ux(A,i,e,0) - ux(A,k,f,0)) ** 2 + (ux(A,i,e,1) - ux(A,k,f,1)) ** 2 + (ux(A,i,e,2) - ux(A,k,f,2)) ** 2)))) for e in range(nE()) for f in range(nE())) if k <= i else 0
@table(5, nO(), nE(), nL())
def TE(A: Nat, i: Nat, e: Nat, k: Nat) -> Real:
    return uc(A, i, e) * nov(ua(A, i, e), ea(oD(A) + k), ((ux(A,i,e,0) - ex(oD(A) + k,0)) ** 2 + (ux(A,i,e,1) - ex(oD(A) + k,1)) ** 2 + (ux(A,i,e,2) - ex(oD(A) + k,2)) ** 2))
@table(5, nI(), nO(), nL())
def TJ(A: Nat, j: Nat, i: Nat, k: Nat) -> Real:
    return sum(CB(A, A, j, e) * TE(A, i, e, k) for e in range(nE()))
assert all(fo(oA(A) + b) == oD(A) for A in range(5) for b in range(nL()))
@table(5, nI(), nO(), nL())
def TL(A: Nat, j: Nat, i: Nat, b: Nat) -> Real:
    return sum(fc(oA(A) + b, k) * TJ(A, j, i, k) for k in range(fL(oA(A) + b)))
@table(5, nL(), nL())
def SP(A: Nat, i: Nat, j: Nat) -> Real:
    return So(oD(A) + i, oD(A) + j)
@table(5, nL(), nL())
def SL(A: Nat, a: Nat, b: Nat) -> Real:
    return sum(fc(oA(A) + a, i) * SP(A, i, j) * fc(oA(A) + b, j) for i in range(fL(oA(A) + a)) for j in range(fL(oA(A) + b)))
@table(5, nO(), nO())
def XA(A: Nat, a: Nat, i: Nat) -> Real:
    return GC(6 + A, a, i) * gw(A, i)
@table(5, nO())
def XS(A: Nat, i: Nat) -> Real:
    return sum(cw(A, a) * XA(A, a, i) for a in range(nO()))
@table(5, nO(), nI())
def va(A: Nat, a: Nat, j: Nat) -> Real:
    return sum(XA(A, a, i) * TL(A, j, i, nO()) for i in range(nO()))
@table(5, nI())
def vs(A: Nat, j: Nat) -> Real:
    return sum(XS(A, i) * TL(A, j, i, nO()) for i in range(nO())) - sum(cu(A, j, b) * SL(A, nO(), b) for b in range(nL()))
@table(5, nO())
def Na(A: Nat, a: Nat) -> Real:
    return sum(XA(A, a, i) * QQ(A, i, k) * XA(A, a, k) for i in range(nO()) for k in range(nO()))
def Ns(A: Nat) -> Real:
    return sum(XS(A, i) * QQ(A, i, k) * XS(A, k) for i in range(nO()) for k in range(nO())) + sum(tw(j, 0) * (sum(cu(A, j, a) * SL(A, a, b) * cu(A, j, b) for a in range(nL()) for b in range(nL())) - 2 * sum(XS(A, i) * TL(A, j, i, b) * cu(A, j, b) for i in range(nO()) for b in range(nL()))) for j in range(nI()))
@table(5)
def Nn(A: Nat) -> Real:
    return show(TT(A) - sum(Na(A, a) for a in range(nO())) + sum((Na(A, a) - sum(tw(j, 0) * va(A, a, j) ** 2 for j in range(nI()))) / cl(A, a) for a in range(nO())) + (Ns(A) - sum(tw(j, 0) * vs(A, j) ** 2 for j in range(nI()))) / cl(A, nO()))
def cF(A: Nat, j: Nat, b: Nat) -> Real:
    return dl(nO(), b) if j == 0 else cf(A, j, b)
def cE(A: Nat, a: Nat, b: Nat) -> Real:
    return dl(a, b) - cw(A, a) * dl(nO(), b)
@table(5, nI(), nL())
def cU(A: Nat, j: Nat, b: Nat) -> Real:
    return 2 * cu(A, j, b) - sum(MD(A, i, j) * cF(A, i, b) for i in range(nI())) + dl(0, j) * ck(A, b)
@table(5, nI(), nL())
def cV(A: Nat, j: Nat, b: Nat) -> Real:
    return sum(2 * va(A, a, j) * cE(A, a, b) for a in range(nO())) + 2 * vs(A, j) * dl(nO(), b) - sum(MX(A, i, j) * cF(A, i, b) for i in range(nI())) - dl(0, j) * ck(A, b)
@table(5, nL(), nL())
def MU(A: Nat, a: Nat, b: Nat) -> Real:
    return sum(cU(A, j, a) * cF(A, j, b) for j in range(nI()))
@table(5, nL(), nL())
def MV(A: Nat, a: Nat, b: Nat) -> Real:
    return sum(cV(A, j, a) * cF(A, j, b) for j in range(nI()))
@table(5, nL(), nL())
def MB(A: Nat, a: Nat, b: Nat) -> Real:
    return sum(cl(A, s) * cE(A, s, a) * cE(A, s, b) for s in range(nO()))
assert all(psd(nL(), lambda a, b: cM(A, t, a, b)) for A in range(5) for t in range(4))
assert all(psd(nL(), lambda a, b: cM(A, 2, a, b) + cM(A, 3, a, b) - MU(A, a, b)) and psd(nL(), lambda a, b: cM(A, 0, a, b) + cM(A, 1, a, b) - MU(A, a, b) - MB(A, a, b)) and psd(nL(), lambda a, b: cM(A, 0, a, b) + cM(A, 1, a, b) - MU(A, a, b) - MB(A, a, b) + 2 * MV(A, a, b)) for A in range(5))
def MC(A: Nat, a: Nat, b: Nat) -> Real:
    return MU(A, a, b) - 2 * MV(A, a, b) + MB(A, a, b) - cM(A, 0, a, b)
@table(5)
def tz(A: Nat) -> Real:
    return sum((cM(A, 1, a, b) + cM(A, 3, a, b)) * SL(A, a, b) for a in range(nL()) for b in range(nL()))
@table(5, nL())
def cH(A: Nat, b: Nat) -> Real:
    return sum((MC(A, a, b) + MC(A, b, a)) * SL(A, nO(), a) for a in range(nL()))
@table(5, nL(), nL())
def NA(A: Nat, a: Nat, b: Nat) -> Real:
    return (2 * MU(A, a, b) - MV(A, a, b) - cM(A, 0, a, b) - cM(A, 2, a, b)) - dl(nO(), a) * cH(A, b) + tz(A) * (dl(nO(), a) * dl(nO(), b)) - Nn(A) * sum(tw(j, 0) * cF(A, j, a) * cF(A, j, b) for j in range(nI())) + sum(dl(s, a) * dl(s, b) for s in range(nO()))
def cA(A: Nat) -> Real:
    return show(2 * sum(SL(A, nO(), a) * MC(A, a, b) * SL(A, nO(), b) for a in range(nL()) for b in range(nL())) - 2 * tz(A) - 2 * cl(A, nO()))
cAs = sum(cA(A) for A in range(5))
# The long-range fluctuations.
def rv(i: Nat) -> Real:
    return ev(i) - v0() if v0() < ev(i) else 1
def rc(i: Nat) -> Real:
    return eo(i) / nvol(1 / rv(i))
def RK(i: Nat, j: Nat) -> Real:
    return rc(i) * rc(j) * nkin(1 / rv(i), 1 / rv(j), pr(i, j)) / (2 * PI)
@table(nK(), nK())
def Ga(k: Nat, l: Nat) -> Real:
    return yG(max(k, l), min(k, l))
@table(21, rk(20), nK())
def yz(m: Nat, s: Nat, l: Nat) -> Real:
    return sum(yx(m, s, k) * Ga(l, k) for k in range(nK()))
@table(nK(), 21, rk(20))
def yzT(l: Nat, m: Nat, s: Nat) -> Real:
    return yz(m, s, l)
assert all(v0() < ev(au(k)) and all(ix(k, i) < nZ() and iv(ix(k, i), k) == i and isp(au(k), oT() + i, oZ() + ix(k, i)) == 1 for i in range(nU())) and all(nU() <= iv(p, k) or ix(k, iv(p, k)) == p for p in range(nZ())) for k in range(nK()))
assert psd(nK(), lambda k, l: tw(k, l) * (Ga(k, l) - 2 * sum(yzT(k, m, s) * yzT(l, m, s) for m in range(21) for s in range(rk(m))) - RK(au(k), au(l))) if l <= k else 0)
def ni1(a: Real, b: Real, c: Real) -> Real:
    return sqrt(PI / a) * exp(b * b * (1 / a) - c)
def hw1(i: Nat, j: Nat, d: Nat) -> Real:
    return ni1(ea(i) + ea(j) - ta(0, d), ea(i) * ex(i, d) + ea(j) * ex(j, d) - ta(0, d) * ex(0, d), ea(i) * ex(i, d) * ex(i, d) + ea(j) * ex(j, d) * ex(j, d) - ta(0, d) * ex(0, d) * ex(0, d))
@table(nH(), nH())
def hw(i: Nat, j: Nat) -> Real:
    return hw1(oH() + i, oH() + j, 0) * hw1(oH() + i, oH() + j, 1) * hw1(oH() + i, oH() + j, 2)
assert all(ta(0, d) < 2 * ea(oH() + i) for i in range(nH()) for d in range(3)) and all(0 <= yD(m) for m in range(21))
assert psd(21, lambda a, b: dl(a, b) * yD(a) - sum(GC(0, a, i) * hw(i, j) * GC(0, b, j) for i in range(nH()) for j in range(nH())))
@table(nB(), nJ())
def SBT(i: Nat, p: Nat) -> Real:
    return So(p, oT() + i)
@table(oT() + nB(), nB())
def SB(p: Nat, i: Nat) -> Real:
    return SBT(i, p)
@table(21, rk(20), nU())
def yq(m: Nat, s: Nat, j: Nat) -> Real:
    return sum(yp(m, s, i) * SB(oT() + j, i) for i in range(nU()))
@table(21, nK(), nU())
def yw(m: Nat, k: Nat, j: Nat) -> Real:
    return sum(yz(m, s, k) * yq(m, s, j) for s in range(rk(m)))
@table(21, 21)
def yA(a: Nat, b: Nat) -> Real:
    return sum(yy(b, k, j) * yw(a, k, j) for k in range(nK()) for j in range(nU()))
@table(21, rk(20), rk(20))
def yg(m: Nat, s: Nat, t: Nat) -> Real:
    return sum(yz(m, s, k) * yx(m, t, k) for k in range(nK()))
@table(21)
def yc(m: Nat) -> Real:
    return 1 / 2 - Wn(v0() + v0(), 0) * yD(m) / (4 * lB())
@table(nU(), 21, rk(20))
def yr(j: Nat, m: Nat, s: Nat) -> Real:
    return yc(m) * sum(yg(m, s, t) * yp(m, t, j) for t in range(rk(m))) - 1 / 2 * yp(m, s, j)
@table(nU(), 21, rk(20))
def ypT(i: Nat, m: Nat, s: Nat) -> Real:
    return yp(m, s, i)
@table(nU(), nU())
def Pen(i: Nat, j: Nat) -> Real:
    return sum(ypT(i, m, s) * yr(j, m, s) for m in range(21) for s in range(rk(m)))
@table(nZ(), nH())
def ZH(p: Nat, j: Nat) -> Real:
    return So(oZ() + p, oH() + j)
@table(nZ(), 21)
def ZM(p: Nat, m: Nat) -> Real:
    return sum(GC(0, m, j) * ZH(p, j) for j in range(nH()))
@table(nK(), nB() - nU(), 3)
def T3x(k: Nat, i: Nat, d: Nat) -> Real:
    return md(au(k), oT() + (nU() + i), d)
@table(nK(), nB() - nU(), nH())
def T3(k: Nat, i: Nat, j: Nat) -> Real:
    return nov(ea(au(k)) + ea(oT() + (nU() + i)), ea(oH() + j), ((T3x(k,i,0) - ex(oH() + j,0)) ** 2 + (T3x(k,i,1) - ex(oH() + j,1)) ** 2 + (T3x(k,i,2) - ex(oH() + j,2)) ** 2))
@table(nB(), 21, nK())
def Xi(i: Nat, m: Nat, k: Nat) -> Real:
    return yk(k, i) * ZM(ix(k, i), m) if i < nU() else kp(au(k), oT() + i) * sum(GC(0, m, j) * T3(k, i - nU(), j) for j in range(nH()))
@table(nB(), 21, rk(20))
def Xs(i: Nat, m: Nat, s: Nat) -> Real:
    return sum(yx(m, s, k) * Xi(i, m, k) for k in range(nK()))
@table(nU(), nB())
def XX(j: Nat, i: Nat) -> Real:
    return sum(ypT(j, m, s) * Xs(i, m, s) for m in range(21) for s in range(rk(m)))
# The potential between trial functions, and its residual.
def q1(i: Nat) -> Nat: ...
def q2(i: Nat) -> Nat: ...
def q3(i: Nat) -> Nat: ...
def tA(i: Nat, j: Nat) -> Nat: ...
def tB(i: Nat, j: Nat, k: Nat) -> Nat: ...
def tC(i: Nat, j: Nat) -> Nat: ...
def tD(i: Nat) -> Nat: ...
def kl(i: Nat, j: Nat) -> Nat: ...
def ko(i: Nat) -> Nat: ...
def jm(i: Nat) -> Nat: ...
def jc(i: Nat) -> Nat: ...
def dd(i: Nat) -> Nat: ...
def fN(i: Nat) -> Nat: ...
def fO(i: Nat) -> Nat: ...
def fi(i: Nat) -> Nat: ...
def jb(i: Nat) -> Real: ...
def da(i: Nat) -> Real: ...
def ff(i: Nat, j: Nat) -> Real: ...
def pc(i: Nat, j: Nat, d: Nat) -> Nat:
    return jm(ko(d) + max(kl(i, d), kl(j, d)) * (max(kl(i, d), kl(j, d)) + 1) // 2 + min(kl(i, d), kl(j, d)))
def isq(t: Nat, a: Nat, b: Nat, c: Nat) -> Nat:
    return 1 if q1(t) == a and q2(t) == b and q3(t) == c else 0
assert all(dd(jc(pc(i, j, d))) == d and da(jc(pc(i, j, d))) == ea(oT() + i) + ea(oT() + j) and jb(pc(i, j, d)) == eb(oT() + i, d) + eb(oT() + j, d) for i in range(nB()) for j in range(nB()) for d in range(3))
assert all(isq(tD(j), 1, 1, wi(j)) == 1 and all(isq(tA(j, s), vi(j, s), 1, 1) == 1 and isq(tC(j, s), 1, vi(j, s), wi(j)) == 1 and all(isq(tB(j, s, t), vi(j, s), vi(j, t), wi(j)) == 1 for t in range(s + 1)) for s in range(wn(j))) for j in range(nW()))
assert all(fi(fO(j) + s) < nB() and all(ta(wi(j), d) < 2 * ea(oT() + fi(fO(j) + s)) for d in range(3)) for j in range(nW()) for s in range(fN(j)))
@table(3, nQ())
def QB(d: Nat, t: Nat) -> Real:
    return ta(q1(t), d) * ex(q1(t), d) + ta(q2(t), d) * ex(q2(t), d) - ta(q3(t), d) * ex(q3(t), d)
@table(3, nQ())
def QC(d: Nat, t: Nat) -> Real:
    return ta(q1(t), d) * ex(q1(t), d) ** 2 + ta(q2(t), d) * ex(q2(t), d) ** 2 - ta(q3(t), d) * ex(q3(t), d) ** 2
def QA(c: Nat, t: Nat) -> Real:
    return da(c) + (ta(q1(t), dd(c)) + ta(q2(t), dd(c)) - ta(q3(t), dd(c)))
@table(nD(), nQ())
def XI(c: Nat, t: Nat) -> Real:
    return 1 / QA(c, t)
@table(nD(), nQ())
def XR(c: Nat, t: Nat) -> Real:
    return sqrt(PI / QA(c, t))
@table(nC())
def jq(j: Nat) -> Real:
    return jb(j) ** 2 / da(jc(j))
@table(nC(), nQ())
def X1(j: Nat, t: Nat) -> Real:
    b = jb(j) + QB(dd(jc(j)), t)
    return XR(jc(j), t) * exp(b * b * XI(jc(j), t) - (jq(j) + QC(dd(jc(j)), t)))
def X3(a: Nat, b: Nat, c: Nat, t: Nat) -> Real:
    return X1(a, t) * X1(b, t) * X1(c, t)
@table(nW(), wn(0), wn(0))
def c2(j: Nat, s: Nat, t: Nat) -> Real:
    return tw(s, t) * (vc(j, s) * vc(j, t))
@table(nB(), nB())
def VM(i: Nat, k: Nat) -> Real:
    a = pc(i, k, 0)
    b = pc(i, k, 1)
    c = pc(i, k, 2)
    return tw(i, k) * (kp(oT() + i, oT() + k) * sum(sum(vc(j, s) * X3(a, b, c, tA(j, s)) for s in range(wn(j))) - sum(c2(j, s, t) * X3(a, b, c, tB(j, s, t)) for s in range(wn(j)) for t in range(s + 1)) / wl(j) for j in range(nW()))) if k <= i else 0
def fw(i: Nat) -> Nat: ...
assert all(fw(fO(j) + s) == j for j in range(nW()) for s in range(fN(j)))
@table(nFit(), fN(0))
def W0(f: Nat, t: Nat) -> Real:
    i = fi(f)
    k = fi(fO(fw(f)) + t)
    return kp(oT() + i, oT() + k) * X3(pc(i, k, 0), pc(i, k, 1), pc(i, k, 2), tD(fw(f)))
@table(nF(), nB())
def BB(a: Nat, i: Nat) -> Real:
    return sum(fc(a, k) * SBT(i, fo(a) + k) for k in range(fL(a)))
@table(nB(), nFit())
def FY(k: Nat, f: Nat) -> Real:
    i = fi(f)
    j = fw(f)
    return (2 * (kp(oT() + i, oT() + k) * sum(vc(j, s) * X3(pc(i, k, 0), pc(i, k, 1), pc(i, k, 2), tC(j, s)) for s in range(wn(j)))) - sum(ff(k, fO(j) + t) * W0(f, t) for t in range(fN(j)))) / wl(j) - 2 * BB(i, k)
th = thP() + thB()
@table(nB(), nB())
def HM(i: Nat, k: Nat) -> Real:
    return th * Ki(oT() + i, oT() + k) + (-2 * kap()) * So(oT() + i, oT() + k) + VM(i, k) + sum(ff(i, fO(j) + s) * FY(k, fO(j) + s) for j in range(nW()) for s in range(fN(j)))
@table(nB(), nB())
def FM(a: Nat, i: Nat) -> Real:
    return sum(ff(i, fO(j) + s) if fi(fO(j) + s) == a else 0 for j in range(nW()) for s in range(fN(j)))
# The kinetic energy outside the trial space.
def OO(i: Nat, j: Nat) -> Real: ...
def LL(i: Nat, j: Nat) -> Real: ...
@table(nB(), nB())
def KM(i: Nat, j: Nat) -> Real:
    return Ki(oT() + i, oT() + j)
@table(nB(), nB())
def KO(b: Nat, i: Nat) -> Real:
    return sum(OO(b, j) * KM(i, j) for j in range(b + 1))
assert psd(nB(), lambda a, b: tw(a, b) * (dl(a, b) - sum(OO(b, i) * KO(a, i) for i in range(b + 1))) if b <= a else 0)
def J0(i: Nat, j: Nat) -> Real:
    return eo(i) * Wn(ev(i) + ev(j), pr(i, j)) * eo(j)
def Jh(i: Nat, j: Nat) -> Real:
    return J0(i, j) / 2 if i == j else J0(i, j)
@table(nJ() // 2 + 1, nJ() + 2)
def JS(r: Nat, c: Nat) -> Real:
    return Jh(r, c) if c <= r else Jh(nJ() - r, c - (r + 1))
def JF(i: Nat, b: Nat) -> Real:
    r = i if 2 * i <= nJ() else nJ() - i
    o = fo(b) if 2 * i <= nJ() else fo(b) + (nJ() - i + 1)
    m = fj(b)
    return sum(zc(m, j) * JS(r, o + j) for j in range(min(fL(b), i + 1 - fo(b)))) if fp(b) == 12 else sum(fc(b, j) * JS(r, o + j) for j in range(min(fL(b), i + 1 - fo(b))))
@table(nJ(), n1() - nB())
def JT(i: Nat, b: Nat) -> Real:
    return JF(i, nB() + b)
@table(nF(), nJ())
def JU(b: Nat, i: Nat) -> Real:
    return JT(i, b - nB()) if nB() <= b and b < n1() else JF(i, b)
assert all(fo(a) + fL(a) <= nJ() for a in range(nF()))
@table(nF(), nF())
def JH(b: Nat, a: Nat) -> Real:
    o = fo(a)
    m = fj(a)
    return sum(zc(m, i) * JU(b, o + i) for i in range(fL(a))) if fp(a) == 12 else sum(fc(a, i) * JU(b, o + i) for i in range(fL(a)))
@table(nF(), nB())
def BO(a: Nat, b: Nat) -> Real:
    return sum(OO(b, i) * BB(a, i) for i in range(b + 1))
@table(nF(), nF())
def G1(a: Nat, b: Nat) -> Real:
    return (JH(b, a) + JH(a, b)) / (2 * PI) - sum(BO(a, k) * BO(b, k) for k in range(nB())) if b <= a else 0
def ln(b: Nat) -> Nat:
    return n1() - b if b < n1() else 1
@table(nF(), n1())
def lv(b: Nat, i: Nat) -> Real:
    return LL(b, i) if b < n1() else sqrt(tP(b - n1()) / eo(2 + (b - n1())))
@table(nF(), nF())
def G2(a: Nat, b: Nat) -> Real:
    return G1(max(a, b), min(a, b))
@table(nF(), nF())
def G3(b: Nat, a: Nat) -> Real:
    return sum(lv(b, i) * G2(a, b + i) for i in range(ln(b))) if b <= a else 0
@table(nF(), nF())
def G4(a: Nat, b: Nat) -> Real:
    return tw(a, b) * (thB() * dl(a, b) - sum(lv(a, i) * G3(b, a + i) for i in range(ln(a)))) if b <= a else 0
assert psd(nF(), lambda a, b: G4(a, b))
# The one-body inequality.
def zv(i: Nat, j: Nat) -> Real: ...
def kap2() -> Real: ...
def nS1() -> Nat: ...
def nS2() -> Nat: ...
@table(nB(), n1())
def BT(i: Nat, a: Nat) -> Real:
    return BB(a, i)
@table(n1() + nB(), n1())
def EE(i: Nat, b: Nat) -> Real:
    return (LL(b, i - b) if b <= i else 0) if i < n1() else -sum(LL(b, k) * BT(i - n1(), b + k) for k in range(n1() - b))
@table(n1() + nB(), n1() + nB())
def MM(i: Nat, j: Nat) -> Real:
    return (tw(i, j) * sum(EE(i, b) * EE(j, b) for b in range(min(n1(), j + 1))) if j <= i else 0) + (sum(zv(s, (i - (0))) * zv(s, (j - (0))) for s in range(nS())) if 0 <= i and i < 0 + nB() and 0 <= j and j < 0 + nB() else 0) + (Pen((i - (0)), (j - (0))) if 0 <= i and i < 0 + nU() and 0 <= j and j < 0 + nU() else 0) - 1 / 2 * (yA((i - (nB())), (j - (nB()))) if nB() <= i and i < nB() + 21 and nB() <= j and j < nB() + 21 else 0) + (dl((i - (nB())), (j - (nB() + 21))) if nB() <= i and i < nB() + 21 and nB() + 21 <= j and j < nB() + 21 + 21 else 0) + sum((NA(A, (i - (oA(A))), (j - (oA(A)))) if oA(A) <= i and i < oA(A) + nL() and oA(A) <= j and j < oA(A) + nL() else 0) for A in range(5)) + 2 * (FM((i - (0)), (j - (n1()))) if 0 <= i and i < 0 + nB() and n1() <= j and j < n1() + nB() else 0) - (XX((i - (0)), (j - (n1()))) if 0 <= i and i < 0 + nU() and n1() <= j and j < n1() + nB() else 0) + (HM((i - (n1())), (j - (n1()))) if n1() <= i and i < n1() + nB() and n1() <= j and j < n1() + nB() else 0)
assert th + sum(Zn(A) for A in range(15)) * (4 / sqrt(PI) * sqrt(vt())) <= 1 and 0 <= kap()
def xH(i: Nat) -> Real:
    return sum(Zn(A) * (eo(i) * (1 / nvol(1 / (vA() + rv(i))) * exp(-(((Rn(A,0) - ex(i,0)) ** 2 + (Rn(A,1) - ex(i,1)) ** 2 + (Rn(A,2) - ex(i,2)) ** 2) / (vA() + rv(i)))))) for A in range(15))
cG = 21 * Wn(v0() + v0(), 0) + sum(Zn(A) * Wn(vA() + vA(), ((Rn(A,0) - Rn(B,0)) ** 2 + (Rn(A,1) - Rn(B,1)) ** 2 + (Rn(A,2) - Rn(B,2)) ** 2)) * Zn(B) for A in range(15) for B in range(15)) / 2 + sum(hc(k) * xH(hi(k)) for k in range(nHa())) + sum(hc(k) * RK(hi(k), hi(l)) * hc(l) for k in range(nHa()) for l in range(nHa())) / 2
EL = Enn - cG - 42 * (2 * kap() + sum(Zn(A) for A in range(15)) * epsN()) - 861 * epsS() + cAs - 2 * sum(zv(s, i) * SB(oT() + i, j) * zv(s, j) for s in range(nS1()) for i in range(nB()) for j in range(nB())) - 42 * kap2()
@table(nS2(), nB())
def zS(s: Nat, i: Nat) -> Real:
    return sum(zv(nS1() + s, j) * SB(oT() + i, j) for j in range(nB()))
assert nS() == nS1() + nS2() and 0 < kap2()
assert psd(nS2(), lambda s, t: kap2() * dl(s, t) - sum(zv(nS1() + s, i) * zS(t, i) for i in range(nB())))
assert -245.8339 <= show(EL)
assert psd(n1() + nB(), lambda i, j: MM(i, j))
```

The certificate's arrays, by value or by size: oC = [14173, 14208, 14243, 14278, 14313]; iL = [1917, 1918, 1919, 1920, 1921]; iR = [14348, 14426, 14504, 14582, 14660]; iw = [14349, 14427, 14505, 14583, 14661]; sL = [1.999999999998, 1.999999999998, 1.999999999998, 2.680951323688221, 1.999999999998]; cx: 5 × 176; cy: 5 × 176; jx: 5 × 5 × 176; jy: 5 × 5 × 176; ct: 5 × 176; cg: 5 × 176; cC: 5 × 5 × 176; cf: 5 × 5 × 48; cu: 5 × 5 × 48; cw: 5 × 35; ck: 5 × 48; cl: 5 × 36; cM: 5 × 4 × 48 × 48; nAll = 14738; nT = 1942; nP = 1787; oT = 1942; nB = 791; nU = 430; nH = 157; oH = 2733; nK = 420; oZ = 3130; nZ = 10623; nJ = 13753; n1 = 1073; nF = 2860; nS = 71; nS1 = 20; nS2 = 51; kap2 = 0.0273277539483474; nL = 48; nO = 35; nE = 176; nI = 5; nM = 8; nW = 91; nFit = 1128; nQ = 2273; nC = 82769; nD = 4023; nHa = 53; nG = 3; nR1 = 500000; nR2 = 100000; v0 = 0.453125; vA = 2.796875; vt = 9.094947017729282e-13; kap = 9.5367431640625e-07; epsN = 7.62939453125e-06; epsS = 9.5367431640625e-07; thP = 0.5625; thB = 0.4373779296875; lB = 0.375; g0 = 0.953125; cell = 0.4; pa: 14738; pb: 14738 × 3; pat: 14738; gn = [21, 13, 13, 13, 13, 13, 35, 35, 35, 35, 35]; gl = [157, 48, 48, 48, 48, 48, 35, 35, 35, 35, 35]; oD = [2890, 2938, 2986, 3034, 3082]; gv: 11 × 35 × 157; nN = [19, 11]; ty = [0, 0, 0, 0, 0, 1, 1, 1, 1, 1, 1, 1, 1, 1, 1]; na: 2 × 19; nc: 2 × 19; me = [0.0, 0.484375, 0.890625, 1.09375, 3.0, 12.0, 70.0, 900.0]; mc: 8; wa = [0.11767578125, 0.105224609375, 0.02001953125]; vc: 91 × 53; wl: 91; tP: 1787; hc: 53; wn: 91; ….

The calls to `show` printed:

```text
[-232.1699576298511961458227 +/- 2.87e-10]
[0.05342778142870578832544880 +/- 5.19e-15]
[0.05369607348027278997457587 +/- 8.87e-15]
[0.05303104586860096221554522 +/- 9.66e-15]
[0.07525112154232839567855132 +/- 4.85e-14]
[0.05302456707925972859035841 +/- 5.77e-15]
[-23.41804435692907229618771 +/- 3.75e-16]
[-23.51381161391924544646988 +/- 5.83e-16]
[-23.49686957374630939852040 +/- 5.74e-16]
[-43.17302492814483540178898 +/- 9.95e-16]
[-23.47635917897455353844431 +/- 3.81e-16]
[-245.8207220385499936207305 +/- 2.91e-15]
```

## Proof

Comments that start with `-->` or `/->` are Lean's own output: what is new in the first goal and its hypotheses before the next tactic, apart from very long entries. In them, … is a subterm that hasn't changed since that goal or hypothesis was last shown.

```lean
-- Left out here: 19 repetitive declarations (gs, hf, pos, …, box).
theorem Facts.ub (F : Facts) : ((Numerics.«EU») < (-(232.1671 : ℝ))) := F.2.2.2.2.2.2.2.2.2.2.2.2.2.2.2.2.2.2.2.1

-- Left out here: 25 repetitive declarations (fT, fH, fD, …, z2).
theorem Facts.lb (F : Facts) : ((-(245.8339 : ℝ)) ≤ (Numerics.«EL»)) := F.2.2.2.2.2.2.2.2.2.2.2.2.2.2.2.2.2.2.2.2.2.2.2.2.2.2.2.2.2.2.2.2.2.2.2.2.2.2.2.2.2.2.2.2.2.1
theorem Facts.k3 (F : Facts) : (Numerics.psd ((Numerics.«n1») + (Numerics.«nB»)) fun «i» «j» : ℕ => (Numerics.«MM» «i» «j»)) := F.2.2.2.2.2.2.2.2.2.2.2.2.2.2.2.2.2.2.2.2.2.2.2.2.2.2.2.2.2.2.2.2.2.2.2.2.2.2.2.2.2.2.2.2.2.2.1
set_option maxHeartbeats 1600000
set_option synthInstance.maxHeartbeats 200000
open MeasureTheory Finset Function
open scoped BoundedContinuousFunction
noncomputable section

namespace Sol

section Alg
variable {V : Type*} [AddCommGroup V] [Module ℝ V]
def lc (n : ℕ) (c : ℕ → ℝ) (f : ℕ → V) : V := ∑ i ∈ range n, c i • f i
def QF (n : ℕ) (M : ℕ → ℕ → ℝ) (x : ℕ → ℝ) : ℝ := ∑ i ∈ range n, ∑ j ∈ range n, x i * M i j * x j
def TR (n : ℕ) (A M : ℕ → ℕ → ℝ) : ℝ := ∑ i ∈ range n, ∑ j ∈ range n, A i j * M i j
def PSD (n : ℕ) (M : ℕ → ℕ → ℝ) : Prop := ∀ x, 0 ≤ QF n M x
structure Bil (q : V → V → ℝ) : Prop where
  symm : ∀ a b, q a b = q b a
  addl : ∀ a b c, q (a + b) c = q a c + q b c
  smull : ∀ (r : ℝ) a c, q (r • a) c = r * q a c
namespace Bil
variable {q : V → V → ℝ} (H : Bil q)
include H
lemma addr (a b c) : q c (a + b) = q c a + q c b := by simp only [H.symm c, H.addl]
lemma smulr (r : ℝ) (a c) : q c (r • a) = r * q c a := by simp only [H.symm c, H.smull]
lemma subl (a b c) : q (a - b) c = q a c - q b c := by
  have := H.addl (a - b) b c; rw [sub_add_cancel] at this; /-> this : q a c = q (a - b) c + q b c -/ linarith
lemma subr (a b c) : q c (a - b) = q c a - q c b := by simp only [H.symm c, H.subl]
lemma zerol (c) : q 0 c = 0 := by simpa using H.subl 0 0 c
lemma suml {ι} (s : Finset ι) (f : ι → V) (c) : q (∑ i ∈ s, f i) c = ∑ i ∈ s, q (f i) c :=
  map_sum (AddMonoidHom.mk' (q · c) fun a b => H.addl a b c) f s
lemma sumr {ι} (s : Finset ι) (f : ι → V) (c) : q c (∑ i ∈ s, f i) = ∑ i ∈ s, q c (f i) := by
  simp only [H.symm c, H.suml]
lemma lcl (n c f b) : q (lc n c f) b = ∑ i ∈ range n, c i * q (f i) b := by
  simp only [lc, H.suml, H.smull]
lemma lcr (n c f b) : q b (lc n c f) = ∑ i ∈ range n, c i * q b (f i) := by
  simp only [lc, H.sumr, H.smulr]
lemma ss {ι κ} (s : Finset ι) (t : Finset κ) (c : ι → ℝ) (d : κ → ℝ) (f : ι → V) (g : κ → V) :
    q (∑ i ∈ s, c i • f i) (∑ j ∈ t, d j • g j) = ∑ i ∈ s, ∑ j ∈ t, c i * q (f i) (g j) * d j := by
  rw [H.suml]; simp only [H.sumr, H.smull, H.smulr]
  --> ⊢ ∑ x ∈ s, ∑ x_1 ∈ t, c x * (d x_1 * q (f x) (g x_1)) = ∑ i ∈ s, ∑ j ∈ t, c i * q (f i) (g j) * d j
  exact sum_congr rfl fun _ _ => sum_congr rfl fun _ _ => by ring
lemma qf (n c f) : q (lc n c f) (lc n c f) = QF n (fun i j => q (f i) (f j)) c := H.ss ..
lemma tr {ι} (s : Finset ι) (n) (w : ι → ℝ) (x y : ι → ℕ → ℝ) (f) :
    ∑ t ∈ s, w t * q (lc n (x t) f) (lc n (y t) f)
      = TR n (fun i j => ∑ t ∈ s, w t * x t i * y t j) (fun i j => q (f i) (f j)) := by
  simp only [lc, H.ss, TR, sum_mul, mul_sum]
  --> ⊢ ∑ x_1 ∈ s, ∑ x_2 ∈ range n, ∑ i ∈ range n, w x_1 * (x x_1 x_2 * q (f x_2) (f i) * y x_1 i) = ∑ x_1 ∈ range n, ∑ x_2 ∈ range n, ∑ i ∈ s, w i * x i x_1 * y i x_2 * q (f x_1) (f x_2)
  rw [sum_comm]; refine sum_congr rfl fun _ _ => ?_
  --> x✝ : x✝¹ ∈ range n
  --> ⊢ ∑ x_1 ∈ s, ∑ i ∈ range n, w x_1 * (x x_1 x✝¹ * q (f x✝¹) (f i) * y x_1 i) = ∑ x_1 ∈ range n, ∑ i ∈ s, w i * x i x✝¹ * y i x_1 * q (f x✝¹) (f x_1)
  rw [sum_comm]; /-> ⊢ ∑ y_1 ∈ range n, ∑ x_1 ∈ s, w x_1 * (x x_1 x✝¹ * q (f x✝¹) (f y_1) * y x_1 y_1) = … -/ exact sum_congr rfl fun _ _ => sum_congr rfl fun _ _ => by ring
lemma tr1 {ι} (s : Finset ι) (n) (x y : ι → ℕ → ℝ) (f) :
    ∑ t ∈ s, q (lc n (x t) f) (lc n (y t) f)
      = TR n (fun i j => ∑ t ∈ s, x t i * y t j) (fun i j => q (f i) (f j)) := by
  simpa using H.tr s n (fun _ => 1) x y f
variable (P : ∀ a, 0 ≤ q a a)
include P
lemma quad (a b) (t : ℝ) : 0 ≤ q a a * (t * t) + 2 * q a b * t + q b b := by
  have := P (t • a + b)
  --> this : 0 ≤ q (t • a + b) (t • a + b)
  simp only [H.addl, H.addr, H.smull, H.smulr, H.symm b a] at this; /-> this : 0 ≤ t * (t * q a a) + t * q a b + (t * q a b + q b b) -/ linarith
lemma cs (a b) : q a b ^ 2 ≤ q a a * q b b := by
  have := discrim_le_zero (H.quad P a b); unfold discrim at this; /-> this : (2 * q a b) ^ 2 - 4 * q a a * q b b ≤ 0 -/ linarith
lemma am (a b) {t : ℝ} (ht : 0 < t) : -(t * q a a) - q b b / t ≤ 2 * q a b := by
  have := H.quad P a b t
  --> this : 0 ≤ q a a * (t * t) + 2 * q a b * t + q b b
  refine le_of_mul_le_mul_right ?_ ht
  --> ⊢ (-(t * q a a) - q b b / t) * t ≤ 2 * q a b * t
  rw [sub_mul, div_mul_cancel₀ _ ht.ne']; /-> ⊢ -(t * q a a) * t - q b b ≤ 2 * q a b * t -/ linarith
lemma cssum {ι} (s : Finset ι) (v : ι → V) (a c : ι → ℝ) (ha : ∀ i, 0 ≤ a i) (hc : ∀ i, 0 ≤ c i)
    (h : ∀ i ∈ s, q (v i) (v i) ≤ a i * c i) :
    q (∑ i ∈ s, v i) (∑ i ∈ s, v i) ≤ (∑ i ∈ s, a i) * ∑ i ∈ s, c i := by
  have : ∑ i ∈ s, ∑ j ∈ s, 2 * q (v i) (v j) ≤ ∑ i ∈ s, ∑ j ∈ s, (a i * c j + c i * a j) := by
    refine sum_le_sum fun i hi => sum_le_sum fun j hj => ?_
    --> i : ι;  hi : i ∈ s;  j : ι;  hj : j ∈ s  ⊢ 2 * q (v i) (v j) ≤ a i * c j + c i * a j
    have := ha i; have := ha j; have := hc i; have := hc j
    --> this✝² : 0 ≤ a i;  this✝¹ : 0 ≤ a j;  this✝ : 0 ≤ c i;  this : 0 ≤ c j
    refine (abs_le_of_sq_le_sq' ?_ (by positivity)).2
    --> ⊢ (2 * q (v i) (v j)) ^ 2 ≤ (a i * c j + c i * a j) ^ 2
    have := mul_le_mul (h i hi) (h j hj) (P _) (by positivity)
    --> this : q (v i) (v i) * q (v j) (v j) ≤ a i * c i * (a j * c j)
    nlinarith [H.cs P (v i) (v j), sq_nonneg (a i * c j - c i * a j)]
  simp only [sum_add_distrib, ← mul_sum, ← sum_mul, ← H.sumr, ← H.suml] at this; /-> this : 2 * q (∑ i ∈ s, v i) (∑ i ∈ s, v i) ≤ (∑ i ∈ s, a i) * ∑ i ∈ s, c i + (∑ i ∈ s, c i) * ∑ i ∈ s, a i -/ linarith
end Bil
lemma psd_tr {n A M} (hA : PSD n A) (hM : PSD n M) (hs : ∀ i j, M i j = M j i) : 0 ≤ TR n A M := …  -- left out, as it's proved elsewhere
lemma Bil.psd {q : V → V → ℝ} (H : Bil q) (P : ∀ a, 0 ≤ q a a) {n A} (hA : PSD n A) (f : ℕ → V) :
    0 ≤ TR n A fun i j => q (f i) (f j) :=
  psd_tr hA (fun x => H.qf n x f ▸ P _) fun _ _ => H.symm _ _
end Alg

section Slots
variable {Ω : Type} [TopologicalSpace Ω] [MeasurableSpace Ω] [BorelSpace Ω] [SecondCountableTopology Ω]
  (ν : Measure Ω) [IsProbabilityMeasure ν] {N : ℕ}
def In : (Ω →ᵇ ℝ) →ₗ[ℝ] ℝ where
  toFun f := ∫ x, f x ∂ν
  map_add' f g := integral_add (f.integrable ν) (g.integrable ν)
  map_smul' c f := integral_smul c f
lemma In_eq (f : Ω →ᵇ ℝ) : In ν f = ∫ x, f x ∂ν := rfl
lemma In_mono {f g : Ω →ᵇ ℝ} (h : ∀ x, f x ≤ g x) : In ν f ≤ In ν g :=
  integral_mono (f.integrable ν) (g.integrable ν) h
lemma In_pos {f : Ω →ᵇ ℝ} (h : ∀ x, 0 ≤ f x) : 0 ≤ In ν f := integral_nonneg h
def ip (f g : Ω →ᵇ ℝ) : ℝ := In ν (f * g)
lemma ipB : Bil (ip ν) :=
  ⟨fun a b => by rw [ip, mul_comm, ip], fun a b c => by simp only [ip, add_mul, map_add],
   fun r a c => by simp only [ip, smul_mul_assoc, map_smul, smul_eq_mul]⟩
lemma ipP (f : Ω →ᵇ ℝ) : 0 ≤ ip ν f f := In_pos ν fun x => mul_self_nonneg (f x)
def pull {α β : Type} [TopologicalSpace α] [TopologicalSpace β] (g : β → α) (h : Continuous g) :
    (α →ᵇ ℝ) →ₗ[ℝ] (β →ᵇ ℝ) where
  toFun f := f.compContinuous ⟨g, h⟩
  map_add' _ _ := rfl
  map_smul' _ _ := rfl
local notation "𝓡" => (Fin N → Ω) →ᵇ ℝ
abbrev pm (N : ℕ) : Measure (Fin N → Ω) := Measure.pi fun _ => ν
def sl (k : Fin N) (X : Fin N → Ω) : 𝓡 →ₗ[ℝ] (Ω →ᵇ ℝ) := pull (update X k) (by fun_prop)
def At (k : Fin N) : (Ω →ᵇ ℝ) →ₗ[ℝ] 𝓡 := pull (· k) (by fun_prop)
def At2 (k l : Fin N) : (Ω × Ω →ᵇ ℝ) →ₗ[ℝ] 𝓡 := pull (fun X => (X k, X l)) (by fun_prop)
def tp (a b : Ω →ᵇ ℝ) : Ω × Ω →ᵇ ℝ := pull Prod.fst continuous_fst a * pull Prod.snd continuous_snd b
@[simp] lemma sl_apply (k X y) (F : 𝓡) : sl k X F y = F (update X k y) := rfl
@[simp] lemma At_apply (k : Fin N) (f : Ω →ᵇ ℝ) (X) : At k f X = f (X k) := rfl
@[simp] lemma At2_apply (k l : Fin N) (f : Ω × Ω →ᵇ ℝ) (X) : At2 k l f X = f (X k, X l) := rfl
@[simp] lemma tp_apply (a b : Ω →ᵇ ℝ) (p) : tp a b p = a p.1 * b p.2 := rfl
def Ex (k : Fin N) (F : 𝓡) : 𝓡 :=
  .ofNormedAddCommGroup (fun X => ∫ y, F (update X k y) ∂ν)
    (continuous_of_dominated (bound := fun _ => ‖F‖) (fun X => (sl k X F).continuous.aestronglyMeasurable)
      (fun X => .of_forall fun _ => F.norm_coe_le_norm _) (integrable_const _) (.of_forall fun y => by fun_prop))
    ‖F‖ fun X => by
      --> ⊢ ‖∫ (y : Ω), F (update X k y) ∂ν‖ ≤ ‖F‖
      simpa using norm_integral_le_of_norm_le_const (μ := ν) (.of_forall fun y => F.norm_coe_le_norm (update X k y))
lemma Ex_apply (k) (F : 𝓡) (X) : Ex ν k F X = ∫ y, F (update X k y) ∂ν := rfl
lemma In_Ex (k : Fin N) (F : 𝓡) : In (pm ν N) (Ex ν k F) = In (pm ν N) F := by
  cases N with
  --> k : Fin 0;  F : (Fin 0 → Ω) →ᵇ ℝ  ⊢ (In (pm ν 0)) (Ex ν k F) = (In (pm ν 0)) F
  | zero => exact k.elim0
  | succ n =>
  --> n : ℕ;  k : Fin (n + 1);  F : (Fin (n + 1) → Ω) →ᵇ ℝ
  --> ⊢ (In (pm ν (n + 1))) (Ex ν k F) = (In (pm ν (n + 1))) F
  have h (G : (Fin (n+1) → Ω) →ᵇ ℝ) : In (pm ν _) G = ∫ Z, ∫ y, G (k.insertNth y Z) ∂ν ∂(pm ν n) := by
    have m := (measurePreserving_piFinSuccAbove (fun _ => ν) k).symm
    --> m : MeasurePreserving (⇑(MeasurableEquiv.piFinSuccAbove (fun x => Ω) k).symm) (ν.prod (Measure.pi fun j => ν)) (Measure.pi fun x => ν)
    rw [In_eq, ← m.integral_comp']
    --> ⊢ ∫ (x : Ω × (Fin n → Ω)), G ((MeasurableEquiv.piFinSuccAbove (fun x => Ω) k).symm x) ∂ν.prod (Measure.pi fun j => ν) = …
    exact integral_prod_symm _ (m.integrable_comp_of_integrable (G.integrable _))
  --> h : ∀ (G : (Fin (n + 1) → Ω) →ᵇ ℝ), (In (pm ν (n + 1))) G = ∫ (Z : Fin n → Ω), ∫ (y : Ω), G (k.insertNth y Z) ∂ν ∂pm ν n
  simp [h, Ex_apply]
def Ind (k : Fin N) (F : 𝓡) : Prop := ∀ X y, F (update X k y) = F X
def an (k : Fin N) (a : Ω →ᵇ ℝ) (F : 𝓡) : 𝓡 := Ex ν k (At k a * F)
lemma an_apply (k a) (F : 𝓡) (X) : an ν k a F X = ∫ y, a y * F (update X k y) ∂ν := by
  simp [an, Ex_apply]
lemma an_ip (k a) (F : 𝓡) (X) : an ν k a F X = ip ν a (sl k X F) := an_apply ..
lemma an_addl (k a b) (F : 𝓡) : an ν k (a + b) F = an ν k a F + an ν k b F := by
  ext X; /-> X : Fin N → Ω  ⊢ (an ν k (a + b) F) X = (an ν k a F + an ν k b F) X -/ simp [an_ip, (ipB ν).addl]
lemma an_smull (k a) (r : ℝ) (F : 𝓡) : an ν k (r • a) F = r • an ν k a F := by
  ext X; /-> X : Fin N → Ω  ⊢ (an ν k (r • a) F) X = (r • an ν k a F) X -/ simp [an_ip, (ipB ν).smull]
lemma an_addr (k a) (F G : 𝓡) : an ν k a (F + G) = an ν k a F + an ν k a G := by
  ext X; /-> X : Fin N → Ω  ⊢ (an ν k a (F + G)) X = (an ν k a F + an ν k a G) X -/ simp [an_ip, (ipB ν).addr]
lemma an_smulr (k a) (r : ℝ) (F : 𝓡) : an ν k a (r • F) = r • an ν k a F := by
  ext X; /-> X : Fin N → Ω  ⊢ (an ν k a (r • F)) X = (r • an ν k a F) X -/ simp [an_ip, (ipB ν).smulr]
lemma ind_Ex (k) (F : 𝓡) : Ind k (Ex ν k F) := fun X y => by simp [Ex_apply]
lemma ind_an (k a) (F : 𝓡) : Ind k (an ν k a F) := ind_Ex ν _ _
lemma Ind.mul {k} {F G : 𝓡} (h : Ind k F) (g : Ind k G) : Ind k (F * G) := fun X y => by simp [h X y, g X y]
lemma ind_At {k l : Fin N} (h : l ≠ k) (a : Ω →ᵇ ℝ) : Ind k (At l a) := fun X y => by simp [h]
lemma Ind.ex {k l} {F : 𝓡} (h : Ind k F) (n : l ≠ k) : Ind k (Ex ν l F) := fun X y => by
  --> ⊢ (Ex ν l F) (update X k y) = (Ex ν l F) X
  simp only [Ex_apply, update_comm n.symm, h _ _]
lemma Ind.an {k l} {F : 𝓡} (h : Ind k F) (n : l ≠ k) (a) : Ind k (an ν l a F) := ((ind_At n a).mul h).ex ν n
lemma Ind.ip {k} {G : 𝓡} (h : Ind k G) (F : 𝓡) : ip (pm ν N) F G = ip (pm ν N) (Ex ν k F) G := by
  rw [Sol.ip, ← In_Ex ν k, Sol.ip]; congr 1; ext X; /-> X : Fin N → Ω  ⊢ (Ex ν k (F * G)) X = (Ex ν k F * G) X -/ simp [Ex_apply, h _ _, integral_mul_const]
lemma an_mul {k} {G : 𝓡} (h : Ind k G) (a F) : an ν k a (G * F) = G * an ν k a F := by
  ext X; /-> X : Fin N → Ω  ⊢ (an ν k a (G * F)) X = (G * an ν k a F) X -/ simp [an_apply, h _ _, ← integral_const_mul, mul_left_comm]
lemma an_comm {k l : Fin N} (n : k ≠ l) (a b) (F : 𝓡) : an ν k a (an ν l b F) = an ν l b (an ν k a F) := by
  ext X; simp only [an_apply, ← integral_const_mul]
  --> X : Fin N → Ω
  --> ⊢ ∫ (y : Ω), ∫ (a_1 : Ω), a y * (b a_1 * F (update (update X k y) l a_1)) ∂ν ∂ν = ∫ (y : Ω), ∫ (a_1 : Ω), b y * (a a_1 * F (update (update X l y) k a_1)) ∂ν ∂ν
  rw [integral_integral_swap]
  --> ⊢ ∫ (y : Ω), ∫ (x : Ω), a x * (b y * F (update (update X k x) l y)) ∂ν ∂ν = …
  · simp only [update_comm n, mul_left_comm]
  --> ⊢ Integrable (uncurry fun y a_1 => a y * (b a_1 * F (update (update X k y) l a_1))) (ν.prod ν)
  · simp only [← mul_assoc]; exact
      (tp a b * pull (fun p : Ω × Ω => update (update X k p.1) l p.2) (by fun_prop) F).integrable (ν.prod ν)
lemma an_At {k} {G : 𝓡} (h : Ind k G) (a b) : an ν k a (At k b * G) = ip ν a b • G := by
  ext X; /-> X : Fin N → Ω  ⊢ (an ν k a ((At k) b * G)) X = (ip ν a b • G) X -/ simp [an_apply, h _ _, ip, In_eq, ← integral_mul_const, mul_assoc]
lemma ip_At {k} {G : 𝓡} (h : Ind k G) (a F) : ip (pm ν N) F (At k a * G) = ip (pm ν N) (an ν k a F) G := by
  rw [an, ← h.ip ν]; unfold ip; congr 1; /-> ⊢ F * ((At k) a * G) = (At k) a * F * G -/ ring
def op (k : Fin N) (a b : Ω →ᵇ ℝ) : 𝓡 →ₗ[ℝ] 𝓡 where
  toFun F := At k a * an ν k b F
  map_add' _ _ := by rw [an_addr, mul_add]
  map_smul' _ _ := by rw [an_smulr, mul_smul_comm]; /-> ⊢ x✝¹ • ((At k) a * an ν k b x✝) = (RingHom.id ℝ) x✝¹ • ((At k) a * an ν k b x✝) -/ rfl
lemma op_eq (k a b) (F : 𝓡) : op ν k a b F = At k a * an ν k b F := rfl
lemma ip_op (k a b) (F G : 𝓡) : ip (pm ν N) F (op ν k a b G) = ip (pm ν N) (an ν k a F) (an ν k b G) :=
  ip_At ν (ind_an ν _ _ _) ..
lemma op_adj (k a b) (F G : 𝓡) : ip (pm ν N) (op ν k a b F) G = ip (pm ν N) F (op ν k b a G) := by
  rw [(ipB _).symm, ip_op, ip_op, (ipB _).symm]
lemma op_same (k a b c d) (F : 𝓡) : op ν k a b (op ν k c d F) = ip ν b c • op ν k a d F := by
  simp only [op_eq, an_At ν (ind_an ν _ _ _), mul_smul_comm]
lemma op_comm {k l : Fin N} (n : k ≠ l) (a b c d) (F : 𝓡) :
    op ν k a b (op ν l c d F) = op ν l c d (op ν k a b F) := by
  simp only [op_eq, an_mul ν (ind_At n _), an_mul ν (ind_At n.symm _), an_comm ν n]; /-> ⊢ (At k) a * ((At l) c * an ν l d (an ν k b F)) = (At l) c * ((At k) a * an ν l d (an ν k b F)) -/ ring
lemma ip_opop {k l : Fin N} (n : l ≠ k) (a b c d) (F : 𝓡) : ip (pm ν N) F (op ν k a b (op ν l c d F))
    = ip (pm ν N) (an ν l c (an ν k a F)) (an ν l d (an ν k b F)) := by
  rw [ip_op, op_eq, an_mul ν (ind_At n _), an_comm ν n.symm, ← op_eq, ip_op]
def Anti (k l : Fin N) (F : 𝓡) : Prop :=
  ∀ X y z, F (update (update X k y) l z) = -F (update (update X l y) k z)
lemma Anti.swap {k l} {F : 𝓡} (h : Anti k l F) (n : k ≠ l) (a b) :
    an ν k a (an ν l b F) = (-1 : ℝ) • an ν k b (an ν l a F) := by
  rw [an_comm ν n b]; ext X; /-> X : Fin N → Ω  ⊢ (an ν k a (an ν l b F)) X = (-1 • an ν l a (an ν k b F)) X -/ simp [an_apply, h _ _ _, integral_neg]
lemma Anti.an {k l m} {F : 𝓡} (h : Anti k l F) (hk : k ≠ m) (hl : l ≠ m) (a) : Anti k l (an ν m a F) :=
  fun X y z => by simp only [an_apply, update_comm hk, update_comm hl, h _ _ _, mul_neg, integral_neg]
lemma In2 (m : Ω × Ω →ᵇ ℝ) : In (ν.prod ν) m = ∫ y, ∫ x, m (x, y) ∂ν ∂ν := integral_prod_symm _ (m.integrable _)
lemma ip_At2 {k l : Fin N} (n : l ≠ k) {G : 𝓡} (hk : Ind k G) (hl : Ind l G) (m) :
    ip (pm ν N) (At2 k l m) G = In (ν.prod ν) m * In (pm ν N) G := by
  rw [hk.ip ν, hl.ip ν, ip, ← smul_eq_mul (In _ m), ← map_smul]; congr 1; ext X
  --> X : Fin N → Ω  ⊢ (Ex ν l (Ex ν k ((At2 k l) m)) * G) X = ((In (ν.prod ν)) m • G) X
  simp [Ex_apply, In2, n]
lemma ip_At22 {k l : Fin N} (n : l ≠ k) (m m' a b c d) (F : 𝓡) :
    ip (pm ν N) (At2 k l m * an ν l c (an ν k a F)) (At2 k l m' * an ν l d (an ν k b F))
      = ip (ν.prod ν) m m' * ip (pm ν N) (an ν l c (an ν k a F)) (an ν l d (an ν k b F)) := by
  refine Eq.trans ?_ (ip_At2 ν n (((ind_an ν _ _ _).an ν n _).mul ((ind_an ν _ _ _).an ν n _)) ((ind_an ν _ _ _).mul (ind_an ν _ _ _)) _)
  --> ⊢ … = ip (pm ν N) ((At2 k l) (m * m')) (an ν l c (an ν k a F) * an ν l d (an ν k b F))
  unfold ip; congr 1; ext X; simp; /-> X : Fin N → Ω  ⊢ m (X k, X l) * (an ν l c (an ν k a F)) X * (m' (X k, X l) * (an ν l d (an ν k b F)) X) = m (X k, X l) * m' (X k, X l) * ((an ν l c (an ν k a F)) X * (an ν l d (an ν k b F)) X) -/ ring
lemma cross_neg {k l m : Fin N} (hl : k ≠ l) (hm : k ≠ m) (n : l ≠ m) {F : 𝓡} (h : Anti l m F) (t a) :
    ip (pm ν N) (At2 k l t * an ν l a F) (At2 k m t * an ν m a F) ≤ 0 := by
  have i1 : Ind l (At2 k m t) := fun X y => by simp [hl, n.symm]
  have i2 : Ind m (At2 k l t) := fun X y => by simp [hm, n]
  have e : ip (pm ν N) (At2 k l t * an ν l a F) (At2 k m t * an ν m a F)
      = ip (pm ν N) (At2 k l t * an ν m a F) (At2 k m t * an ν l a F) := by unfold ip; congr 1; /-> ⊢ (At2 k l) t * an ν l a F * ((At2 k m) t * an ν m a F) = (At2 k l) t * an ν m a F * ((At2 k m) t * an ν l a F) -/ ring
  rw [e, (i1.mul (ind_an ν _ _ _)).ip ν, (ipB _).symm, ((i2.mul (ind_an ν _ _ _)).ex ν n).ip ν]
  --> ⊢ ip (pm ν N) (Ex ν m ((At2 k m) t * an ν l a F)) (Ex ν l ((At2 k l) t * an ν m a F)) ≤ 0
  have : Ex ν l (At2 k l t * an ν m a F) = (-1 : ℝ) • Ex ν m (At2 k m t * an ν l a F) := by
    ext X; /-> X : Fin N → Ω  ⊢ (Ex ν l ((At2 k l) t * an ν m a F)) X = (-1 • Ex ν m ((At2 k m) t * an ν l a F)) X -/ simp [Ex_apply, an_apply, h _ _ _, hl, hm, integral_neg]
  rw [this, (ipB _).smulr]; /-> ⊢ -1 * ip (pm ν N) (Ex ν m ((At2 k m) t * an ν l a F)) (Ex ν m ((At2 k m) t * an ν l a F)) ≤ 0 -/ linarith [ipP (pm ν N) (Ex ν m (At2 k m t * an ν l a F))]

end Slots

lemma In_density {Ω : Type} [MeasurableSpace Ω] (μ : Measure Ω) {w : Ω → ℝ} (m : Measurable w) (p : ∀ x, 0 ≤ w x) (f : Ω → ℝ) :
    ∫ x, f x ∂(μ.withDensity fun x => .ofReal (w x)) = ∫ x, w x * f x ∂μ := by
  rw [integral_withDensity_eq_integral_toReal_smul m.ennreal_ofReal (by simp)]; simp [p]
lemma prob_density {Ω : Type} [MeasureSpace Ω] {w : Ω → ℝ} (p : ∀ x, 0 ≤ w x) (h : ∫ x, w x = 1) :
    IsProbabilityMeasure (volume.withDensity fun x => .ofReal (w x)) :=
  ⟨by simp [← ofReal_integral_eq_lintegral_ofReal (integrable_of_integral_eq_one h) (.of_forall p), h]⟩
lemma In_pi_density {Ω : Type} [MeasureSpace Ω] [SigmaFinite (volume : Measure Ω)] {w : Ω → ℝ} (m : Measurable w)
    (p : ∀ x, 0 ≤ w x) (h : ∫ x, w x = 1) {N} (f : (Fin N → Ω) → ℝ) :
    ∫ X, f X ∂(Measure.pi fun _ => volume.withDensity fun x => .ofReal (w x)) = ∫ X, (∏ i, w (X i)) * f X := by
  have := prob_density p h
  --> this : IsProbabilityMeasure (volume.withDensity fun x => ENNReal.ofReal (w x))
  have hi := integrable_of_integral_eq_one h
  --> hi : Integrable w volume
  have pp (X : Fin N → Ω) : 0 ≤ ∏ i, w (X i) := prod_nonneg fun _ _ => p _
  rw [← In_density _ (by fun_prop) pp]; congr 1
  --> ⊢ (Measure.pi …) = volume.withDensity fun x => ENNReal.ofReal (∏ i, w (x i))
  refine Measure.pi_eq fun s hs => ?_
  --> s : Fin N → Set Ω;  hs : ∀ (i : Fin N), MeasurableSet (s i)
  --> ⊢ (volume.withDensity …) (Set.univ.pi s) = ∏ i, (volume.withDensity fun x => ENNReal.ofReal (w x)) (s i)
  rw [withDensity_apply _ (.univ_pi hs), volume_pi, Measure.restrict_pi_pi,
    ← ofReal_integral_eq_lintegral_ofReal (Integrable.fintype_prod (f := fun _ => w) fun _ => hi.restrict) (.of_forall pp),
    integral_fintype_prod_eq_prod (fun _ => w), ENNReal.ofReal_prod_of_nonneg fun _ _ => integral_nonneg p]
  --> ⊢ ∏ i, ENNReal.ofReal (∫ (x : Ω) in s i, w x) = ∏ i, (volume.withDensity fun x => ENNReal.ofReal (w x)) (s i)
  refine prod_congr rfl fun i _ => ?_
  --> i : Fin N;  x✝ : i ∈ univ
  --> ⊢ ENNReal.ofReal (∫ (x : Ω) in s i, w x) = (volume.withDensity fun x => ENNReal.ofReal (w x)) (s i)
  rw [withDensity_apply _ (hs i), ofReal_integral_eq_lintegral_ofReal hi.restrict (.of_forall p)]
end Sol

namespace Sol

section Many
variable {Ω : Type} [TopologicalSpace Ω] [MeasurableSpace Ω] [BorelSpace Ω] [SecondCountableTopology Ω]
structure St (ν : Measure Ω) [IsProbabilityMeasure ν] (N : ℕ) where
  Ψ : (Fin N → Ω) →ᵇ ℝ
  sp : Fin N → Bool
  anti : ∀ k l, k ≠ l → sp k = sp l → Anti k l Ψ
  norm : ip (pm ν N) Ψ Ψ = 1
variable {ν : Measure Ω} [IsProbabilityMeasure ν] {N : ℕ} (s : St ν N)
local notation "𝓡" => (Fin N → Ω) →ᵇ ℝ
local notation "𝓑" => Ω →ᵇ ℝ
local notation "JP" => ip (pm ν N)
namespace St
def I (σ : Bool) : Finset (Fin N) := univ.filter (s.sp · = σ)
@[simp] lemma memI {σ k} : k ∈ s.I σ ↔ s.sp k = σ := by simp [I]
lemma sumI (f : Fin N → ℝ) : ∑ σ, ∑ k ∈ s.I σ, f k = ∑ k, f k := sum_fiberwise ..
lemma sumII (f : Fin N → Fin N → ℝ) :
    ∑ σ, ∑ τ, ∑ k ∈ s.I σ, ∑ l ∈ (s.I τ).erase k, f k l = ∑ k, ∑ l ∈ univ.erase k, f k l := by
  rw [← s.sumI]; refine sum_congr rfl fun σ _ => ?_
  --> σ : Bool;  x✝ : σ ∈ univ
  --> ⊢ ∑ τ, ∑ k ∈ s.I σ, ∑ l ∈ (s.I τ).erase k, f k l = ∑ k ∈ s.I σ, ∑ l ∈ univ.erase k, f k l
  rw [sum_comm]; refine sum_congr rfl fun k _ => ?_
  --> k : Fin N;  x✝ : k ∈ s.I σ  ⊢ ∑ x, ∑ l ∈ (s.I x).erase k, f k l = ∑ l ∈ univ.erase k, f k l
  simp only [I, ← filter_erase]; /-> ⊢ ∑ x, ∑ l ∈ univ.erase k with s.sp l = x, f k l = ∑ l ∈ univ.erase k, f k l -/ exact sum_fiberwise ..
def EO (σ : Bool) (a b : 𝓑) (F : 𝓡) : 𝓡 := ∑ k ∈ s.I σ, op ν k a b F
def E (σ : Bool) (a b : 𝓑) : 𝓡 := s.EO σ a b s.Ψ
def P (k l : Fin N) (a c : 𝓑) : 𝓡 := an ν l c (an ν k a s.Ψ)
def g1 (σ : Bool) (a b : 𝓑) : ℝ := ∑ k ∈ s.I σ, JP (an ν k a s.Ψ) (an ν k b s.Ψ)
def g2 (σ τ : Bool) (a b c d : 𝓑) : ℝ := ∑ k ∈ s.I σ, ∑ l ∈ (s.I τ).erase k, JP (s.P k l a c) (s.P k l b d)
def γ (a b : 𝓑) : ℝ := s.g1 true a b + s.g1 false a b
def G (a b c d : 𝓑) : ℝ := ∑ σ, ∑ τ, s.g2 σ τ a b c d
def Pot (m : 𝓑) : ℝ := ∑ k, JP (At k m * s.Ψ) s.Ψ
lemma g1B (σ) : Bil (s.g1 σ) :=
  ⟨fun a b => sum_congr rfl fun _ _ => (ipB _).symm _ _,
   fun a b c => by simp only [g1, an_addl, (ipB _).addl, sum_add_distrib],
   fun a b c => by simp only [g1, an_smull, (ipB _).smull, mul_sum]⟩
lemma γB : Bil s.γ :=
  ⟨fun a b => by simp only [γ, (s.g1B _).symm a], fun a b c => by simp only [γ, (s.g1B _).addl]; /-> ⊢ s.g1 true a c + s.g1 true b c + (s.g1 false a c + s.g1 false b c) = s.g1 true a c + s.g1 false a c + (s.g1 true b c + s.g1 false b c) -/ ring,
   fun a b c => by simp only [γ, (s.g1B _).smull]; /-> ⊢ a * s.g1 true b c + a * s.g1 false b c = a * (s.g1 true b c + s.g1 false b c) -/ ring⟩
lemma g1P (σ a) : 0 ≤ s.g1 σ a a := sum_nonneg fun _ _ => ipP _ _
lemma g2P (σ τ a c) : 0 ≤ s.g2 σ τ a a c c := sum_nonneg fun _ _ => sum_nonneg fun _ _ => ipP _ _
lemma EO_adj (σ a b F G) : JP (s.EO σ a b F) G = JP F (s.EO σ b a G) := by
  simp only [EO, (ipB _).suml, (ipB _).sumr, op_adj]
lemma ipE (σ a b) : JP s.Ψ (s.E σ a b) = s.g1 σ a b := by simp only [E, EO, (ipB _).sumr, ip_op, g1]
lemma ipE' (σ a b) : JP (s.E σ a b) s.Ψ = s.g1 σ a b := by rw [(ipB _).symm, ipE]
lemma E_addr (σ a b c) : s.E σ a (b + c) = s.E σ a b + s.E σ a c := by
  simp only [E, EO, op_eq, an_addl, mul_add, sum_add_distrib]
lemma E_smulr (σ a b) (r : ℝ) : s.E σ a (r • b) = r • s.E σ a b := by
  simp only [E, EO, op_eq, an_smull, mul_smul_comm, smul_sum]
lemma key (σ τ a b c d) : JP (s.E σ b a) (s.E τ c d) = s.g2 σ τ a b c d + if σ = τ then ip ν b c * s.g1 σ a d else 0 := by
  have : ∀ k ∈ s.I σ, ∑ l ∈ s.I τ, JP s.Ψ (op ν k a b (op ν l c d s.Ψ)) =
      ∑ l ∈ (s.I τ).erase k, JP (s.P k l a c) (s.P k l b d) +
        if σ = τ then ip ν b c * JP (an ν k a s.Ψ) (an ν k d s.Ψ) else 0 := fun k hk => by
    --> k : Fin N;  hk : k ∈ s.I σ
    --> ⊢ ∑ l ∈ s.I τ, JP s.Ψ ((op ν k a b) ((op ν l c d) s.Ψ)) = ∑ l ∈ (s.I τ).erase k, JP (s.P k l a c) (s.P k l b d) + if σ = τ then ip ν b c * JP (an ν k a s.Ψ) (an ν k d s.Ψ) else 0
    unfold P
    --> ⊢ … = ∑ l ∈ (s.I τ).erase k, JP (an ν l c (an ν k a s.Ψ)) (an ν l d (an ν k b s.Ψ)) + …
    rw [← sum_congr rfl fun l hl => ip_opop ν (ne_of_mem_erase (s := s.I τ) hl) a b c d s.Ψ]
    --> ⊢ … = ∑ l ∈ (s.I τ).erase k, JP s.Ψ ((op ν k a b) ((op ν l c d) s.Ψ)) + …
    split_ifs with h
    --> h : σ = τ
    --> ⊢ ∑ l ∈ s.I τ, JP s.Ψ ((op ν k a b) ((op ν l c d) s.Ψ)) = ∑ l ∈ (s.I τ).erase k, JP s.Ψ ((op ν k a b) ((op ν l c d) s.Ψ)) + ip ν b c * JP (an ν k a s.Ψ) (an ν k d s.Ψ)
    · rw [← sum_erase_add _ _ (h ▸ hk), op_same, (ipB _).smulr, ip_op]
    --> h : ¬σ = τ
    --> ⊢ ∑ l ∈ s.I τ, JP s.Ψ ((op ν k a b) ((op ν l c d) s.Ψ)) = ∑ l ∈ (s.I τ).erase k, JP s.Ψ ((op ν k a b) ((op ν l c d) s.Ψ)) + 0
    · rw [erase_eq_of_notMem (by simp_all), add_zero]
  rw [E, EO_adj]; simp only [E, EO, map_sum, (ipB _).sumr]
  --> ⊢ ∑ x ∈ s.I σ, ∑ i ∈ s.I τ, JP s.Ψ ((op ν x a b) ((op ν i c d) s.Ψ)) = …
  rw [sum_congr rfl this, sum_add_distrib]; congr 1
  --> ⊢ (∑ x ∈ s.I σ, if σ = τ then ip ν b c * JP (an ν x a s.Ψ) (an ν x d s.Ψ) else 0) = …
  split_ifs <;> simp only [g1, mul_sum, sum_const_zero]
lemma g2_anti (σ a b c d) : s.g2 σ σ a b c d = -s.g2 σ σ a d c b := by
  simp only [g2, ← sum_neg_distrib]
  --> ⊢ ∑ k ∈ s.I σ, ∑ l ∈ (s.I σ).erase k, JP (s.P k l a c) (s.P k l b d) = ∑ x ∈ s.I σ, ∑ x_1 ∈ (s.I σ).erase x, -JP (s.P x x_1 a c) (s.P x x_1 d b)
  refine sum_congr rfl fun k hk => sum_congr rfl fun l hl => ?_
  --> k : Fin N;  hk : k ∈ s.I σ;  l : Fin N;  hl : l ∈ (s.I σ).erase k
  --> ⊢ JP (s.P k l a c) (s.P k l b d) = -JP (s.P k l a c) (s.P k l d b)
  have n := ne_of_mem_erase hl
  --> n : l ≠ k
  unfold P
  --> ⊢ JP (an ν l c (an ν k a s.Ψ)) (an ν l d (an ν k b s.Ψ)) = -JP (an ν l c (an ν k a s.Ψ)) (an ν l b (an ν k d s.Ψ))
  rw [(s.anti l k n (by simp_all)).swap ν n d b, (ipB _).smulr]; /-> ⊢ -1 * … = -JP (an ν l c (an ν k a s.Ψ)) (an ν l b (an ν k d s.Ψ)) -/ ring
lemma g2_swap (σ τ a b c d) : s.g2 σ τ a b c d = s.g2 τ σ c d a b := by
    unfold g2; rw [sum_comm' (t' := s.I τ) (s' := fun l => (s.I σ).erase l) (by simp; /-> ⊢ ∀ (x y : Fin N), s.sp x = σ ∧ ¬y = x ∧ s.sp y = τ ↔ (¬x = y ∧ s.sp x = σ) ∧ s.sp y = τ -/ tauto)]
    --> ⊢ ∑ y ∈ s.I τ, ∑ x ∈ (s.I σ).erase y, JP (s.P x y a c) (s.P x y b d) = ∑ k ∈ s.I τ, ∑ l ∈ (s.I σ).erase k, JP (s.P k l c a) (s.P k l d b)
    exact sum_congr rfl fun l _ => sum_congr rfl fun k hk => by simp only [P, an_comm ν (ne_of_mem_erase hk)]
lemma Esq (σ h u) : JP (s.E σ h u) (s.E σ h u) = ip ν h h * s.g1 σ u u - s.g2 σ σ u u h h := by
  rw [key, g2_anti, if_pos rfl]; /-> ⊢ -s.g2 σ σ u u h h + ip ν h h * s.g1 σ u u = ip ν h h * s.g1 σ u u - s.g2 σ σ u u h h -/ ring
lemma Ele (σ h u) : JP (s.E σ h u) (s.E σ h u) ≤ ip ν h h * s.g1 σ u u := by
  linarith [s.Esq σ h u, s.g2P σ σ u h]
lemma g2_zero (σ a c h) : s.g2 σ σ a h c h = 0 := by linarith [s.g2_anti σ a h c h]
lemma pauli (σ e) : s.g1 σ e e ≤ ip ν e e := by
  have := (ipB (pm ν N)).cs (ipP _) s.Ψ (s.E σ e e)
  --> this : JP s.Ψ (s.E σ e e) ^ 2 ≤ JP s.Ψ s.Ψ * JP (s.E σ e e) (s.E σ e e)
  rw [ipE, s.norm] at this
  --> this : s.g1 σ e e ^ 2 ≤ 1 * JP (s.E σ e e) (s.E σ e e)
  by_contra! h; /-> h : ip ν e e < s.g1 σ e e  ⊢ False -/ nlinarith [s.Ele σ e e, ipP ν e]
lemma g2_flip (σ τ h e) : s.g2 σ τ h h e e = s.g2 τ σ e e h h := by
  have := (ipB (pm ν N)).symm (s.E σ h h) (s.E τ e e)
  --> this : JP (s.E σ h h) (s.E τ e e) = JP (s.E τ e e) (s.E σ h h)
  simp only [key, eq_comm (a := τ), (ipB ν).symm e, (s.g1B _).symm e] at this
  --> this : (s.g2 σ τ h h e e + if σ = τ then ip ν h e * s.g1 σ h e else 0) = s.g2 τ σ e e h h + if σ = τ then ip ν h e * s.g1 τ h e else 0
  split_ifs at this with c
  --> c : σ = τ;  this : s.g2 σ τ h h e e + ip ν h e * s.g1 σ h e = s.g2 τ σ e e h h + ip ν h e * s.g1 τ h e
  · subst c; /-> this : s.g2 σ σ h h e e + ip ν h e * s.g1 σ h e = s.g2 σ σ e e h h + ip ν h e * s.g1 σ h e  ⊢ s.g2 σ σ h h e e = s.g2 σ σ e e h h -/ linarith
  --> c : ¬σ = τ;  this : s.g2 σ τ h h e e + 0 = s.g2 τ σ e e h h + 0
  · linarith
lemma EO_sq (σ e) : s.EO σ e e (s.E σ e e) = ip ν e e • s.E σ e e := by
  simp only [E, EO, map_sum, smul_sum]; refine sum_congr rfl fun k hk => ?_
  --> k : Fin N;  hk : k ∈ s.I σ
  --> ⊢ ∑ x ∈ s.I σ, (op ν k e e) ((op ν x e e) s.Ψ) = ip ν e e • (op ν k e e) s.Ψ
  rw [sum_eq_single_of_mem k hk, op_same]
  --> ⊢ ∀ b ∈ s.I σ, b ≠ k → (op ν k e e) ((op ν b e e) s.Ψ) = 0
  intro l hl n
  --> l : Fin N;  hl : l ∈ s.I σ;  n : l ≠ k  ⊢ (op ν k e e) ((op ν l e e) s.Ψ) = 0
  have := (s.anti k l n.symm (by simp_all)).swap ν n.symm e e
  --> this : an ν k e (an ν l e s.Ψ) = -1 • an ν k e (an ν l e s.Ψ)
  rw [op_eq, op_eq, an_mul ν (ind_At n _)]; ext X
  --> X : Fin N → Ω  ⊢ ((At k) e * ((At l) e * an ν k e (an ν l e s.Ψ))) X = 0 X
  have h : an ν k e (an ν l e s.Ψ) X = 0 := by have := congrArg (· X) this; simp at this; /-> this : (an ν k e (an ν l e s.Ψ)) X = -(an ν k e (an ν l e s.Ψ)) X -/ linarith
  simp [h]
lemma two_proj (σ τ h e) (h1 : ip ν h h = 1) (c : σ = τ → ip ν h e = 0) :
    0 ≤ s.g1 τ e e - s.g2 σ τ h h e e ∧ s.g1 τ e e - s.g2 σ τ h h e e ≤ ip ν e e * (1 - s.g1 σ h h) := by
  have cm (F) : s.EO σ h h (s.EO τ e e F) = s.EO τ e e (s.EO σ h h F) := by
    simp only [EO, map_sum]; rw [sum_comm]; refine sum_congr rfl fun l hl => sum_congr rfl fun k hk => ?_
    --> l : Fin N;  hl : l ∈ s.I τ;  k : Fin N;  hk : k ∈ s.I σ
    --> ⊢ (op ν k h h) ((op ν l e e) F) = (op ν l e e) ((op ν k h h) F)
    by_cases n : k = l
    --> n : k = l
    · subst n; /-> hl : k ∈ s.I τ  ⊢ (op ν k h h) ((op ν k e e) F) = (op ν k e e) ((op ν k h h) F) -/ simp only [op_same, (ipB ν).symm e, c (by simp_all), zero_smul]
    --> n : ¬k = l
    · exact op_comm ν n ..
  have AB : JP (s.E σ h h) (s.E τ e e) = s.g2 σ τ h h e e := by rw [key]; /-> ⊢ (s.g2 σ τ h h e e + if σ = τ then ip ν h e * s.g1 σ h e else 0) = s.g2 σ τ h h e e -/ split_ifs with d <;> simp [c, d]
  set Z := s.EO τ e e (s.E σ h h) with hZ
  have A2 := s.EO_sq σ h; rw [h1, one_smul] at A2
  --> A2 : s.EO σ h h (s.E σ h h) = s.E σ h h
  have AZ : s.EO σ h h Z = Z := by rw [hZ, cm, A2]
  have z0 : JP Z s.Ψ = s.g2 σ τ h h e e := by rw [hZ, EO_adj]; /-> ⊢ JP (s.E σ h h) (s.EO τ e e s.Ψ) = s.g2 σ τ h h e e -/ exact AB
  have z1 : JP Z (s.E σ h h) = s.g2 σ τ h h e e := by rw [E, ← EO_adj, AZ, z0]
  have z2 : JP Z (s.E τ e e) = ip ν e e * s.g2 σ τ h h e e := by rw [hZ, EO_adj, EO_sq, (ipB _).smulr, AB]
  have z3 : JP Z Z = ip ν e e * s.g2 σ τ h h e e := by
    conv_lhs => arg 3; rw [hZ, E, ← cm]
    --> ⊢ JP Z (s.EO σ h h (s.EO τ e e s.Ψ)) = ip ν e e * s.g2 σ τ h h e e
    rw [← EO_adj, AZ]; /-> ⊢ JP Z (s.EO τ e e s.Ψ) = ip ν e e * s.g2 σ τ h h e e -/ exact z2
  clear_value Z
  have k := (ipB (pm ν N)).cs (ipP _) (s.Ψ - s.E σ h h) (s.E τ e e - Z)
  --> k : JP (s.Ψ - s.E σ h h) (s.E τ e e - Z) ^ 2 ≤ JP (s.Ψ - s.E σ h h) (s.Ψ - s.E σ h h) * JP (s.E τ e e - Z) (s.E τ e e - Z)
  simp only [(ipB _).subl, (ipB _).subr, Esq, g2_zero, ipE, ipE', s.norm, AB, z3, h1, z2,
    (ipB (pm ν N)).symm s.Ψ Z, (ipB (pm ν N)).symm (s.E _ _ _) Z, z0, z1] at k
  --> k : (s.g1 τ e e - s.g2 σ τ h h e e - (s.g2 σ τ h h e e - s.g2 σ τ h h e e)) ^ 2 ≤ (1 - s.g1 σ h h - (s.g1 σ h h - (1 * s.g1 σ h h - 0))) * (ip ν e e * s.g1 τ e e - 0 - ip ν e e * s.g2 σ τ h h e e - (ip ν e e * s.g2 σ τ h h e e - ip ν e e * s.g2 σ τ h h e e))
  have p : 0 ≤ ip ν e e * (1 - s.g1 σ h h) := mul_nonneg (ipP _ _) (by linarith [s.pauli σ h])
  have t (x y : ℝ) (a : x ^ 2 ≤ y * x) (b : 0 ≤ y) : 0 ≤ x ∧ x ≤ y := by
    constructor <;> by_contra! <;> nlinarith
  exact t _ _ (by linarith) p
lemma g2_le (σ τ h e) (h1 : ip ν h h = 1) : s.g2 σ τ h h e e ≤ s.g1 τ e e := by
  by_cases c : σ = τ
  --> c : σ = τ
  · subst c; have := s.Esq σ h e; rw [h1, g2_flip] at this; /-> this : JP (s.E σ h e) (s.E σ h e) = 1 * s.g1 σ e e - s.g2 σ σ h h e e  ⊢ s.g2 σ σ h h e e ≤ s.g1 σ e e -/ linarith [ipP (pm ν N) (s.E σ h e)]
  --> c : ¬σ = τ
  · linarith [(s.two_proj σ τ h e h1 (by simp [c])).1]
def Bb (σ : Bool) (h e : 𝓑) : 𝓡 := s.E σ h e - ip ν h e • s.Ψ
lemma Bb_add (σ h a b) : s.Bb σ h (a + b) = s.Bb σ h a + s.Bb σ h b := by
  simp only [Bb, E_addr, (ipB _).addr]; /-> ⊢ s.E σ h a + s.E σ h b - (ip ν h a + ip ν h b) • s.Ψ = s.E σ h a - ip ν h a • s.Ψ + (s.E σ h b - ip ν h b • s.Ψ) -/ module
lemma Bb_smul (σ h a) (r : ℝ) : s.Bb σ h (r • a) = r • s.Bb σ h a := by
  simp only [Bb, E_smulr, (ipB _).smulr]; /-> ⊢ r • s.E σ h a - (r * ip ν h a) • s.Ψ = r • (s.E σ h a - ip ν h a • s.Ψ) -/ module
lemma BB (σ τ h a b) : JP (s.Bb σ h a) (s.Bb τ h b) = JP (s.E σ h a) (s.E τ h b) +
    (ip ν h a * ip ν h b - ip ν h a * s.g1 τ h b - ip ν h b * s.g1 σ h a) := by
  simp only [Bb, (ipB _).subl, (ipB _).subr, (ipB _).smull, (ipB _).smulr, ipE, ipE', s.norm]; /-> ⊢ JP (s.E σ h a) (s.E τ h b) - ip ν h b * s.g1 σ h a - (ip ν h a * s.g1 τ h b - ip ν h a * (ip ν h b * 1)) = … -/ ring
lemma Bb_le (σ h e) (h1 : ip ν h h = 1) : JP (s.Bb σ h e) (s.Bb σ h e) ≤ ip ν e e * (1 - s.g1 σ h h) := by
  obtain ⟨e, r, o, rfl⟩ : ∃ e', ∃ r : ℝ, ip ν h e' = 0 ∧ e = e' + r • h :=
    ⟨e - ip ν h e • h, ip ν h e, by simp [(ipB _).subr, (ipB _).smulr, h1], by simp⟩
  --> ⊢ JP (s.Bb σ h (e + r • h)) (s.Bb σ h (e + r • h)) ≤ ip ν (e + r • h) (e + r • h) * (1 - s.g1 σ h h)
  have := (s.two_proj σ σ h e h1 fun _ => o).2
  --> this : s.g1 σ e e - s.g2 σ σ h h e e ≤ ip ν e e * (1 - s.g1 σ h h)
  rw [g2_flip, g2_anti] at this
  --> this : s.g1 σ e e - -s.g2 σ σ e h h e ≤ ip ν e e * (1 - s.g1 σ h h)
  simp only [Bb_add, Bb_smul, (ipB _).addl, (ipB _).addr, (ipB _).smull, (ipB _).smulr, BB, key, o, h1,
    (ipB ν).symm e h, (s.g1B σ).symm e h, if_true, g2_zero]
  --> ⊢ s.g2 σ σ e h h e + 1 * s.g1 σ e e + (0 * 0 - 0 * s.g1 σ h e - 0 * s.g1 σ h e) + r * (0 + 1 * s.g1 σ h e + (0 * 1 - 0 * s.g1 σ h h - 1 * s.g1 σ h e)) + (r * (s.g2 σ σ h h h e + 1 * s.g1 σ h e + (1 * 0 - 1 * s.g1 σ h e - 0 * s.g1 σ h h)) + r * (r * (0 + 1 * s.g1 σ h h + (1 * 1 - 1 * s.g1 σ h h - 1 * s.g1 σ h h)))) ≤ (ip ν e e + r * 0 + (r * 0 + r * (r * 1))) * (1 - s.g1 σ h h)
  have z : s.g2 σ σ h h h e = 0 := by
    rw [← s.g2_zero σ h e h]; /-> ⊢ s.g2 σ σ h h h e = s.g2 σ σ h h e h -/ exact sum_congr rfl fun _ _ => sum_congr rfl fun _ _ => (ipB _).symm _ _
  rw [z]; /-> ⊢ … + (r * (0 + 1 * s.g1 σ h e + …) + …) ≤ … -/ linarith

def b0 (h a b : 𝓑) : ℝ := JP (s.E true h a) (s.E true h b) + JP (s.E false h a) (s.E false h b)
def Cf (h a b : 𝓑) : ℝ := 2 * ip ν h a * ip ν h b - ip ν h a * s.γ h b - ip ν h b * s.γ h a
lemma _root_.Sol.Bil.comb {q p : 𝓑 → 𝓑 → ℝ} (H : Bil q) (K : Bil p) (r : ℝ) : Bil fun a b => r * q a b + p a b :=
  ⟨fun a b => by simp only [H.symm a, K.symm a], fun a b c => by simp only [H.addl, K.addl]; /-> ⊢ r * (q a c + q b c) + (p a c + p b c) = r * q a c + p a c + (r * q b c + p b c) -/ ring,
   fun a b c => by simp only [H.smull, K.smull]; /-> ⊢ r * (a * q b c) + a * p b c = a * (r * q b c + p b c) -/ ring⟩
lemma bilOf (L : 𝓑 → 𝓡) (ha : ∀ a b, L (a + b) = L a + L b) (hs : ∀ a (r : ℝ), L (r • a) = r • L a) :
    Bil fun a b => JP (L a) (L b) :=
  ⟨fun _ _ => (ipB _).symm _ _, fun a b c => by simp only [ha, (ipB _).addl], fun a b c => by simp only [hs, (ipB _).smull]⟩
lemma b0B (h) : Bil (s.b0 h) := by
  have := (bilOf (ν := ν) _ (s.E_addr true h) (s.E_smulr true h)).comb (bilOf (ν := ν) _ (s.E_addr false h) (s.E_smulr false h)) 1
  --> this : Bil fun a b => 1 * JP (s.E true h a) (s.E true h b) + JP (s.E false h a) (s.E false h b)
  simp only [one_mul] at this; /-> this : Bil fun a b => JP (s.E true h a) (s.E true h b) + JP (s.E false h a) (s.E false h b) -/ exact this
lemma g2B (σ τ h) : Bil (s.g2 σ τ h h) :=
  ⟨fun a b => sum_congr rfl fun _ _ => sum_congr rfl fun _ _ => (ipB _).symm _ _,
   fun a b c => by simp only [g2, P, an_addl, (ipB _).addl, sum_add_distrib],
   fun a b c => by simp only [g2, P, an_smull, (ipB _).smull, mul_sum]⟩
lemma G_add1 (a a' b c d) : s.G (a + a') b c d = s.G a b c d + s.G a' b c d := by
  simp only [G, g2, P, an_addl, an_addr, (ipB _).addl, sum_add_distrib]
lemma G_smul1 (r : ℝ) (a b c d) : s.G (r • a) b c d = r * s.G a b c d := by
  simp only [G, g2, P, an_smull, an_smulr, (ipB _).smull, mul_sum]
lemma G_add3 (a c' b c d) : s.G a b (c + c') d = s.G a b c d + s.G a b c' d := by
  simp only [G, g2, P, an_addl, an_addr, (ipB _).addl, sum_add_distrib]
lemma G_smul3 (r : ℝ) (a b c d) : s.G a b (r • c) d = r * s.G a b c d := by
  simp only [G, g2, P, an_smull, an_smulr, (ipB _).smull, mul_sum]
lemma GDB (h) : Bil (s.G h h) :=
  ⟨fun a b => by simp only [G, (s.g2B _ _ h).symm a], fun a b c => s.G_add3 .., fun a b c => s.G_smul3 ..⟩
lemma GX_eq (h a b) : s.G a h h b = ∑ σ, ∑ τ, JP (s.E σ h a) (s.E τ h b) - ip ν h h * s.γ a b := by
  simp [G, key, γ]; /-> ⊢ s.g2 true true a h h b + s.g2 true false a h h b + (s.g2 false true a h h b + s.g2 false false a h h b) = s.g2 true true a h h b + ip ν h h * s.g1 true a b + s.g2 true false a h h b + (s.g2 false true a h h b + (s.g2 false false a h h b + ip ν h h * s.g1 false a b)) - ip ν h h * (s.g1 true a b + s.g1 false a b) -/ ring
lemma GXB (h) : Bil fun a b => s.G a h h b :=
  ⟨fun a b => by rw [GX_eq, GX_eq, sum_comm, s.γB.symm]; /-> ⊢ ∑ y, ∑ x, JP (s.E x h a) (s.E y h b) - ip ν h h * s.γ b a = ∑ σ, ∑ τ, JP (s.E σ h b) (s.E τ h a) - ip ν h h * s.γ b a -/ simp only [(ipB (pm ν N)).symm (s.E _ h a)],
   fun a b c => s.G_add1 .., fun a b c => s.G_smul1 ..⟩
lemma finite_part (h) (h1 : ip ν h h = 1) (n) (ℓ : ℕ → 𝓑) (U V AB P0 Z0 P1 Z1 : ℕ → ℕ → ℝ)
    (p0 : PSD n P0) (z0 : PSD n Z0) (p1 : PSD n P1) (z1 : PSD n Z1)
    (d1 : PSD n fun i j => P1 i j + Z1 i j - U i j) (d2 : PSD n fun i j => P0 i j + Z0 i j - U i j - AB i j)
    (d3 : PSD n fun i j => P0 i j + Z0 i j - U i j - AB i j + 2 * V i j) :
    TR n (fun i j => 2 * U i j - V i j - P0 i j - P1 i j) (fun i j => s.γ (ℓ i) (ℓ j))
    + TR n (fun i j => U i j - 2 * V i j + AB i j - P0 i j) (fun i j => s.Cf h (ℓ i) (ℓ j))
    - (2 - s.γ h h) * TR n (fun i j => Z0 i j + Z1 i j) (fun i j => ip ν (ℓ i) (ℓ j))
    ≤ TR n U (fun i j => s.G h h (ℓ i) (ℓ j)) + TR n V (fun i j => s.G (ℓ i) h h (ℓ j))
      - TR n AB (fun i j => s.b0 h (ℓ i) (ℓ j)) := by
  have B1 := (s.g2B true false h).comb ((s.g2B false true h).comb s.γB (-1)) (-1)
  --> B1 : Bil fun a b => -1 * s.g2 true false h h a b + (-1 * s.g2 false true h h a b + s.γ a b)
  have Br (r : ℝ) := bilOf (ν := ν) (fun a => s.Bb true h a + r • s.Bb false h a)
    (fun a b => by simp only [Bb_add]; module) (fun a b => by simp only [Bb_smul]; /-> r : ℝ;  a : Ω →ᵇ ℝ;  b : ℝ  ⊢ b • s.Bb true h a + r • b • s.Bb false h a = b • (s.Bb true h a + r • s.Bb false h a) -/ module)
  --> Br : ∀ (r : ℝ), Bil fun a b => JP (s.Bb true h a + r • s.Bb false h a) (s.Bb true h b + r • s.Bb false h b)
  have B0 := (bilOf (ν := ν) _ (s.Bb_add true h) (s.Bb_smul true h)).comb (bilOf (ν := ν) _ (s.Bb_add false h) (s.Bb_smul false h)) 1
  --> B0 : Bil fun a b => 1 * JP (s.Bb true h a) (s.Bb true h b) + JP (s.Bb false h a) (s.Bb false h b)
  have BS := (ipB ν).comb (ipB ν) (1 - s.γ h h)
  --> BS : Bil fun a b => (1 - s.γ h h) * ip ν a b + ip ν a b
  have t1 := fun e => s.two_proj true false h e h1 (by simp)
  --> t1 : ∀ (e : Ω →ᵇ ℝ), 0 ≤ s.g1 false e e - s.g2 true false h h e e ∧ s.g1 false e e - s.g2 true false h h e e ≤ ip ν e e * (1 - s.g1 true h h)
  have t2 := fun e => s.two_proj false true h e h1 (by simp)
  --> t2 : ∀ (e : Ω →ᵇ ℝ), 0 ≤ s.g1 true e e - s.g2 false true h h e e ∧ s.g1 true e e - s.g2 false true h h e e ≤ ip ν e e * (1 - s.g1 false h h)
  have a1 := B1.psd (fun e => by simp only [γ]; linarith [(t1 e).1, (t2 e).1]) d1 ℓ
  --> a1 : 0 ≤ TR n (fun i j => P1 i j + Z1 i j - U i j) fun i j => -1 * s.g2 true false h h (ℓ i) (ℓ j) + (-1 * s.g2 false true h h (ℓ i) (ℓ j) + s.γ (ℓ i) (ℓ j))
  have a2 := (Br (-1)).psd (fun e => ipP _ _) d2 ℓ
  --> a2 : 0 ≤ TR n (fun i j => P0 i j + Z0 i j - U i j - AB i j) fun i j => JP (s.Bb true h (ℓ i) + -1 • s.Bb false h (ℓ i)) (s.Bb true h (ℓ j) + -1 • s.Bb false h (ℓ j))
  have a3 := (Br 1).psd (fun e => ipP _ _) d3 ℓ
  --> a3 : 0 ≤ TR n (fun i j => P0 i j + Z0 i j - U i j - AB i j + 2 * V i j) fun i j => JP (s.Bb true h (ℓ i) + 1 • s.Bb false h (ℓ i)) (s.Bb true h (ℓ j) + 1 • s.Bb false h (ℓ j))
  have a4 := ((s.b0B h).comb s.γB (-1)).psd (fun e => by
    --> e : Ω →ᵇ ℝ  ⊢ 0 ≤ -1 * s.b0 h e e + s.γ e e
    have := s.Ele true h e; have := s.Ele false h e; simp only [γ, b0, h1] at *; linarith) p0 ℓ
  --> a4 : 0 ≤ TR n P0 fun i j => -1 * s.b0 h (ℓ i) (ℓ j) + s.γ (ℓ i) (ℓ j)
  have a5 := (B1.comb s.γB (-1)).psd (fun e => by linarith [s.g2P true false h e, s.g2P false true h e]) p1 ℓ
  --> a5 : 0 ≤ TR n P1 fun i j => -1 * (-1 * s.g2 true false h h (ℓ i) (ℓ j) + (-1 * s.g2 false true h h (ℓ i) (ℓ j) + s.γ (ℓ i) (ℓ j))) + s.γ (ℓ i) (ℓ j)
  have a6 := (B0.comb BS (-1)).psd (fun e => by simp only [γ]; linarith [s.Bb_le true h e h1, s.Bb_le false h e h1]) z0 ℓ
  --> a6 : 0 ≤ TR n Z0 fun i j => -1 * (1 * JP (s.Bb true h (ℓ i)) (s.Bb true h (ℓ j)) + JP (s.Bb false h (ℓ i)) (s.Bb false h (ℓ j))) + ((1 - s.γ h h) * ip ν (ℓ i) (ℓ j) + ip ν (ℓ i) (ℓ j))
  have a7 := (B1.comb BS (-1)).psd (fun e => by simp only [γ]; linarith [(t1 e).2, (t2 e).2]) z1 ℓ
  --> a7 : 0 ≤ TR n Z1 fun i j => -1 * (-1 * s.g2 true false h h (ℓ i) (ℓ j) + (-1 * s.g2 false true h h (ℓ i) (ℓ j) + s.γ (ℓ i) (ℓ j))) + ((1 - s.γ h h) * ip ν (ℓ i) (ℓ j) + ip ν (ℓ i) (ℓ j))
  have := add_nonneg (add_nonneg (add_nonneg a1 a4) (add_nonneg a5 (add_nonneg a6 a7)))
    (mul_nonneg (show (0:ℝ) ≤ 1/2 by norm_num) (add_nonneg a2 a3))
  rw [← sub_nonneg]; refine this.trans (le_of_eq ?_)
  simp only [TR, mul_sum, ← sum_add_distrib, ← sum_sub_distrib]
  refine sum_congr rfl fun i _ => sum_congr rfl fun j _ => ?_
  --> i : ℕ;  x✝¹ : i ∈ range n;  j : ℕ;  x✝ : j ∈ range n  ⊢ (long)
  have x (σ) : s.g2 σ σ h h (ℓ i) (ℓ j) = -s.g2 σ σ (ℓ i) h h (ℓ j) := by rw [g2_swap, g2_anti]
  simp only [x, (ipB _).addl, (ipB _).addr, (ipB _).smull, (ipB _).smulr, BB, b0, Cf, G, Fintype.sum_bool, key, h1, γ,
    if_true, Bool.true_eq_false, Bool.false_eq_true, if_false]
  ring

def JJ (n : ℕ) (σ : Bool) : Finset (ℕ × Bool) := (range n ×ˢ univ).filter fun p => ¬(p.1 = 0 ∧ p.2 = σ)
def mlt (j : ℕ) : ℝ := if j = 0 then 1 else 2
lemma JJ_1 (n σ) (a : ℕ → ℝ) : ∑ p ∈ JJ n σ, a p.1 = ∑ j ∈ range n, mlt j * a j := by
  rw [JJ, sum_filter, sum_product]; refine sum_congr rfl fun j _ => ?_
  --> j : ℕ;  x✝ : j ∈ range n
  --> ⊢ (∑ y, if ¬((j, y).1 = 0 ∧ (j, y).2 = σ) then a (j, y).1 else 0) = mlt j * a j
  by_cases h : j = 0 <;> cases σ <;> simp only [Fintype.sum_bool, mlt, h] <;> simp [two_mul]
def nu (n : ℕ) (φ : ℕ → 𝓑) : ℝ := ∑ j ∈ range n, mlt j * s.γ (φ j) (φ j)
lemma JJ_2 (n) (φ : ℕ → 𝓑) : ∑ σ, ∑ p ∈ JJ n σ, s.g1 p.2 (φ p.1) (φ p.1) = s.nu n φ := by
  simp only [JJ, sum_filter, sum_product]; rw [sum_comm]; refine sum_congr rfl fun j _ => ?_
  --> j : ℕ;  x✝ : j ∈ range n
  --> ⊢ (∑ x, ∑ x_1, if ¬(j = 0 ∧ x_1 = x) then s.g1 x_1 (φ j) (φ j) else 0) = mlt j * s.γ (φ j) (φ j)
  by_cases h : j = 0 <;> simp only [Fintype.sum_bool, mlt, h, γ] <;> simp <;> ring
lemma JJ_3 (n σ) (a : ℕ → Bool → ℝ) (h : a 0 σ = 0) : ∑ p ∈ JJ n σ, a p.1 p.2 = ∑ j ∈ range n, ∑ τ, a j τ := by
  rw [JJ, sum_filter_of_ne, sum_product]; rintro ⟨j, τ⟩ _ k ⟨rfl, rfl⟩; /-> τ : Bool;  a✝ : (0, τ) ∈ range n ×ˢ univ;  k : a (0, τ).1 (0, τ).2 ≠ 0;  h : a 0 (0, τ).2 = 0  ⊢ False -/ exact k h
lemma layerB (h) (h1 : ip ν h h = 1) (n) (φ t : ℕ → 𝓑) (h0 : φ 0 = h) (e) {r : ℝ} (hr : 0 < r) :
    ∑ j ∈ range n, 2 * ip ν h (t j) * s.G e h h (φ j) - r * s.b0 h e e
      - (∑ j ∈ range n, mlt j * (ip ν (t j) (t j) - ip ν h (t j) ^ 2)) / r * s.nu n φ
      ≤ 2 * ∑ j ∈ range n, s.G e h (t j) (φ j) := by
  obtain ⟨u, hu⟩ : ∃ u : ℕ → 𝓑, ∀ j, u j = t j + (-ip ν h (t j)) • h := ⟨_, fun _ => rfl⟩
  have o (j) : ip ν h (u j) = 0 := by simp only [hu, (ipB _).addr, (ipB _).smulr, h1]; /-> ⊢ ip ν h (t j) + -ip ν h (t j) * 1 = 0 -/ ring
  have nn (j) : ip ν (t j) (t j) - ip ν h (t j) ^ 2 = ip ν (u j) (u j) := by
    simp only [hu, (ipB _).addr, (ipB _).smulr, (ipB _).addl, (ipB _).smull, h1, (ipB ν).symm (t j) h]; /-> ⊢ ip ν (t j) (t j) - ip ν h (t j) ^ 2 = ip ν (t j) (t j) + -ip ν h (t j) * ip ν h (t j) + -ip ν h (t j) * (ip ν h (t j) + -ip ν h (t j) * 1) -/ ring
  have k (σ) : -(r * JP (s.E σ h e) (s.E σ h e)) - (∑ j ∈ range n, mlt j * ip ν (u j) (u j)) *
      (∑ p ∈ JJ n σ, s.g1 p.2 (φ p.1) (φ p.1)) / r ≤ 2 * ∑ j ∈ range n, ∑ τ, s.g2 σ τ e h (u j) (φ j) := by
    have a := (ipB (pm ν N)).am (ipP _) (s.E σ h e) (∑ p ∈ JJ n σ, s.E p.2 (u p.1) (φ p.1)) hr
    --> a : -(r * JP (s.E σ h e) (s.E σ h e)) - JP (∑ p ∈ JJ n σ, s.E p.2 (u p.1) (φ p.1)) (∑ p ∈ JJ n σ, s.E p.2 (u p.1) (φ p.1)) / r ≤ 2 * JP (s.E σ h e) (∑ p ∈ JJ n σ, s.E p.2 (u p.1) (φ p.1))
    have b := (ipB (pm ν N)).cssum (ipP _) (JJ n σ) (fun p => s.E p.2 (u p.1) (φ p.1)) _ _
      (fun p => ipP ν (u p.1)) (fun p => s.g1P p.2 (φ p.1)) (fun p _ => s.Ele ..)
    --> b : JP (∑ i ∈ JJ n σ, s.E i.2 (u i.1) (φ i.1)) (∑ i ∈ JJ n σ, s.E i.2 (u i.1) (φ i.1)) ≤ (∑ i ∈ JJ n σ, ip ν (u i.1) (u i.1)) * ∑ i ∈ JJ n σ, s.g1 i.2 (φ i.1) (φ i.1)
    rw [JJ_1 n σ fun j => ip ν (u j) (u j)] at b
    --> b : … ≤ (∑ j ∈ range n, mlt j * ip ν (u j) (u j)) * …
    rw [(ipB _).sumr _ _ (s.E σ h e)] at a; simp only [s.key σ _ e h (u _), o, zero_mul, ite_self, add_zero] at a
    --> a : … ≤ 2 * ∑ x ∈ JJ n σ, s.g2 σ x.2 e h (u x.1) (φ x.1)
    rw [JJ_3 n σ (fun j τ => s.g2 σ τ e h (u j) (φ j)) (by rw [h0, g2_zero])] at a
    --> a : … ≤ 2 * ∑ j ∈ range n, ∑ τ, s.g2 σ τ e h (u j) (φ j)
    linarith [div_le_div_of_nonneg_right b hr.le]
  have g : 2 * ∑ j ∈ range n, s.G e h (t j) (φ j) = ∑ j ∈ range n, 2 * ip ν h (t j) * s.G e h h (φ j)
      + 2 * ∑ j ∈ range n, s.G e h (u j) (φ j) := by
    simp only [mul_sum, ← sum_add_distrib, hu, G_add3, G_smul3]; /-> ⊢ ∑ i ∈ range n, 2 * s.G e h (t i) (φ i) = ∑ x ∈ range n, (2 * ip ν h (t x) * s.G e h h (φ x) + 2 * (s.G e h (t x) (φ x) + -ip ν h (t x) * s.G e h h (φ x))) -/ exact sum_congr rfl fun _ _ => by ring
  have g' : ∑ j ∈ range n, s.G e h (u j) (φ j) = ∑ σ, ∑ j ∈ range n, ∑ τ, s.g2 σ τ e h (u j) (φ j) := sum_comm
  rw [g, g', ← JJ_2, Fintype.sum_bool, Fintype.sum_bool, b0]; simp only [nn]
  --> ⊢ … - r * (JP (s.E true h e) (s.E true h e) + JP (s.E false h e) (s.E false h e)) - (∑ x ∈ range n, mlt x * ip ν (u x) (u x)) / r * (∑ p ∈ JJ n true, s.g1 p.2 (φ p.1) (φ p.1) + ∑ p ∈ JJ n false, s.g1 p.2 (φ p.1) (φ p.1)) ≤ ∑ j ∈ range n, 2 * ip ν h (t j) * s.G e h h (φ j) + 2 * (∑ j ∈ range n, ∑ τ, s.g2 true τ e h (u j) (φ j) + ∑ j ∈ range n, ∑ τ, s.g2 false τ e h (u j) (φ j))
  linear_combination k true + k false

def GK (t : Ω × Ω →ᵇ ℝ) (h φ : 𝓑) : ℝ := ∑ k, ∑ l ∈ univ.erase k, JP s.Ψ (At2 k l t * s.P k l h φ)
lemma G_eq (a b c d) : s.G a b c d = ∑ k, ∑ l ∈ univ.erase k, JP (s.P k l a c) (s.P k l b d) := s.sumII _
lemma GK_tp (a c h φ) : s.GK (tp a c) h φ = s.G a h c φ := by
  rw [G_eq]; refine sum_congr rfl fun k _ => sum_congr rfl fun l hl => ?_
  --> k : Fin N;  x✝ : k ∈ univ;  l : Fin N;  hl : l ∈ univ.erase k
  --> ⊢ JP s.Ψ ((At2 k l) (tp a c) * s.P k l h φ) = JP (s.P k l a c) (s.P k l h φ)
  have n := ne_of_mem_erase hl
  --> n : l ≠ k
  unfold P
  --> ⊢ JP s.Ψ ((At2 k l) (tp a c) * an ν l φ (an ν k h s.Ψ)) = JP (an ν l c (an ν k a s.Ψ)) (an ν l φ (an ν k h s.Ψ))
  rw [← ip_opop ν n, op_eq, op_eq, an_mul ν (ind_At n _), an_comm ν n, ← mul_assoc]; /-> ⊢ JP s.Ψ ((At2 k l) (tp a c) * an ν k h (an ν l φ s.Ψ)) = JP s.Ψ ((At k) a * (At l) c * an ν k h (an ν l φ s.Ψ)) -/ rfl
lemma GK_add (t u h φ) : s.GK (t + u) h φ = s.GK t h φ + s.GK u h φ := by
  simp only [GK, map_add, add_mul, (ipB _).addr, sum_add_distrib]
lemma GK_sum {ι} (S : Finset ι) (t : ι → Ω × Ω →ᵇ ℝ) (h φ) : s.GK (∑ i ∈ S, t i) h φ = ∑ i ∈ S, s.GK (t i) h φ :=
  map_sum (AddMonoidHom.mk' (s.GK · h φ) fun _ _ => s.GK_add ..) t S
lemma rest (h) (h1 : ip ν h h = 1) (n) (φ : ℕ → 𝓑) (h0 : φ 0 = h) (ρ : 𝓑) (t : ℕ → Ω × Ω →ᵇ ℝ) :
    -s.Pot (ρ * ρ) - (∑ j ∈ range n, mlt j * ip (ν.prod ν) (t j) (t j)) * s.nu n φ
      ≤ 2 * ∑ j ∈ range n, s.GK (tp ρ 1 * t j) h (φ j) := by
  set T := ∑ j ∈ range n, mlt j * ip (ν.prod ν) (t j) (t j) with hT
  --> ⊢ -s.Pot (ρ * ρ) - T * s.nu n φ ≤ 2 * ∑ j ∈ range n, s.GK (tp ρ 1 * t j) h (φ j)
  have Tp : 0 ≤ T := by rw [hT, ← JJ_1 n true]; /-> ⊢ 0 ≤ ∑ p ∈ JJ n true, ip (ν.prod ν) (t p.1) (t p.1) -/ exact sum_nonneg fun _ _ => ipP _ _
  have k1 (σ) : ∀ k ∈ s.I σ, -JP (At k (ρ * ρ) * s.Ψ) s.Ψ -
      T * ∑ p ∈ JJ n σ, ∑ l ∈ (s.I p.2).erase k, JP (s.P k l h (φ p.1)) (s.P k l h (φ p.1))
      ≤ 2 * ∑ j ∈ range n, ∑ τ, ∑ l ∈ (s.I τ).erase k, JP s.Ψ (At2 k l (tp ρ 1 * t j) * s.P k l h (φ j)) := fun k hk => by
    --> σ : Bool;  k : Fin N;  hk : k ∈ s.I σ
    --> ⊢ -JP ((At k) (ρ * ρ) * s.Ψ) s.Ψ - T * ∑ p ∈ JJ n σ, ∑ l ∈ (s.I p.2).erase k, JP (s.P k l h (φ p.1)) (s.P k l h (φ p.1)) ≤ 2 * ∑ j ∈ range n, ∑ τ, ∑ l ∈ (s.I τ).erase k, JP s.Ψ ((At2 k l) (tp ρ 1 * t j) * s.P k l h (φ j))
    have b := (ipB (pm ν N)).cssum (ipP _) (JJ n σ) (fun p => ∑ l ∈ (s.I p.2).erase k, At2 k l (t p.1) * s.P k l h (φ p.1)) _
      (fun p => ∑ l ∈ (s.I p.2).erase k, JP (s.P k l h (φ p.1)) (s.P k l h (φ p.1)))
      (fun p => ipP (ν.prod ν) (t p.1)) (fun p => sum_nonneg fun _ _ => ipP _ _) (fun p _ => by
        --> p : ℕ × Bool;  x✝ : p ∈ JJ n σ
        --> ⊢ JP (∑ l ∈ (s.I p.2).erase k, (At2 k l) (t p.1) * s.P k l h (φ p.1)) (∑ l ∈ (s.I p.2).erase k, (At2 k l) (t p.1) * s.P k l h (φ p.1)) ≤ ip (ν.prod ν) (t p.1) (t p.1) * …
        rw [(ipB _).suml, mul_sum]; refine sum_le_sum fun l hl => ?_
        --> l : Fin N;  hl : l ∈ (s.I p.2).erase k
        --> ⊢ JP ((At2 k l) (t p.1) * s.P k l h (φ p.1)) … ≤ ip (ν.prod ν) (t p.1) (t p.1) * …
        have n := ne_of_mem_erase hl
        --> hT : T = ∑ j ∈ range n✝, mlt j * ip (ν.prod ν) (t j) (t j);  x✝ : p ∈ JJ n✝ σ;  n : l ≠ k
        rw [(ipB _).sumr, ← sum_erase_add _ _ hl]; unfold P; rw [ip_At22 ν n]
        --> ⊢ ∑ x ∈ ((s.I p.2).erase k).erase l, JP ((At2 k l) (t p.1) * an ν l (φ p.1) (an ν k h s.Ψ)) ((At2 k x) (t p.1) * an ν x (φ p.1) (an ν k h s.Ψ)) + ip (ν.prod ν) (t p.1) (t p.1) * JP (an ν l (φ p.1) (an ν k h s.Ψ)) (an ν l (φ p.1) (an ν k h s.Ψ)) ≤ ip (ν.prod ν) (t p.1) (t p.1) * JP (an ν l (φ p.1) (an ν k h s.Ψ)) (an ν l (φ p.1) (an ν k h s.Ψ))
        refine add_le_of_nonpos_left (sum_nonpos fun m hm => ?_)
        --> m : Fin N;  hm : m ∈ ((s.I p.2).erase k).erase l
        --> ⊢ JP ((At2 k l) (t p.1) * an ν l (φ p.1) (an ν k h s.Ψ)) ((At2 k m) (t p.1) * an ν m (φ p.1) (an ν k h s.Ψ)) ≤ 0
        have n1 := (ne_of_mem_erase hm).symm
        --> n1 : l ≠ m
        have n2 := ne_of_mem_erase (mem_of_mem_erase hm)
        --> n2 : m ≠ k
        exact cross_neg ν n.symm n2.symm n1 ((s.anti l m n1 (by simp at hl hm; rw [hl.2, hm.2.2])).an ν n n2 _) _ _)
    --> b : JP (∑ i ∈ JJ n σ, ∑ l ∈ (s.I i.2).erase k, (At2 k l) (t i.1) * s.P k l h (φ i.1)) (∑ i ∈ JJ n σ, ∑ l ∈ (s.I i.2).erase k, (At2 k l) (t i.1) * s.P k l h (φ i.1)) ≤ (∑ i ∈ JJ n σ, ip (ν.prod ν) (t i.1) (t i.1)) * ∑ i ∈ JJ n σ, ∑ l ∈ (s.I i.2).erase k, JP (s.P k l h (φ i.1)) (s.P k l h (φ i.1))
    rw [JJ_1 n σ fun j => ip (ν.prod ν) (t j) (t j)] at b
    --> b : … ≤ (∑ j ∈ range n, mlt j * ip (ν.prod ν) (t j) (t j)) * …
    have a := (ipB (pm ν N)).am (ipP _) (At k ρ * s.Ψ)
      (∑ p ∈ JJ n σ, ∑ l ∈ (s.I p.2).erase k, At2 k l (t p.1) * s.P k l h (φ p.1)) one_pos
    --> a : -(1 * JP ((At k) ρ * s.Ψ) ((At k) ρ * s.Ψ)) - JP (∑ p ∈ JJ n σ, ∑ l ∈ (s.I p.2).erase k, (At2 k l) (t p.1) * s.P k l h (φ p.1)) (∑ p ∈ JJ n σ, ∑ l ∈ (s.I p.2).erase k, (At2 k l) (t p.1) * s.P k l h (φ p.1)) / 1 ≤ 2 * JP ((At k) ρ * s.Ψ) (∑ p ∈ JJ n σ, ∑ l ∈ (s.I p.2).erase k, (At2 k l) (t p.1) * s.P k l h (φ p.1))
    have e1 (l u F) : JP (At k ρ * s.Ψ) (At2 k l u * F) = JP s.Ψ (At2 k l (tp ρ 1 * u) * F) := by
      unfold ip; congr 1; ext X; simp; /-> X : Fin N → Ω  ⊢ ρ (X k) * s.Ψ X * (u (X k, X l) * F X) = s.Ψ X * (ρ (X k) * u (X k, X l) * F X) -/ ring
    have e2 : JP (At k ρ * s.Ψ) (At k ρ * s.Ψ) = JP (At k (ρ * ρ) * s.Ψ) s.Ψ := by
      unfold ip; congr 1; ext X; simp; /-> X : Fin N → Ω  ⊢ ρ (X k) * s.Ψ X * (ρ (X k) * s.Ψ X) = ρ (X k) * ρ (X k) * s.Ψ X * s.Ψ X -/ ring
    simp only [(ipB (pm ν N)).sumr _ _ (At k ρ * s.Ψ), e1, e2] at a
    --> a : -(1 * JP ((At k) (ρ * ρ) * s.Ψ) s.Ψ) - … ≤ 2 * ∑ x ∈ JJ n σ, ∑ x_1 ∈ (s.I x.2).erase k, JP s.Ψ ((At2 k x_1) (tp ρ 1 * t x.1) * s.P k x_1 h (φ x.1))
    rw [← JJ_3 n σ]; /-> ⊢ … ≤ 2 * ∑ p ∈ JJ n σ, ∑ l ∈ (s.I p.2).erase k, JP s.Ψ ((At2 k l) (tp ρ 1 * t p.1) * s.P k l h (φ p.1)) -/ · linarith
    --> ⊢ ∑ l ∈ (s.I σ).erase k, JP s.Ψ ((At2 k l) (tp ρ 1 * t 0) * s.P k l h (φ 0)) = 0
    refine sum_eq_zero fun l hl => ?_
    --> l : Fin N;  hl : l ∈ (s.I σ).erase k
    have n := ne_of_mem_erase hl
    --> hT : T = ∑ j ∈ range n✝, mlt j * ip (ν.prod ν) (t j) (t j)
    --> b : JP (∑ i ∈ JJ n✝ σ, …) (∑ i ∈ JJ n✝ σ, …) ≤ (∑ j ∈ range n✝, mlt j * ip (ν.prod ν) (t j) (t j)) * ∑ i ∈ JJ n✝ σ, …
    --> a : … - JP (∑ p ∈ JJ n✝ σ, …) (∑ p ∈ JJ n✝ σ, …) / 1 ≤ 2 * ∑ x ∈ JJ n✝ σ, …;  n : l ≠ k
    have := congrArg (fun F => JP s.Ψ (At2 k l (tp ρ 1 * t 0) * F)) ((s.anti l k n (by simp at hl hk; rw [hl.2, hk])).swap ν n h h)
    --> this : JP s.Ψ ((At2 k l) (tp ρ 1 * t 0) * an ν l h (an ν k h s.Ψ)) = JP s.Ψ ((At2 k l) (tp ρ 1 * t 0) * -1 • an ν l h (an ν k h s.Ψ))
    simp only [mul_smul_comm, (ipB _).smulr] at this
    --> this : … = -1 * JP s.Ψ ((At2 k l) (tp ρ 1 * t 0) * an ν l h (an ν k h s.Ψ))
    rw [h0, P]; /-> ⊢ JP s.Ψ ((At2 k l) (tp ρ 1 * t 0) * an ν l h (an ν k h s.Ψ)) = 0 -/ linarith
  have k2 (σ) : -∑ k ∈ s.I σ, JP (At k (ρ * ρ) * s.Ψ) s.Ψ - T * ∑ p ∈ JJ n σ, s.g1 p.2 (φ p.1) (φ p.1)
      ≤ 2 * ∑ j ∈ range n, ∑ τ, ∑ k ∈ s.I σ, ∑ l ∈ (s.I τ).erase k, JP s.Ψ (At2 k l (tp ρ 1 * t j) * s.P k l h (φ j)) := by
    have a := sum_le_sum (k1 σ)
    --> a : ∑ i ∈ s.I σ, (-JP ((At i) (ρ * ρ) * s.Ψ) s.Ψ - T * ∑ p ∈ JJ n σ, ∑ l ∈ (s.I p.2).erase i, JP (s.P i l h (φ p.1)) (s.P i l h (φ p.1))) ≤ ∑ i ∈ s.I σ, 2 * ∑ j ∈ range n, ∑ τ, ∑ l ∈ (s.I τ).erase i, JP s.Ψ ((At2 i l) (tp ρ 1 * t j) * s.P i l h (φ j))
    rw [sum_sub_distrib, sum_neg_distrib, ← mul_sum, ← mul_sum, sum_comm, sum_comm (t := range n),
      sum_congr (s₁ := range n) rfl fun _ _ => sum_comm] at a
    --> a : -∑ x ∈ s.I σ, JP ((At x) (ρ * ρ) * s.Ψ) s.Ψ - T * ∑ y ∈ JJ n σ, ∑ x ∈ s.I σ, ∑ l ∈ (s.I y.2).erase x, JP (s.P x l h (φ y.1)) (s.P x l h (φ y.1)) ≤ 2 * ∑ x ∈ range n, ∑ y, ∑ x_1 ∈ s.I σ, ∑ l ∈ (s.I y).erase x_1, JP s.Ψ ((At2 x_1 l) (tp ρ 1 * t x) * s.P x_1 l h (φ x))
    have b := mul_le_mul_of_nonneg_left (sum_le_sum (s := JJ n σ) fun p _ => s.g2_le σ p.2 h (φ p.1) h1) Tp
    --> b : T * ∑ i ∈ JJ n σ, s.g2 σ i.2 h h (φ i.1) (φ i.1) ≤ T * ∑ i ∈ JJ n σ, s.g1 i.2 (φ i.1) (φ i.1)
    unfold g2 at b; /-> b : T * ∑ i ∈ JJ n σ, ∑ k ∈ s.I σ, ∑ l ∈ (s.I i.2).erase k, JP (s.P k l h (φ i.1)) (s.P k l h (φ i.1)) ≤ … -/ linarith
  simp only [GK, ← s.sumII]; rw [sum_comm, Pot, ← s.sumI, ← JJ_2, Fintype.sum_bool, Fintype.sum_bool, Fintype.sum_bool]
  linarith [k2 true, k2 false]
lemma ip_tp (a b : 𝓑) (t : Ω × Ω →ᵇ ℝ) (u : 𝓑) (hu : ∀ y, ∫ x, a x * t (x, y) ∂ν = u y) :
    ip (ν.prod ν) (tp a b) t = ip ν b u := by
  rw [ip, In2, ip, In_eq]; congr 1; ext y; simp [← hu, ← integral_const_mul]; congr 1; ext; /-> y x✝ : Ω  ⊢ a x✝ * b y * t (x✝, y) = b y * (a x✝ * t (x✝, y)) -/ ring
lemma rest2 (h) (h1 : ip ν h h = 1) (n) (φ : ℕ → 𝓑) (h0 : φ 0 = h) (ρ : 𝓑) (t : ℕ → Ω × Ω →ᵇ ℝ)
    (m) (d : ℕ → 𝓑) (od : ∀ a < m, ∀ b < m, ip ν (d a) (d b) = if a = b then 1 else 0)
    (u : ℕ → ℕ → 𝓑) (hu : ∀ a j y, ∫ x, d a x * t j (x, y) ∂ν = u a j y) :
    ∑ a ∈ range m, 2 * ∑ j ∈ range n, s.G (ρ * d a) h (u a j) (φ j) - s.Pot (ρ * ρ)
      - (∑ j ∈ range n, mlt j * ip (ν.prod ν) (t j) (t j) - ∑ a ∈ range m, ∑ j ∈ range n, mlt j * ip ν (u a j) (u a j)) * s.nu n φ
      ≤ 2 * ∑ j ∈ range n, s.GK (tp ρ 1 * t j) h (φ j) := by
  have k := s.rest h h1 n φ h0 ρ fun j => t j - ∑ a ∈ range m, tp (d a) (u a j)
  --> k : -s.Pot (ρ * ρ) - (∑ j ∈ range n, mlt j * ip (ν.prod ν) (t j - ∑ a ∈ range m, tp (d a) (u a j)) (t j - ∑ a ∈ range m, tp (d a) (u a j))) * s.nu n φ ≤ 2 * ∑ j ∈ range n, s.GK (tp ρ 1 * (t j - ∑ a ∈ range m, tp (d a) (u a j))) h (φ j)
  have e1 (j) : s.GK (tp ρ 1 * (t j - ∑ a ∈ range m, tp (d a) (u a j))) h (φ j)
      = s.GK (tp ρ 1 * t j) h (φ j) - ∑ a ∈ range m, s.G (ρ * d a) h (u a j) (φ j) := by
    simp only [eq_sub_iff_add_eq, ← GK_tp, ← GK_sum, ← GK_add]; congr 1; ext p
    --> p : Ω × Ω
    --> ⊢ (tp ρ 1 * (t j - ∑ a ∈ range m, tp (d a) (u a j)) + ∑ i ∈ range m, tp (ρ * d i) (u i j)) p = (tp ρ 1 * t j) p
    simp [mul_sub, mul_sum, mul_assoc]
  have e2 (j) : ip (ν.prod ν) (t j - ∑ a ∈ range m, tp (d a) (u a j)) (t j - ∑ a ∈ range m, tp (d a) (u a j))
      = ip (ν.prod ν) (t j) (t j) - ∑ a ∈ range m, ip ν (u a j) (u a j) := by
    have x : ip (ν.prod ν) (∑ a ∈ range m, tp (d a) (u a j)) (t j) = ∑ a ∈ range m, ip ν (u a j) (u a j) := by
      rw [(ipB _).suml]; /-> ⊢ ∑ i ∈ range m, ip (ν.prod ν) (tp (d i) (u i j)) (t j) = ∑ a ∈ range m, ip ν (u a j) (u a j) -/ exact sum_congr rfl fun a _ => ip_tp _ _ _ _ (hu a j)
    have y (a b) := ip_tp (ν := ν) (d a) (u a j) (tp (d b) (u b j)) (ip ν (d a) (d b) • u b j) fun y => by
      --> a b : ℕ;  y : Ω  ⊢ ∫ (x : Ω), (d a) x * (tp (d b) (u b j)) (x, y) ∂ν = (ip ν (d a) (d b) • u b j) y
      simp [ip, In_eq, ← integral_mul_const, mul_assoc]
    --> y : ∀ (a b : ℕ), ip (ν.prod ν) (tp (d a) (u a j)) (tp (d b) (u b j)) = ip ν (u a j) (ip ν (d a) (d b) • u b j)
    rw [(ipB _).subl, (ipB _).subr, (ipB _).subr, (ipB _).symm (t j) (∑ a ∈ _, _), x, (ipB _).suml]
    --> ⊢ … - (∑ a ∈ range m, ip ν (u a j) (u a j) - ∑ i ∈ range m, ip (ν.prod ν) (tp (d i) (u i j)) (∑ a ∈ range m, tp (d a) (u a j))) = ip (ν.prod ν) (t j) (t j) - ∑ a ∈ range m, ip ν (u a j) (u a j)
    simp only [(ipB _).sumr, y, (ipB _).smulr]
    --> ⊢ … - (∑ a ∈ range m, ip ν (u a j) (u a j) - ∑ x ∈ range m, ∑ x_1 ∈ range m, ip ν (d x) (d x_1) * ip ν (u x j) (u x_1 j)) = …
    rw [sum_congr rfl fun a ha => show ∑ b ∈ range m, ip ν (d a) (d b) * ip ν (u a j) (u b j) = ip ν (u a j) (u a j) by
      rw [sum_congr rfl fun b hb => by rw [od a (mem_range.1 ha) b (mem_range.1 hb)]]; /-> ⊢ ∑ b ∈ range m, (if a = b then 1 else 0) * ip ν (u a j) (u b j) = ip ν (u a j) (u a j) -/ simp [mem_range.1 ha]]
    --> ⊢ … - (∑ a ∈ range m, ip ν (u a j) (u a j) - ∑ a ∈ range m, ip ν (u a j) (u a j)) = …
    ring
  simp only [e1, e2] at k; simp only [mul_sub (mlt _), sum_sub_distrib, mul_sum _ _ (mlt _)] at k
  --> k : -s.Pot (ρ * ρ) - (∑ x ∈ range n, mlt x * ip (ν.prod ν) (t x) (t x) - ∑ x ∈ range n, ∑ i ∈ range m, mlt x * ip ν (u i x) (u i x)) * s.nu n φ ≤ 2 * (∑ x ∈ range n, s.GK (tp ρ 1 * t x) h (φ x) - ∑ x ∈ range n, ∑ a ∈ range m, s.G (ρ * d a) h (u a x) (φ x))
  rw [sum_comm (s := range n), sum_comm (s := range n)] at k; rw [← mul_sum]; /-> k : -s.Pot (ρ * ρ) - (… - ∑ y ∈ range m, ∑ x ∈ range n, mlt x * ip ν (u y x) (u y x)) * s.nu n φ ≤ 2 * (… - ∑ y ∈ range m, ∑ x ∈ range n, s.G (ρ * d y) h (u y x) (φ x))  ⊢ 2 * ∑ i ∈ range m, ∑ j ∈ range n, s.G (ρ * d i) h (u i j) (φ j) - s.Pot (ρ * ρ) - … ≤ … -/ linarith

def Y (h p : 𝓑) : 𝓡 := ∑ σ, (s.E σ h p - s.E σ p h)
lemma Y_orth (h p) : JP s.Ψ (s.Y h p) = 0 := by
  simp only [Y, (ipB _).sumr, (ipB _).subr, ipE, (s.g1B _).symm h, sub_self, sum_const_zero]
lemma Y_comm (g h p : 𝓑) : JP (∑ k, At k g * s.Ψ) (s.Y h p) = s.γ (g * h) p - s.γ h (g * p) := by
  have e (l) : ∑ k, JP (At k g * s.Ψ) (op ν l h p s.Ψ - op ν l p h s.Ψ) =
      JP (an ν l (g * h) s.Ψ) (an ν l p s.Ψ) - JP (an ν l (g * p) s.Ψ) (an ν l h s.Ψ) := by
    have m (a) : an ν l a (At l g * s.Ψ) = an ν l (g * a) s.Ψ := by unfold an; congr 1; ext X; simp; /-> X : Fin N → Ω  ⊢ a (X l) * (g (X l) * s.Ψ X) = g (X l) * a (X l) * s.Ψ X -/ ring
    rw [sum_eq_single_of_mem l (mem_univ _)]
    --> ⊢ JP ((At l) g * s.Ψ) … = …
    · simp only [(ipB _).subr, ip_op, m]
    --> ⊢ ∀ b ∈ univ, b ≠ l → JP ((At b) g * s.Ψ) ((op ν l h p) s.Ψ - (op ν l p h) s.Ψ) = 0
    · intro k _ n; simp only [(ipB _).subr, ip_op, an_mul ν (ind_At n _), sub_eq_zero]; unfold ip; congr 1; /-> k : Fin N;  a✝ : k ∈ univ;  n : k ≠ l  ⊢ (At k) g * an ν l h s.Ψ * an ν l p s.Ψ = (At k) g * an ν l p s.Ψ * an ν l h s.Ψ -/ ring
  rw [s.γB.symm h, Y, (ipB _).sumr]; simp only [E, EO, ← sum_sub_distrib, (ipB _).sumr]
  --> ⊢ ∑ x, ∑ i ∈ s.I x, JP (∑ k, (At k) g * s.Ψ) ((op ν i h p) s.Ψ - (op ν i p h) s.Ψ) = s.γ (g * h) p - s.γ (g * p) h
  simp only [(ipB _).suml, e]; /-> ⊢ ∑ x, ∑ x ∈ s.I x, (JP (an ν x (g * h) s.Ψ) (an ν x p s.Ψ) - JP (an ν x (g * p) s.Ψ) (an ν x h s.Ψ)) = s.γ (g * h) p - s.γ (g * p) h -/ simp only [sum_sub_distrib, Fintype.sum_bool, γ, g1]
lemma Ecomm (σ τ a b c d) : JP (s.E σ b a) (s.E τ c d) - JP (s.E τ d c) (s.E σ a b)
    = if σ = τ then ip ν b c * s.g1 σ a d - ip ν d a * s.g1 σ c b else 0 := by
  have := s.g2_swap σ τ a b c d
  --> this : s.g2 σ τ a b c d = s.g2 τ σ c d a b
  rw [key, key, this]; /-> ⊢ (s.g2 τ σ c d a b + if σ = τ then ip ν b c * s.g1 σ a d else 0) - (s.g2 τ σ c d a b + if τ = σ then ip ν d a * s.g1 τ c b else 0) = … -/ by_cases h : σ = τ <;> simp [h, eq_comm (a := τ)]
lemma Ylem {ι} (T : Finset ι) (h p : ι → 𝓑) (g : ι → ι → ℝ) (gs : ∀ t u, g t u = g u t) (h1 : ∀ t ∈ T, ip ν (h t) (h t) = 1) :
    ∑ t ∈ T, (JP (∑ u ∈ T, g t u • s.Y (h u) (p u)) (s.Y (h t) (p t))
      - 2 * JP (∑ u ∈ T, g t u • s.Y (h u) (p u)) (∑ u ∈ T, g t u • s.Y (h u) (p u)))
    ≤ ∑ t ∈ T, ∑ u ∈ T, g t u * (ip ν (p t) (p u) * s.γ (h t) (h u) - ip ν (h t) (h u) * s.γ (p t) (p u))
      + ∑ t ∈ T, s.γ (p t) (p t) := by
  have a : ∀ t ∈ T, ∀ Z, JP Z (s.Y (h t) (p t)) - 2 * JP Z Z ≤
      -JP Z (∑ σ, (s.E σ (h t) (p t) + s.E σ (p t) (h t))) + s.γ (p t) (p t) := fun t ht Z => by
    --> t : ι;  ht : t ∈ T;  Z : (Fin N → Ω) →ᵇ ℝ
    --> ⊢ JP Z (s.Y (h t) (p t)) - 2 * JP Z Z ≤ -JP Z (∑ σ, (s.E σ (h t) (p t) + s.E σ (p t) (h t))) + s.γ (p t) (p t)
    have k (σ) := (ipB (pm ν N)).quad (ipP _) Z (s.E σ (h t) (p t)) (-1)
    --> k : ∀ (σ : Bool), 0 ≤ JP Z Z * (-1 * -1) + 2 * JP Z (s.E σ (h t) (p t)) * -1 + JP (s.E σ (h t) (p t)) (s.E σ (h t) (p t))
    have l (σ) := s.Ele σ (h t) (p t)
    --> l : ∀ (σ : Bool), JP (s.E σ (h t) (p t)) (s.E σ (h t) (p t)) ≤ ip ν (h t) (h t) * s.g1 σ (p t) (p t)
    rw [h1 t ht] at l
    --> l : ∀ (σ : Bool), JP (s.E σ (h t) (p t)) (s.E σ (h t) (p t)) ≤ 1 * s.g1 σ (p t) (p t)
    simp only [Y, Fintype.sum_bool, (ipB _).addr, (ipB _).subr, γ]; /-> ⊢ JP Z (s.E true (h t) (p t)) - JP Z (s.E true (p t) (h t)) + (JP Z (s.E false (h t) (p t)) - JP Z (s.E false (p t) (h t))) - 2 * JP Z Z ≤ -(JP Z (s.E true (h t) (p t)) + JP Z (s.E true (p t) (h t)) + (JP Z (s.E false (h t) (p t)) + JP Z (s.E false (p t) (h t)))) + (s.g1 true (p t) (p t) + s.g1 false (p t) (p t)) -/ linarith [k true, k false, l true, l false]
  refine (sum_le_sum fun t ht => a t ht _).trans (le_of_eq ?_)
  --> ⊢ ∑ i ∈ T, (-JP (∑ u ∈ T, g i u • s.Y (h u) (p u)) (∑ σ, (s.E σ (h i) (p i) + s.E σ (p i) (h i))) + s.γ (p i) (p i)) = …
  rw [sum_add_distrib]; congr 1
  --> ⊢ ∑ x ∈ T, -JP (∑ u ∈ T, g x u • s.Y (h u) (p u)) (∑ σ, (s.E σ (h x) (p x) + s.E σ (p x) (h x))) = …
  simp only [(ipB _).suml, (ipB _).smull, ← sum_neg_distrib]
  --> ⊢ ∑ x ∈ T, ∑ x_1 ∈ T, -(g x x_1 * JP (s.Y (h x_1) (p x_1)) …) = …
  have z (f f' : ι → ι → ℝ) (e : ∀ t u, f t u + f u t = 2 * f' t u) : ∑ t ∈ T, ∑ u ∈ T, f t u = ∑ t ∈ T, ∑ u ∈ T, f' t u := by
    have := sum_congr (s₁ := T) rfl fun t _ => sum_congr (s₁ := T) rfl fun u _ => e t u
    --> this : ∑ t ∈ T, ∑ u ∈ T, (f t u + f u t) = ∑ t ∈ T, ∑ u ∈ T, 2 * f' t u
    simp only [sum_add_distrib, ← mul_sum] at this; /-> this : ∑ x ∈ T, ∑ x_1 ∈ T, f x x_1 + ∑ x ∈ T, ∑ x_1 ∈ T, f x_1 x = 2 * ∑ i ∈ T, ∑ i_1 ∈ T, f' i i_1 -/ linarith [sum_comm (s := T) (t := T) (f := f)]
  refine z _ _ fun t u => ?_
  --> t u : ι
  --> ⊢ -(g t u * JP (s.Y (h u) (p u)) (∑ σ, (s.E σ (h t) (p t) + s.E σ (p t) (h t)))) + -(g u t * JP (s.Y (h t) (p t)) (∑ σ, (s.E σ (h u) (p u) + s.E σ (p u) (h u)))) = 2 * (g t u * …)
  have k (σ τ) := s.Ecomm σ τ (h t) (p t) (p u) (h u)
  --> k : ∀ (σ τ : Bool), JP (s.E σ (p t) (h t)) (s.E τ (p u) (h u)) - JP (s.E τ (h u) (p u)) (s.E σ (h t) (p t)) = if σ = τ then ip ν (p t) (p u) * s.g1 σ (h t) (h u) - ip ν (h u) (h t) * s.g1 σ (p u) (p t) else 0
  have k1 := k true true; have k2 := k true false; have k3 := k false true; have k4 := k false false
  --> k1 : JP (s.E true (p t) (h t)) (s.E true (p u) (h u)) - JP (s.E true (h u) (p u)) (s.E true (h t) (p t)) = if true = true then ip ν (p t) (p u) * s.g1 true (h t) (h u) - ip ν (h u) (h t) * s.g1 true (p u) (p t) else 0
  --> k2 : JP (s.E true (p t) (h t)) (s.E false (p u) (h u)) - JP (s.E false (h u) (p u)) (s.E true (h t) (p t)) = if true = false then ip ν (p t) (p u) * s.g1 true (h t) (h u) - ip ν (h u) (h t) * s.g1 true (p u) (p t) else 0
  --> k3 : JP (s.E false (p t) (h t)) (s.E true (p u) (h u)) - JP (s.E true (h u) (p u)) (s.E false (h t) (p t)) = if false = true then ip ν (p t) (p u) * s.g1 false (h t) (h u) - ip ν (h u) (h t) * s.g1 false (p u) (p t) else 0
  --> k4 : JP (s.E false (p t) (h t)) (s.E false (p u) (h u)) - JP (s.E false (h u) (p u)) (s.E false (h t) (p t)) = if false = false then ip ν (p t) (p u) * s.g1 false (h t) (h u) - ip ν (h u) (h t) * s.g1 false (p u) (p t) else 0
  simp only [if_true, Bool.true_eq_false, Bool.false_eq_true, if_false, (ipB ν).symm (h u), (s.g1B _).symm (p u),
    (ipB (pm ν N)).symm (s.E _ (h u) _)] at k1 k2 k3 k4
  --> k1 : … - JP (s.E true (h t) (p t)) (s.E true (h u) (p u)) = … - ip ν (h t) (h u) * s.g1 true (p t) (p u)
  --> k2 : JP (s.E true (p t) (h t)) (s.E false (p u) (h u)) - JP (s.E true (h t) (p t)) (s.E false (h u) (p u)) = 0
  --> k3 : JP (s.E false (p t) (h t)) (s.E true (p u) (h u)) - JP (s.E false (h t) (p t)) (s.E true (h u) (p u)) = 0
  --> k4 : … - JP (s.E false (h t) (p t)) (s.E false (h u) (p u)) = … - ip ν (h t) (h u) * s.g1 false (p t) (p u)
  simp only [Y, Fintype.sum_bool, (ipB _).addr, (ipB _).subl, (ipB _).addl, γ, gs u t,
    (ipB (pm ν N)).symm (s.E _ (h u) _), (ipB (pm ν N)).symm (s.E _ (p u) _)]
  linear_combination 2 * g t u * (k1 + k2 + k3 + k4)

def Pair (m : Ω × Ω →ᵇ ℝ) : ℝ := ∑ k, ∑ l ∈ univ.erase k, JP (At2 k l m * s.Ψ) s.Ψ
def fl (t : Ω × Ω →ᵇ ℝ) : Ω × Ω →ᵇ ℝ := pull Prod.swap continuous_swap t
@[simp] lemma fl_apply (t : Ω × Ω →ᵇ ℝ) (p) : fl t p = t (p.2, p.1) := rfl
lemma ptype (nA n) (v g : Ω × Ω →ᵇ ℝ) (m : ℕ → Ω × Ω →ᵇ ℝ) (ξ : ℕ → ℕ → Ω × Ω →ᵇ ℝ) (h : ℕ → 𝓑) (φ : ℕ → ℕ → 𝓑)
    (gs : ∀ x y, g (x, y) = g (y, x)) (ms : ∀ A x y, m A (x, y) = m A (y, x))
    (pw : ∀ p (a : ℝ) (z : ℕ → ℝ), ∑ A ∈ range nA, (2 * g p * a * z A - m A p * z A ^ 2) ≤ v p * a * a) :
    2 * ∑ A ∈ range nA, (2 * ∑ j ∈ range n, s.GK (g * ξ A j) (h A) (φ A j) - ∑ j ∈ range n, ∑ i ∈ range n,
      (ip (ν.prod ν) (m A * ξ A i) (ξ A j) * s.G (h A) (h A) (φ A i) (φ A j)
      + ip (ν.prod ν) (m A * fl (ξ A i)) (ξ A j) * s.G (φ A i) (h A) (h A) (φ A j))) ≤ s.Pair v := by
  obtain ⟨Z, hZ⟩ : ∃ Z : ℕ → Fin N → Fin N → 𝓡, ∀ A k l, Z A k l = ∑ j ∈ range n, At2 k l (ξ A j) * s.P k l (h A) (φ A j) :=
    ⟨_, fun _ _ _ => rfl⟩
  obtain ⟨F, hF⟩ : ∃ F : Fin N → Fin N → ℝ, ∀ k l, F k l = ∑ A ∈ range nA, (2 * JP s.Ψ (At2 k l g * Z A k l) -
    (JP (At2 k l (m A) * Z A k l) (Z A k l) + JP (At2 k l (m A) * Z A l k) (Z A k l))) := ⟨_, fun _ _ => rfl⟩
  have a (k l) : F k l + F l k ≤ JP (At2 k l v * s.Ψ) s.Ψ := by
    simp only [hF, two_mul, ip, ← sum_add_distrib]; simp only [← map_add, ← map_sub, ← map_sum]
    --> ⊢ (In (pm ν N)) (∑ x ∈ range nA, (s.Ψ * ((At2 k l) g * Z x k l) + s.Ψ * ((At2 k l) g * Z x k l) - ((At2 k l) (m x) * Z x k l * Z x k l + (At2 k l) (m x) * Z x l k * Z x k l) + (s.Ψ * ((At2 l k) g * Z x l k) + s.Ψ * ((At2 l k) g * Z x l k) - ((At2 l k) (m x) * Z x l k * Z x l k + (At2 l k) (m x) * Z x k l * Z x l k)))) ≤ (In (pm ν N)) ((At2 k l) v * s.Ψ * s.Ψ)
    refine In_mono _ fun X => le_trans (le_of_eq ?_) (pw (X k, X l) (s.Ψ X) fun A => Z A k l X + Z A l k X)
    --> X : Fin N → Ω
    --> ⊢ … X = ∑ A ∈ range nA, (2 * g (X k, X l) * s.Ψ X * ((Z A k l) X + (Z A l k) X) - (m A) (X k, X l) * ((Z A k l) X + (Z A l k) X) ^ 2)
    rw [BoundedContinuousFunction.sum_apply]; refine sum_congr rfl fun A _ => ?_
    --> A : ℕ;  x✝ : A ∈ range nA
    --> ⊢ (s.Ψ * ((At2 k l) g * Z A k l) + s.Ψ * ((At2 k l) g * Z A k l) - ((At2 k l) (m A) * Z A k l * Z A k l + (At2 k l) (m A) * Z A l k * Z A k l) + (s.Ψ * ((At2 l k) g * Z A l k) + s.Ψ * ((At2 l k) g * Z A l k) - ((At2 l k) (m A) * Z A l k * Z A l k + (At2 l k) (m A) * Z A k l * Z A l k))) X = … - …
    simp [gs (X l), ms _ (X l)]; /-> ⊢ s.Ψ X * (g (X k, X l) * (Z A k l) X) + s.Ψ X * (g (X k, X l) * (Z A k l) X) - ((m A) (X k, X l) * (Z A k l) X * (Z A k l) X + (m A) (X k, X l) * (Z A l k) X * (Z A k l) X) + (s.Ψ X * (g (X k, X l) * (Z A l k) X) + s.Ψ X * (g (X k, X l) * (Z A l k) X) - ((m A) (X k, X l) * (Z A l k) X * (Z A l k) X + (m A) (X k, X l) * (Z A k l) X * (Z A l k) X)) = … -/ ring
  have b := sum_le_sum (s := univ) fun k _ => sum_le_sum (s := univ.erase k) fun l _ => a k l
  --> b : ∑ i, ∑ i_1 ∈ univ.erase i, (F i i_1 + F i_1 i) ≤ ∑ i, ∑ i_1 ∈ univ.erase i, JP ((At2 i i_1) v * s.Ψ) s.Ψ
  have c : ∑ k, ∑ l ∈ univ.erase k, F l k = ∑ k, ∑ l ∈ univ.erase k, F k l := sum_comm' (by simp; /-> ⊢ ∀ (x y : Fin N), ¬y = x ↔ ¬x = y -/ tauto)
  simp only [sum_add_distrib] at b; rw [c, ← two_mul] at b
  --> b : 2 * ∑ x, ∑ x_1 ∈ univ.erase x, F x x_1 ≤ ∑ i, ∑ i_1 ∈ univ.erase i, JP ((At2 i i_1) v * s.Ψ) s.Ψ
  refine le_trans (le_of_eq ?_) b; congr 1
  --> ⊢ … = ∑ x, ∑ x_1 ∈ univ.erase x, F x x_1
  have sw (n) (f : Fin N → Fin N → ℕ → ℝ) : ∑ j ∈ range n, ∑ k, ∑ l ∈ univ.erase k, f k l j = ∑ k, ∑ l ∈ univ.erase k, ∑ j ∈ range n, f k l j := by
    rw [sum_comm]; /-> ⊢ ∑ y, ∑ x ∈ range n, ∑ l ∈ univ.erase y, f y l x = ∑ k, ∑ l ∈ univ.erase k, ∑ j ∈ range n, f k l j -/ exact sum_congr rfl fun _ _ => sum_comm
  simp only [GK, G_eq, mul_sum, ← sum_add_distrib, sw, ← sum_sub_distrib]
  --> ⊢ ∑ k, ∑ l ∈ univ.erase k, ∑ j ∈ range nA, ∑ x ∈ range n, (2 * JP s.Ψ ((At2 k l) (g * ξ j x) * s.P k l (h j) (φ j x)) - ∑ j_1 ∈ range n, (ip (ν.prod ν) (m j * ξ j j_1) (ξ j x) * JP (s.P k l (h j) (φ j j_1)) (s.P k l (h j) (φ j x)) + ip (ν.prod ν) (m j * fl (ξ j j_1)) (ξ j x) * JP (s.P k l (φ j j_1) (h j)) (s.P k l (h j) (φ j x)))) = ∑ x, ∑ x_1 ∈ univ.erase x, F x x_1
  refine sum_congr rfl fun k _ => sum_congr rfl fun l hl => ?_
  --> k : Fin N;  x✝ : k ∈ univ;  l : Fin N;  hl : l ∈ univ.erase k
  --> ⊢ ∑ j ∈ range nA, ∑ x ∈ range n, (2 * JP s.Ψ ((At2 k l) (g * ξ j x) * s.P k l (h j) (φ j x)) - ∑ j_1 ∈ range n, (ip (ν.prod ν) (m j * ξ j j_1) (ξ j x) * JP (s.P k l (h j) (φ j j_1)) (s.P k l (h j) (φ j x)) + ip (ν.prod ν) (m j * fl (ξ j j_1)) (ξ j x) * JP (s.P k l (φ j j_1) (h j)) (s.P k l (h j) (φ j x)))) = F k l
  have ne := ne_of_mem_erase hl
  --> ne : l ≠ k
  rw [hF]; refine sum_congr rfl fun A _ => ?_
  --> A : ℕ;  x✝ : A ∈ range nA
  --> ⊢ ∑ x ∈ range n, (2 * JP s.Ψ ((At2 k l) (g * ξ A x) * s.P k l (h A) (φ A x)) - ∑ j ∈ range n, (ip (ν.prod ν) (m A * ξ A j) (ξ A x) * JP (s.P k l (h A) (φ A j)) (s.P k l (h A) (φ A x)) + ip (ν.prod ν) (m A * fl (ξ A j)) (ξ A x) * JP (s.P k l (φ A j) (h A)) (s.P k l (h A) (φ A x)))) = 2 * JP s.Ψ ((At2 k l) g * Z A k l) - (JP ((At2 k l) (m A) * Z A k l) (Z A k l) + JP ((At2 k l) (m A) * Z A l k) (Z A k l))
  have e1 (a b : Ω × Ω →ᵇ ℝ) (F : 𝓡) : At2 k l a * (At2 k l b * F) = At2 k l (a * b) * F := (mul_assoc ..).symm
  have e2 (a : Ω × Ω →ᵇ ℝ) : At2 l k a = At2 k l (fl a) := rfl
  simp only [hZ, mul_sum, (ipB _).sumr, e2, e1, P, an_comm ν ne.symm]
  simp only [(ipB _).suml, ip_At22 ν ne, sum_sub_distrib, sum_add_distrib]

def Rep (q : 𝓑 → ℝ) (r : ℝ) : Prop :=
  ∃ F : Fin N → 𝓡, (∀ k X, F k X = q (sl k X s.Ψ)) ∧ ∑ k, In (pm ν N) (F k) = r
lemma Rep_base (a b) : s.Rep (fun f => ip ν a f * ip ν b f) (s.γ a b) :=
  ⟨fun k => an ν k a s.Ψ * an ν k b s.Ψ, by simp [an_ip], by rw [← s.sumI, Fintype.sum_bool]; /-> ⊢ ∑ k ∈ s.I true, (In (pm ν N)) ((fun k => an ν k a s.Ψ * an ν k b s.Ψ) k) + ∑ k ∈ s.I false, (In (pm ν N)) ((fun k => an ν k a s.Ψ * an ν k b s.Ψ) k) = s.γ a b -/ rfl⟩
lemma Rep_pot (m) : s.Rep (fun f => ip ν (m * f) f) (s.Pot m) :=
  ⟨fun k => Ex ν k (At k m * s.Ψ * s.Ψ), by simp [Ex_apply, ip, In_eq], by simp only [In_Ex]; /-> ⊢ ∑ x, (In (pm ν N)) ((At x) m * s.Ψ * s.Ψ) = s.Pot m -/ rfl⟩
variable {s}
lemma Rep.add {q p r t} (a : s.Rep q r) (b : s.Rep p t) : s.Rep (fun f => q f + p f) (r + t) := by
  obtain ⟨F, a, rfl⟩ := a; obtain ⟨G, b, rfl⟩ := b; /-> F : Fin N → (Fin N → Ω) →ᵇ ℝ;  a : ∀ (k : Fin N) (X : Fin N → Ω), (F k) X = q ((sl k X) s.Ψ);  G : Fin N → (Fin N → Ω) →ᵇ ℝ;  b : ∀ (k : Fin N) (X : Fin N → Ω), (G k) X = p ((sl k X) s.Ψ)  ⊢ s.Rep (fun f => q f + p f) (∑ k, (In (pm ν N)) (F k) + ∑ k, (In (pm ν N)) (G k)) -/ exact ⟨F + G, by simp [a, b], by simp [sum_add_distrib]⟩
lemma Rep.sub {q p r t} (a : s.Rep q r) (b : s.Rep p t) : s.Rep (fun f => q f - p f) (r - t) := by
  obtain ⟨F, a, rfl⟩ := a; obtain ⟨G, b, rfl⟩ := b; /-> F : Fin N → (Fin N → Ω) →ᵇ ℝ;  a : ∀ (k : Fin N) (X : Fin N → Ω), (F k) X = q ((sl k X) s.Ψ);  G : Fin N → (Fin N → Ω) →ᵇ ℝ;  b : ∀ (k : Fin N) (X : Fin N → Ω), (G k) X = p ((sl k X) s.Ψ)  ⊢ s.Rep (fun f => q f - p f) (∑ k, (In (pm ν N)) (F k) - ∑ k, (In (pm ν N)) (G k)) -/ exact ⟨F - G, by simp [a, b], by simp⟩
lemma Rep.mul {q r} (c : ℝ) (a : s.Rep q r) : s.Rep (fun f => c * q f) (c * r) := by
  obtain ⟨F, a, rfl⟩ := a; /-> F : Fin N → (Fin N → Ω) →ᵇ ℝ;  a : ∀ (k : Fin N) (X : Fin N → Ω), (F k) X = q ((sl k X) s.Ψ)  ⊢ s.Rep (fun f => c * q f) (c * ∑ k, (In (pm ν N)) (F k)) -/ exact ⟨fun k => c • F k, by simp [a], by simp [mul_sum]⟩
lemma Rep.sum {ι} (T : Finset ι) {q : ι → 𝓑 → ℝ} {r : ι → ℝ} (a : ∀ i, s.Rep (q i) (r i)) :
    s.Rep (fun f => ∑ i ∈ T, q i f) (∑ i ∈ T, r i) := by
  choose F a b using a
  --> F : ι → Fin N → (Fin N → Ω) →ᵇ ℝ
  --> a : ∀ (i : ι) (k : Fin N) (X : Fin N → Ω), (F i k) X = q i ((sl k X) s.Ψ)
  --> b : ∀ (i : ι), ∑ k, (In (pm ν N)) (F i k) = r i
  exact ⟨fun k => ∑ i ∈ T, F i k, by simp [a], by simp only [← b, map_sum]; /-> ⊢ ∑ x, ∑ x_1 ∈ T, (In (pm ν N)) (F x_1 x) = ∑ x ∈ T, ∑ k, (In (pm ν N)) (F x k) -/ exact sum_comm⟩
end St
end Many
end Sol

namespace Sol

section Many
variable {Ω : Type} [TopologicalSpace Ω] [MeasurableSpace Ω] [BorelSpace Ω] [SecondCountableTopology Ω]
variable {ν : Measure Ω} [IsProbabilityMeasure ν] {N : ℕ} (s : St ν N)
local notation "𝓡" => (Fin N → Ω) →ᵇ ℝ
local notation "𝓑" => Ω →ᵇ ℝ
local notation "JP" => ip (pm ν N)
namespace St
lemma restA (h) (h1 : ip ν h h = 1) (n) (φ : ℕ → 𝓑) (h0 : φ 0 = h) (ρ : 𝓑) (t : ℕ → Ω × Ω →ᵇ ℝ)
    (md) (d : ℕ → 𝓑) (od : ∀ a < md, ∀ b < md, ip ν (d a) (d b) = if a = b then 1 else 0) (z : ∀ a < md, ∀ j y, ∫ x, d a x * t j (x, y) ∂ν = 0) :
    ∑ a ∈ range md, s.γ (ρ * d a) (ρ * d a) - s.Pot (ρ * ρ) - (∑ j ∈ range n, mlt j * ip (ν.prod ν) (t j) (t j)) * s.nu n φ
      ≤ 2 * ∑ j ∈ range n, s.GK (tp ρ 1 * t j) h (φ j) := by
  set T := ∑ j ∈ range n, mlt j * ip (ν.prod ν) (t j) (t j) with hT
  --> ⊢ … - T * s.nu n φ ≤ …
  have Tp : 0 ≤ T := by rw [hT, ← JJ_1 n true]; exact sum_nonneg fun _ _ => ipP _ _
  obtain ⟨R, hR⟩ : ∃ R : Fin N → 𝓡, ∀ k, R k = At k ρ * s.Ψ - ∑ a ∈ range md, op ν k (d a) (ρ * d a) s.Ψ := ⟨_, fun _ => rfl⟩
  have RR (k) : JP (R k) (R k) = JP (At k (ρ * ρ) * s.Ψ) s.Ψ - ∑ a ∈ range md, JP (an ν k (ρ * d a) s.Ψ) (an ν k (ρ * d a) s.Ψ) := by
    have e2 : JP (At k ρ * s.Ψ) (At k ρ * s.Ψ) = JP (At k (ρ * ρ) * s.Ψ) s.Ψ := by unfold ip; congr 1; ext X; simp; ring
    have m (a) : an ν k a (At k ρ * s.Ψ) = an ν k (ρ * a) s.Ψ := by unfold an; congr 1; ext X; simp; /-> X : Fin N → Ω  ⊢ a (X k) * (ρ (X k) * s.Ψ X) = ρ (X k) * a (X k) * s.Ψ X -/ ring
    have e : JP (∑ a ∈ range md, op ν k (d a) (ρ * d a) s.Ψ) (∑ a ∈ range md, op ν k (d a) (ρ * d a) s.Ψ) = ∑ a ∈ range md, JP (an ν k (ρ * d a) s.Ψ) (an ν k (ρ * d a) s.Ψ) := by
      rw [(ipB _).suml]; refine sum_congr rfl fun a x => ?_
      --> a : ℕ;  x : a ∈ range md  ⊢ JP ((op ν k (d a) (ρ * d a)) s.Ψ) … = …
      rw [(ipB _).sumr, sum_congr rfl fun b y => by rw [op_adj, op_same, (ipB _).smulr, ip_op, od a (mem_range.1 x) b (mem_range.1 y)]]; /-> ⊢ ∑ b ∈ range md, (if a = b then 1 else 0) * JP (an ν k (ρ * d a) s.Ψ) (an ν k (ρ * d b) s.Ψ) = … -/ simp [mem_range.1 x]
    rw [hR, (ipB _).subl, (ipB _).subr, (ipB _).subr, e, e2, (ipB _).symm (∑ a ∈ _, _), (ipB _).sumr]; simp only [ip_op, m]; /-> ⊢ JP ((At k) (ρ * ρ) * s.Ψ) s.Ψ - ∑ x ∈ range md, JP (an ν k (ρ * d x) s.Ψ) (an ν k (ρ * d x) s.Ψ) - (∑ x ∈ range md, JP (an ν k (ρ * d x) s.Ψ) (an ν k (ρ * d x) s.Ψ) - ∑ x ∈ range md, JP (an ν k (ρ * d x) s.Ψ) (an ν k (ρ * d x) s.Ψ)) = JP ((At k) (ρ * ρ) * s.Ψ) s.Ψ - ∑ x ∈ range md, JP (an ν k (ρ * d x) s.Ψ) (an ν k (ρ * d x) s.Ψ) -/ ring
  have k1 (σ) : ∀ k ∈ s.I σ, -JP (R k) (R k) -
      T * ∑ p ∈ JJ n σ, ∑ l ∈ (s.I p.2).erase k, JP (s.P k l h (φ p.1)) (s.P k l h (φ p.1))
      ≤ 2 * ∑ j ∈ range n, ∑ τ, ∑ l ∈ (s.I τ).erase k, JP s.Ψ (At2 k l (tp ρ 1 * t j) * s.P k l h (φ j)) := fun k hk => by
    --> σ : Bool;  k : Fin N;  hk : k ∈ s.I σ
    --> ⊢ -JP (R k) (R k) - T * ∑ p ∈ JJ n σ, ∑ l ∈ (s.I p.2).erase k, JP (s.P k l h (φ p.1)) (s.P k l h (φ p.1)) ≤ 2 * ∑ j ∈ range n, ∑ τ, ∑ l ∈ (s.I τ).erase k, JP s.Ψ ((At2 k l) (tp ρ 1 * t j) * s.P k l h (φ j))
    have b := (ipB (pm ν N)).cssum (ipP _) (JJ n σ) (fun p => ∑ l ∈ (s.I p.2).erase k, At2 k l (t p.1) * s.P k l h (φ p.1)) _
      (fun p => ∑ l ∈ (s.I p.2).erase k, JP (s.P k l h (φ p.1)) (s.P k l h (φ p.1)))
      (fun p => ipP (ν.prod ν) (t p.1)) (fun p => sum_nonneg fun _ _ => ipP _ _) (fun p _ => by
        --> p : ℕ × Bool;  x✝ : p ∈ JJ n σ
        --> ⊢ JP (∑ l ∈ (s.I p.2).erase k, (At2 k l) (t p.1) * s.P k l h (φ p.1)) (∑ l ∈ (s.I p.2).erase k, (At2 k l) (t p.1) * s.P k l h (φ p.1)) ≤ ip (ν.prod ν) (t p.1) (t p.1) * …
        rw [(ipB _).suml, mul_sum]; refine sum_le_sum fun l hl => ?_
        --> l : Fin N;  hl : l ∈ (s.I p.2).erase k
        --> ⊢ JP ((At2 k l) (t p.1) * s.P k l h (φ p.1)) … ≤ ip (ν.prod ν) (t p.1) (t p.1) * …
        have n := ne_of_mem_erase hl
        --> hT : T = ∑ j ∈ range n✝, mlt j * ip (ν.prod ν) (t j) (t j);  x✝ : p ∈ JJ n✝ σ;  n : l ≠ k
        rw [(ipB _).sumr, ← sum_erase_add _ _ hl]; unfold P; rw [ip_At22 ν n]
        --> ⊢ ∑ x ∈ ((s.I p.2).erase k).erase l, JP ((At2 k l) (t p.1) * an ν l (φ p.1) (an ν k h s.Ψ)) ((At2 k x) (t p.1) * an ν x (φ p.1) (an ν k h s.Ψ)) + ip (ν.prod ν) (t p.1) (t p.1) * JP (an ν l (φ p.1) (an ν k h s.Ψ)) (an ν l (φ p.1) (an ν k h s.Ψ)) ≤ ip (ν.prod ν) (t p.1) (t p.1) * JP (an ν l (φ p.1) (an ν k h s.Ψ)) (an ν l (φ p.1) (an ν k h s.Ψ))
        refine add_le_of_nonpos_left (sum_nonpos fun m hm => ?_)
        --> m : Fin N;  hm : m ∈ ((s.I p.2).erase k).erase l
        --> ⊢ JP ((At2 k l) (t p.1) * an ν l (φ p.1) (an ν k h s.Ψ)) ((At2 k m) (t p.1) * an ν m (φ p.1) (an ν k h s.Ψ)) ≤ 0
        have n1 := (ne_of_mem_erase hm).symm
        --> n1 : l ≠ m
        have n2 := ne_of_mem_erase (mem_of_mem_erase hm)
        --> n2 : m ≠ k
        exact cross_neg ν n.symm n2.symm n1 ((s.anti l m n1 (by simp at hl hm; rw [hl.2, hm.2.2])).an ν n n2 _) _ _)
    --> b : JP (∑ i ∈ JJ n σ, ∑ l ∈ (s.I i.2).erase k, (At2 k l) (t i.1) * s.P k l h (φ i.1)) (∑ i ∈ JJ n σ, ∑ l ∈ (s.I i.2).erase k, (At2 k l) (t i.1) * s.P k l h (φ i.1)) ≤ (∑ i ∈ JJ n σ, ip (ν.prod ν) (t i.1) (t i.1)) * ∑ i ∈ JJ n σ, ∑ l ∈ (s.I i.2).erase k, JP (s.P k l h (φ i.1)) (s.P k l h (φ i.1))
    rw [JJ_1 n σ fun j => ip (ν.prod ν) (t j) (t j)] at b
    --> b : … ≤ (∑ j ∈ range n, mlt j * ip (ν.prod ν) (t j) (t j)) * …
    have a := (ipB (pm ν N)).am (ipP _) (R k)
      (∑ p ∈ JJ n σ, ∑ l ∈ (s.I p.2).erase k, At2 k l (t p.1) * s.P k l h (φ p.1)) one_pos
    --> a : -(1 * JP (R k) (R k)) - JP (∑ p ∈ JJ n σ, ∑ l ∈ (s.I p.2).erase k, (At2 k l) (t p.1) * s.P k l h (φ p.1)) (∑ p ∈ JJ n σ, ∑ l ∈ (s.I p.2).erase k, (At2 k l) (t p.1) * s.P k l h (φ p.1)) / 1 ≤ 2 * JP (R k) (∑ p ∈ JJ n σ, ∑ l ∈ (s.I p.2).erase k, (At2 k l) (t p.1) * s.P k l h (φ p.1))
    have e1 {l} (n : l ≠ k) (j) : JP (R k) (At2 k l (t j) * s.P k l h (φ j)) = JP s.Ψ (At2 k l (tp ρ 1 * t j) * s.P k l h (φ j)) := by
      rw [hR, (ipB _).subl, (ipB _).suml, sum_eq_zero, sub_zero]; /-> ⊢ JP ((At k) ρ * s.Ψ) ((At2 k l) (t j) * s.P k l h (φ j)) = JP s.Ψ ((At2 k l) (tp ρ 1 * t j) * s.P k l h (φ j)) -/ · unfold ip; congr 1; ext X; simp; /-> X : Fin N → Ω  ⊢ ρ (X k) * s.Ψ X * ((t j) (X k, X l) * (s.P k l h (φ j)) X) = s.Ψ X * (ρ (X k) * (t j) (X k, X l) * (s.P k l h (φ j)) X) -/ ring
      --> ⊢ ∀ x ∈ range md, JP ((op ν k (d x) (ρ * d x)) s.Ψ) ((At2 k l) (t j) * s.P k l h (φ j)) = 0
      intro a x
      --> a : ℕ;  x : a ∈ range md  ⊢ JP ((op ν k (d a) (ρ * d a)) s.Ψ) ((At2 k l) (t j) * s.P k l h (φ j)) = 0
      have : an ν k (d a) (At2 k l (t j)) = 0 := by ext X; /-> X : Fin N → Ω  ⊢ (an ν k (d a) ((At2 k l) (t j))) X = 0 X -/ simp [an_apply, n, z a (mem_range.1 x)]
      rw [(ipB _).symm, ip_op, mul_comm, P, an_mul ν ((ind_an ν _ _ _).an ν n _), this, mul_zero, (ipB _).zerol]
    simp only [(ipB (pm ν N)).sumr _ _ (R k)] at a
    --> a : … ≤ 2 * ∑ x ∈ JJ n σ, ∑ i ∈ (s.I x.2).erase k, JP (R k) ((At2 k i) (t x.1) * s.P k i h (φ x.1))
    rw [sum_congr (s₁ := JJ n σ) rfl fun p _ => sum_congr (s₁ := (s.I p.2).erase k) rfl fun l x => e1 (ne_of_mem_erase x) p.1] at a
    --> a : … ≤ 2 * ∑ p ∈ JJ n σ, ∑ l ∈ (s.I p.2).erase k, JP s.Ψ ((At2 k l) (tp ρ 1 * t p.1) * s.P k l h (φ p.1))
    rw [← JJ_3 n σ]; · linarith
    --> ⊢ ∑ l ∈ (s.I σ).erase k, JP s.Ψ ((At2 k l) (tp ρ 1 * t 0) * s.P k l h (φ 0)) = 0
    refine sum_eq_zero fun l hl => ?_
    --> l : Fin N;  hl : l ∈ (s.I σ).erase k
    have n := ne_of_mem_erase hl
    --> hT : T = ∑ j ∈ range n✝, mlt j * ip (ν.prod ν) (t j) (t j)
    --> b : JP (∑ i ∈ JJ n✝ σ, …) (∑ i ∈ JJ n✝ σ, …) ≤ (∑ j ∈ range n✝, mlt j * ip (ν.prod ν) (t j) (t j)) * ∑ i ∈ JJ n✝ σ, …
    --> a : -(1 * JP (R k) (R k)) - JP (∑ p ∈ JJ n✝ σ, …) (∑ p ∈ JJ n✝ σ, …) / 1 ≤ 2 * ∑ p ∈ JJ n✝ σ, …
    --> n : l ≠ k
    have := congrArg (fun F => JP s.Ψ (At2 k l (tp ρ 1 * t 0) * F)) ((s.anti l k n (by simp at hl hk; rw [hl.2, hk])).swap ν n h h)
    --> this : JP s.Ψ ((At2 k l) (tp ρ 1 * t 0) * an ν l h (an ν k h s.Ψ)) = JP s.Ψ ((At2 k l) (tp ρ 1 * t 0) * -1 • an ν l h (an ν k h s.Ψ))
    simp only [mul_smul_comm, (ipB _).smulr] at this
    --> this : … = -1 * JP s.Ψ ((At2 k l) (tp ρ 1 * t 0) * an ν l h (an ν k h s.Ψ))
    rw [h0, P]; linarith
  have k2 (σ) : -∑ k ∈ s.I σ, JP (R k) (R k) - T * ∑ p ∈ JJ n σ, s.g1 p.2 (φ p.1) (φ p.1)
      ≤ 2 * ∑ j ∈ range n, ∑ τ, ∑ k ∈ s.I σ, ∑ l ∈ (s.I τ).erase k, JP s.Ψ (At2 k l (tp ρ 1 * t j) * s.P k l h (φ j)) := by
    have a := sum_le_sum (k1 σ)
    --> a : ∑ i ∈ s.I σ, (-JP (R i) (R i) - T * ∑ p ∈ JJ n σ, ∑ l ∈ (s.I p.2).erase i, JP (s.P i l h (φ p.1)) (s.P i l h (φ p.1))) ≤ ∑ i ∈ s.I σ, 2 * ∑ j ∈ range n, ∑ τ, ∑ l ∈ (s.I τ).erase i, JP s.Ψ ((At2 i l) (tp ρ 1 * t j) * s.P i l h (φ j))
    rw [sum_sub_distrib, sum_neg_distrib, ← mul_sum, ← mul_sum, sum_comm, sum_comm (t := range n),
      sum_congr (s₁ := range n) rfl fun _ _ => sum_comm] at a
    --> a : -∑ x ∈ s.I σ, JP (R x) (R x) - T * ∑ y ∈ JJ n σ, ∑ x ∈ s.I σ, ∑ l ∈ (s.I y.2).erase x, JP (s.P x l h (φ y.1)) (s.P x l h (φ y.1)) ≤ 2 * ∑ x ∈ range n, ∑ y, ∑ x_1 ∈ s.I σ, ∑ l ∈ (s.I y).erase x_1, JP s.Ψ ((At2 x_1 l) (tp ρ 1 * t x) * s.P x_1 l h (φ x))
    have b := mul_le_mul_of_nonneg_left (sum_le_sum (s := JJ n σ) fun p _ => s.g2_le σ p.2 h (φ p.1) h1) Tp
    --> b : T * ∑ i ∈ JJ n σ, s.g2 σ i.2 h h (φ i.1) (φ i.1) ≤ T * ∑ i ∈ JJ n σ, s.g1 i.2 (φ i.1) (φ i.1)
    unfold g2 at b; linarith
  have e : ∑ a ∈ range md, s.γ (ρ * d a) (ρ * d a) - s.Pot (ρ * ρ) = -∑ k, JP (R k) (R k) := by
    simp only [RR, sum_sub_distrib, neg_sub]; rw [sum_comm]; congr 1
    --> ⊢ … = ∑ y ∈ range md, ∑ x, JP (an ν x (ρ * d y) s.Ψ) (an ν x (ρ * d y) s.Ψ)
    exact sum_congr rfl fun a _ => by rw [← s.sumI, Fintype.sum_bool]; /-> a : ℕ;  x✝ : a ∈ range md  ⊢ s.γ (ρ * d a) (ρ * d a) = ∑ k ∈ s.I true, JP (an ν k (ρ * d a) s.Ψ) (an ν k (ρ * d a) s.Ψ) + ∑ k ∈ s.I false, JP (an ν k (ρ * d a) s.Ψ) (an ν k (ρ * d a) s.Ψ) -/ rfl
  rw [e]; simp only [GK, ← s.sumII]; rw [sum_comm, ← s.sumI, ← JJ_2, Fintype.sum_bool, Fintype.sum_bool, Fintype.sum_bool]
  --> ⊢ -(∑ k ∈ s.I true, JP (R k) (R k) + ∑ k ∈ s.I false, JP (R k) (R k)) - T * (∑ p ∈ JJ n true, s.g1 p.2 (φ p.1) (φ p.1) + ∑ p ∈ JJ n false, s.g1 p.2 (φ p.1) (φ p.1)) ≤ 2 * (∑ x ∈ range n, ∑ τ, ∑ k ∈ s.I true, ∑ l ∈ (s.I τ).erase k, JP s.Ψ ((At2 k l) (tp ρ 1 * t x) * s.P k l h (φ x)) + ∑ x ∈ range n, ∑ τ, ∑ k ∈ s.I false, ∑ l ∈ (s.I τ).erase k, JP s.Ψ ((At2 k l) (tp ρ 1 * t x) * s.P k l h (φ x)))
  linarith [k2 true, k2 false]
lemma restB (h) (h1 : ip ν h h = 1) (n) (φ : ℕ → 𝓑) (h0 : φ 0 = h) (ρ : 𝓑) (t : ℕ → Ω × Ω →ᵇ ℝ)
    (m) (d : ℕ → 𝓑) (od : ∀ a < m, ∀ b < m, ip ν (d a) (d b) = if a = b then 1 else 0)
    (u : ℕ → ℕ → 𝓑) (hu : ∀ a j y, ∫ x, d a x * t j (x, y) ∂ν = u a j y) :
    ∑ a ∈ range m, 2 * ∑ j ∈ range n, s.G (ρ * d a) h (u a j) (φ j) + ∑ a ∈ range m, s.γ (ρ * d a) (ρ * d a) - s.Pot (ρ * ρ)
      - (∑ j ∈ range n, mlt j * ip (ν.prod ν) (t j) (t j) - ∑ a ∈ range m, ∑ j ∈ range n, mlt j * ip ν (u a j) (u a j)) * s.nu n φ
      ≤ 2 * ∑ j ∈ range n, s.GK (tp ρ 1 * t j) h (φ j) := …  -- left out, as it's much like another proof

end St
end Many
end Sol

namespace Sol

open Real Filter Topology
def co (x : Space) (d : ℕ) : ℝ := x (if d = 0 then 0 else if d = 1 then 1 else 2)
@[fun_prop] lemma co_cont (d) : Continuous fun x => co x d := by unfold co; /-> ⊢ Continuous fun x => x.ofLp (if d = 0 then 0 else if d = 1 then 1 else 2) -/ fun_prop
lemma co_fin (x) (d : Fin 3) : co x d = x d := by fin_cases d <;> rfl
def r2 (R S : ℕ → ℝ) : ℝ := (R 0 - S 0) ^ 2 + (R 1 - S 1) ^ 2 + (R 2 - S 2) ^ 2
lemma r2_pos (R S) : 0 ≤ r2 R S := by unfold r2; positivity
lemma r2_symm (R S) : r2 R S = r2 S R := by unfold r2; ring
lemma r2_self (R) : r2 R R = 0 := by simp [r2]
lemma norm_r2 (x y : Space) : ‖x - y‖ = √(r2 (co x) (co y)) := by
  rw [EuclideanSpace.norm_eq, Fin.sum_univ_three]; /-> ⊢ √(‖(x - y).ofLp 0‖ ^ 2 + ‖(x - y).ofLp 1‖ ^ 2 + ‖(x - y).ofLp 2‖ ^ 2) = √(r2 (co x) (co y)) -/ simp [r2, co]
@[fun_prop] lemma r2_cont {α} [TopologicalSpace α] {f g : α → Space} (hf : Continuous f) (hg : Continuous g) :
    Continuous fun x => r2 (co (f x)) (co (g x)) := by unfold r2 co; /-> ⊢ Continuous[inst✝, _] fun x => ((f x).ofLp (if 0 = 0 then 0 else if 0 = 1 then 1 else 2) - (g x).ofLp (if 0 = 0 then 0 else if 0 = 1 then 1 else 2)) ^ 2 + ((f x).ofLp (if 1 = 0 then 0 else if 1 = 1 then 1 else 2) - (g x).ofLp (if 1 = 0 then 0 else if 1 = 1 then 1 else 2)) ^ 2 + ((f x).ofLp (if 2 = 0 then 0 else if 2 = 1 then 1 else 2) - (g x).ofLp (if 2 = 0 then 0 else if 2 = 1 then 1 else 2)) ^ 2 -/ fun_prop
def gs (a : ℝ) (R : ℕ → ℝ) (x : Space) : ℝ := exp (-a * r2 (co x) R)
lemma gs_pos (a R x) : 0 < gs a R x := exp_pos _
@[fun_prop] lemma gs_cont (a R) : Continuous (gs a R) := by unfold gs r2; /-> ⊢ Continuous fun x => rexp (-a * ((co x 0 - R 0) ^ 2 + (co x 1 - R 1) ^ 2 + (co x 2 - R 2) ^ 2)) -/ fun_prop
def e1 (A B C t : ℝ) : ℝ := exp (-A * t ^ 2 + 2 * B * t - C)
def gq (A B C : ℕ → ℝ) (x : Space) : ℝ :=
  e1 (A 0) (B 0) (C 0) (co x 0) * e1 (A 1) (B 1) (C 1) (co x 1) * e1 (A 2) (B 2) (C 2) (co x 2)
def ga (a R : ℕ → ℝ) (x : Space) : ℝ := exp (-(a 0 * (co x 0 - R 0) ^ 2 + a 1 * (co x 1 - R 1) ^ 2 + a 2 * (co x 2 - R 2) ^ 2))
lemma ga_gq (a R) : ga a R = gq a (fun d => a d * R d) (fun d => a d * R d * R d) := by
  ext x; simp only [ga, gq, e1, ← exp_add]; congr 1; /-> x : Space  ⊢ -(a 0 * (co x 0 - R 0) ^ 2 + a 1 * (co x 1 - R 1) ^ 2 + a 2 * (co x 2 - R 2) ^ 2) = -a 0 * co x 0 ^ 2 + 2 * (a 0 * R 0) * co x 0 - a 0 * R 0 * R 0 + (-a 1 * co x 1 ^ 2 + 2 * (a 1 * R 1) * co x 1 - a 1 * R 1 * R 1) + (-a 2 * co x 2 ^ 2 + 2 * (a 2 * R 2) * co x 2 - a 2 * R 2 * R 2) -/ ring
lemma gs_ga (a R) : gs a R = ga (fun _ => a) R := by ext x; simp only [ga, gs, r2]; congr 1; /-> x : Space  ⊢ -a * ((co x 0 - R 0) ^ 2 + (co x 1 - R 1) ^ 2 + (co x 2 - R 2) ^ 2) = -(a * (co x 0 - R 0) ^ 2 + a * (co x 1 - R 1) ^ 2 + a * (co x 2 - R 2) ^ 2) -/ ring
lemma gq_mul (A B C A' B' C' x) : gq A B C x * gq A' B' C' x = gq (fun d => A d + A' d) (fun d => B d + B' d) (fun d => C d + C' d) x := by
  simp only [gq, e1, ← exp_add]; congr 1; ring
lemma gq_div (A B C A' B' C' x) : gq A B C x / gq A' B' C' x = gq (fun d => A d - A' d) (fun d => B d - B' d) (fun d => C d - C' d) x := by
  simp only [gq, e1, ← exp_add, ← exp_sub]; congr 1; ring
def vol (a : ℝ) : ℝ := π / a * √(π / a)
lemma vol_pos {a} (h : 0 < a) : 0 < vol a := by unfold vol; positivity
lemma int_space (f : Space → ℝ) : ∫ x, f x = ∫ X : Fin 3 → ℝ, f (WithLp.toLp 2 X) :=
  ((EuclideanSpace.volume_preserving_symm_measurableEquiv_toLp (Fin 3)).symm.integral_comp' f).symm
def i1 (A B C : ℝ) : ℝ := √(π / A) * exp (B * B * (1 / A) - C)
lemma int_e1 {A} (h : 0 < A) (B C) : ∫ t, e1 A B C t = i1 A B C := by
  rw [i1, ← integral_gaussian, ← integral_mul_const, ← integral_add_right_eq_self _ (B / A)]
  --> ⊢ ∫ (x : ℝ), e1 A B C (x + B / A) ∂volume = ∫ (a : ℝ), rexp (-A * a ^ 2) * rexp (B * B * (1 / A) - C)
  congr 1; ext t; rw [e1, ← exp_add]; congr 1; field_simp; /-> t : ℝ  ⊢ (A * t + B) * (-(A * t + B) + B * 2) - A * C = -(A ^ 2 * t ^ 2) + (B ^ 2 - A * C) -/ ring
lemma int_gq {A : ℕ → ℝ} (h : ∀ d < 3, 0 < A d) (B C) :
    ∫ x, gq A B C x = i1 (A 0) (B 0) (C 0) * i1 (A 1) (B 1) (C 1) * i1 (A 2) (B 2) (C 2) := by
  have := integral_fintype_prod_volume_eq_prod fun (d : Fin 3) t => e1 (A d) (B d) (C d) t
  --> this : ∫ (x : Fin 3 → ℝ), ∏ i, e1 (A ↑i) (B ↑i) (C ↑i) (x i) = ∏ i, ∫ (x : ℝ), e1 (A ↑i) (B ↑i) (C ↑i) x
  simp only [fun d : Fin 3 => int_e1 (h d d.2), Fin.prod_univ_three] at this
  --> this : ∫ (x : Fin 3 → ℝ), e1 (A ↑0) (B ↑0) (C ↑0) (x 0) * e1 (A ↑1) (B ↑1) (C ↑1) (x 1) * e1 (A ↑2) (B ↑2) (C ↑2) (x 2) = i1 (A ↑0) (B ↑0) (C ↑0) * i1 (A ↑1) (B ↑1) (C ↑1) * i1 (A ↑2) (B ↑2) (C ↑2)
  rw [int_space]; /-> ⊢ ∫ (X : Fin 3 → ℝ), gq A B C (WithLp.toLp 2 X) = … -/ exact this
lemma int_gs {a} (h : 0 < a) (R) : ∫ x, gs a R x = vol a := by
  have (t : ℝ) : i1 a (a * t) (a * t * t) = √(π / a) := by
    rw [i1, show a * t * (a * t) * (1 / a) - a * t * t = 0 by field_simp; ring]; /-> ⊢ √(π / a) * rexp 0 = √(π / a) -/ simp
  rw [gs_ga, ga_gq, int_gq fun _ _ => h]; simp only [this, vol]; /-> ⊢ √(π / a) * √(π / a) * √(π / a) = π / a * √(π / a) -/ rw [mul_self_sqrt (by positivity)]
def mid (a : ℝ) (R : ℕ → ℝ) (b : ℝ) (S : ℕ → ℝ) (d : ℕ) : ℝ := (a * R d + b * S d) / (a + b)
def kf (a b r : ℝ) : ℝ := exp (-(a * b / (a + b) * r))
def ov (a b r : ℝ) : ℝ := vol (a + b) * kf a b r
lemma gs_mul {a b : ℝ} (h : a + b ≠ 0) (R S x) : gs a R x * gs b S x = kf a b (r2 R S) * gs (a + b) (mid a R b S) x := by
  simp only [gs, kf, ← exp_add, r2, mid]; congr 1; field_simp; /-> ⊢ (-(a * ((co x 0 - R 0) ^ 2 + (co x 1 - R 1) ^ 2 + (co x 2 - R 2) ^ 2)) + -(b * ((co x 0 - S 0) ^ 2 + (co x 1 - S 1) ^ 2 + (co x 2 - S 2) ^ 2))) * (a + b) = -(a * b * ((R 0 - S 0) ^ 2 + (R 1 - S 1) ^ 2 + (R 2 - S 2) ^ 2)) + -((co x 0 * (a + b) - (a * R 0 + b * S 0)) ^ 2 + (co x 1 * (a + b) - (a * R 1 + b * S 1)) ^ 2 + (co x 2 * (a + b) - (a * R 2 + b * S 2)) ^ 2) -/ ring
lemma int_gs2 {a b : ℝ} (h : 0 < a + b) (R S) : ∫ x, gs a R x * gs b S x = ov a b (r2 R S) := by
  simp only [gs_mul h.ne', integral_const_mul, int_gs h, ov]; /-> ⊢ kf a b (r2 R S) * vol (a + b) = vol (a + b) * kf a b (r2 R S) -/ ring

def Nice (f : Space → ℝ) : Prop := Continuous f ∧ ∀ c : ℝ, ∃ M, ∀ x, |f x| * exp (c * (|co x 0| + |co x 1| + |co x 2|)) ≤ M
lemma nice_gq {A : ℕ → ℝ} (h : ∀ d < 3, 0 < A d) (B C) : Nice (gq A B C) := by
  refine ⟨by unfold gq e1; fun_prop, fun c => ?_⟩
  --> c : ℝ  ⊢ ∃ M, ∀ (x : Space), |gq A B C x| * rexp (c * (|co x 0| + |co x 1| + |co x 2|)) ≤ M
  have k (d) (hd : d < 3) : ∃ M, ∀ t, -A d * t ^ 2 + 2 * B d * t - C d + c * |t| ≤ M := by
    refine ⟨(|B d| + c / 2) ^ 2 / A d - C d, fun t => ?_⟩
    --> t : ℝ  ⊢ -A d * t ^ 2 + 2 * B d * t - C d + c * |t| ≤ (|B d| + c / 2) ^ 2 / A d - C d
    have : -A d * |t| ^ 2 + (2 * |B d| + c) * |t| ≤ (|B d| + c / 2) ^ 2 / A d := by
      rw [le_div_iff₀ (h d hd)]; /-> ⊢ (-A d * |t| ^ 2 + (2 * |B d| + c) * |t|) * A d ≤ (|B d| + c / 2) ^ 2 -/ nlinarith [sq_nonneg (A d * |t| - (|B d| + c / 2))]
    rw [sq_abs] at this; /-> this : -A d * t ^ 2 + (2 * |B d| + c) * |t| ≤ (|B d| + c / 2) ^ 2 / A d -/ linarith [le_abs_self (B d * t), abs_mul (B d) t]
  obtain ⟨a, ha⟩ := k 0 (by simp); obtain ⟨b, hb⟩ := k 1 (by simp); obtain ⟨e, he⟩ := k 2 (by simp)
  --> a : ℝ;  ha : ∀ (t : ℝ), -A 0 * t ^ 2 + 2 * B 0 * t - C 0 + c * |t| ≤ a;  b : ℝ
  --> hb : ∀ (t : ℝ), -A 1 * t ^ 2 + 2 * B 1 * t - C 1 + c * |t| ≤ b;  e : ℝ
  --> he : ∀ (t : ℝ), -A 2 * t ^ 2 + 2 * B 2 * t - C 2 + c * |t| ≤ e
  refine ⟨exp (a + b + e), fun x => ?_⟩
  --> x : Space  ⊢ |gq A B C x| * rexp (c * (|co x 0| + |co x 1| + |co x 2|)) ≤ rexp (a + b + e)
  simp only [gq, e1, ← exp_add, abs_exp, exp_le_exp]; /-> ⊢ -A 0 * co x 0 ^ 2 + 2 * B 0 * co x 0 - C 0 + (-A 1 * co x 1 ^ 2 + 2 * B 1 * co x 1 - C 1) + (-A 2 * co x 2 ^ 2 + 2 * B 2 * co x 2 - C 2) + c * (|co x 0| + |co x 1| + |co x 2|) ≤ a + b + e -/ linarith [ha (co x 0), hb (co x 1), he (co x 2)]
lemma nice_gs {a} (h : 0 < a) (R) : Nice (gs a R) := by rw [gs_ga, ga_gq]; /-> ⊢ Nice (gq (fun x => a) (fun d => a * R d) fun d => a * R d * R d) -/ exact nice_gq (fun _ _ => h) _ _
lemma Nice.add {f g} (a : Nice f) (b : Nice g) : Nice fun x => f x + g x := ⟨a.1.add b.1, fun c => by
  --> ⊢ ∃ M, ∀ (x : Space), |(fun x => f x + g x) x| * rexp (c * (|co x 0| + |co x 1| + |co x 2|)) ≤ M
  obtain ⟨M, a⟩ := a.2 c; obtain ⟨L, b⟩ := b.2 c
  --> M : ℝ;  a : ∀ (x : Space), |f x| * rexp (c * (|co x 0| + |co x 1| + |co x 2|)) ≤ M;  L : ℝ
  --> b : ∀ (x : Space), |g x| * rexp (c * (|co x 0| + |co x 1| + |co x 2|)) ≤ L
  exact ⟨M + L, fun x => by grw [abs_add_le, add_mul, a, b]⟩⟩
lemma Nice.mul {f} (a : Nice f) (r : ℝ) : Nice fun x => r * f x := ⟨continuous_const.mul a.1, fun c => by
  --> ⊢ ∃ M, ∀ (x : Space), |(fun x => r * f x) x| * rexp (c * (|co x 0| + |co x 1| + |co x 2|)) ≤ M
  obtain ⟨M, a⟩ := a.2 c; /-> M : ℝ;  a : ∀ (x : Space), |f x| * rexp (c * (|co x 0| + |co x 1| + |co x 2|)) ≤ M -/ exact ⟨|r| * M, fun x => by grw [abs_mul, mul_assoc, a]⟩⟩
lemma Nice.co {f} (a : Nice f) (d) : Nice fun x => co x d * f x := ⟨(co_cont d).mul a.1, fun c => by
  --> ⊢ ∃ M, ∀ (x : Space), |(fun x => Sol.co x d * f x) x| * rexp (c * (|Sol.co x 0| + |Sol.co x 1| + |Sol.co x 2|)) ≤ M
  obtain ⟨M, a⟩ := a.2 (1 + c); refine ⟨M, fun x => le_trans ?_ (a x)⟩
  --> M : ℝ;  a : ∀ (x : Space), |f x| * rexp ((1 + c) * (|Sol.co x 0| + |Sol.co x 1| + |Sol.co x 2|)) ≤ M
  --> x : Space  ⊢ … ≤ |f x| * rexp ((1 + c) * (|Sol.co x 0| + |Sol.co x 1| + |Sol.co x 2|))
  have : |Sol.co x d| ≤ |Sol.co x 0| + |Sol.co x 1| + |Sol.co x 2| :=
    (single_le_sum (f := fun i => |x i|) (fun _ _ => abs_nonneg _) (mem_univ _)).trans (Fin.sum_univ_three _).le
  rw [add_mul, exp_add, one_mul, abs_mul, mul_comm |_|, mul_assoc]; gcongr; /-> ⊢ |Sol.co x d| ≤ rexp (|Sol.co x 0| + |Sol.co x 1| + |Sol.co x 2|) -/ linarith [add_one_le_exp (|Sol.co x 0| + |Sol.co x 1| + |Sol.co x 2|)]⟩
lemma Nice.of {f g} (a : Nice f) (h : ∀ x, f x = g x) : Nice g := funext h ▸ a
lemma Nice.lin {f} (a : Nice f) (d) (r : ℝ) : Nice fun x => (Sol.co x d - r) * f x :=
  ((a.co d).add (a.mul (-r))).of fun x => by ring
abbrev 𝓑 := Space →ᵇ ℝ
open Classical in
def bc {α : Type} [TopologicalSpace α] (f : α → ℝ) : α →ᵇ ℝ := if h : ∃ F : α →ᵇ ℝ, ∀ x, F x = f x then h.choose else 0
lemma bc_apply {α : Type} [TopologicalSpace α] {f : α → ℝ} (c : Continuous f) {M} (b : ∀ x, |f x| ≤ M) (x) : bc f x = f x := by
  have h : ∃ F : α →ᵇ ℝ, ∀ x, F x = f x := ⟨.ofNormedAddCommGroup f c M b, fun _ => rfl⟩
  rw [bc, dif_pos h]; /-> ⊢ h.choose x = f x -/ exact h.choose_spec x
lemma Nice.bc {f} (a : Nice f) (x) : bc f x = f x := by
  obtain ⟨M, b⟩ := a.2 0; /-> M : ℝ;  b : ∀ (x : Space), |f x| * rexp (0 * (|Sol.co x 0| + |Sol.co x 1| + |Sol.co x 2|)) ≤ M -/ exact bc_apply a.1 (M := M) (by simpa using b) x
lemma ex_wt : ∃ w : 𝓑, (∀ x, 0 < w x) ∧ ∫ x, w x ^ 2 = 1 ∧ ∀ f, Nice f → Nice fun x => f x / w x := by
  have c : Continuous fun x : Space => (1 + ‖x‖ ^ 2)⁻¹ := Continuous.inv₀ (by fun_prop) fun x => by positivity
  have i : Integrable fun x : Space => (1 + ‖x‖ ^ 2)⁻¹ ^ 2 := by
    refine (integrable_rpow_neg_one_add_norm_sq (r := 4) (by simp; norm_num)).congr (.of_forall fun x => ?_)
    --> x : Space  ⊢ (fun x => (1 + ‖x‖ ^ 2) ^ (-4 / 2)) x = (fun x => (1 + ‖x‖ ^ 2)⁻¹ ^ 2) x
    simp only; /-> ⊢ (1 + ‖x‖ ^ 2) ^ (-4 / 2) = (1 + ‖x‖ ^ 2)⁻¹ ^ 2 -/ rw [show (-4 / 2 : ℝ) = -(2 : ℕ) by norm_num, rpow_neg (by positivity), rpow_natCast, inv_pow]
  have p := integral_pos_of_integrable_nonneg_nonzero (x := 0) (c.pow 2) i (fun x => sq_nonneg _) (by simp)
  --> p : 0 < ∫ (x : Space), ((fun x => (1 + ‖x‖ ^ 2)⁻¹) ^ 2) x
  simp only [Pi.pow_apply] at p
  --> p : 0 < ∫ (x : Space), (1 + ‖x‖ ^ 2)⁻¹ ^ 2
  generalize hZ : ∫ x : Space, (1 + ‖x‖ ^ 2)⁻¹ ^ 2 = Z at p
  --> Z : ℝ;  hZ : ∫ (x : Space), (1 + ‖x‖ ^ 2)⁻¹ ^ 2 = Z;  p : 0 < Z
  have e := bc_apply c (M := 1) fun x => by rw [abs_of_pos (by positivity)]; /-> x : Space  ⊢ (1 + ‖x‖ ^ 2)⁻¹ ≤ 1 -/ exact inv_le_one_of_one_le₀ (by simp)
  --> e : ∀ (x : Space), (bc fun x => (1 + ‖x‖ ^ 2)⁻¹) x = (1 + ‖x‖ ^ 2)⁻¹
  refine ⟨(√Z)⁻¹ • bc fun x : Space => (1 + ‖x‖ ^ 2)⁻¹, ?_⟩
  --> ⊢ (∀ (x : Space), 0 < ((√Z)⁻¹ • bc fun x => (1 + ‖x‖ ^ 2)⁻¹) x) ∧ ∫ (x : Space), ((√Z)⁻¹ • bc fun x => (1 + ‖x‖ ^ 2)⁻¹) x ^ 2 = 1 ∧ ∀ (f : Space → ℝ), Nice f → Nice fun x => f x / ((√Z)⁻¹ • bc fun x => (1 + ‖x‖ ^ 2)⁻¹) x
  simp only [BoundedContinuousFunction.coe_smul, e, smul_eq_mul]
  --> ⊢ (∀ (x : Space), 0 < (√Z)⁻¹ * (1 + ‖x‖ ^ 2)⁻¹) ∧ ∫ (x : Space), ((√Z)⁻¹ * (1 + ‖x‖ ^ 2)⁻¹) ^ 2 = 1 ∧ ∀ (f : Space → ℝ), Nice f → Nice fun x => f x / ((√Z)⁻¹ * (1 + ‖x‖ ^ 2)⁻¹)
  refine ⟨fun x => by positivity, ?_, fun f a => ?_⟩
  --> ⊢ ∫ (x : Space), ((√Z)⁻¹ * (1 + ‖x‖ ^ 2)⁻¹) ^ 2 = 1
  · simp only [mul_pow, integral_const_mul, hZ]; /-> ⊢ (√Z)⁻¹ ^ 2 * Z = 1 -/ rw [inv_pow, sq_sqrt p.le, inv_mul_cancel₀ p.ne']
  --> f : Space → ℝ;  a : Nice f
  · refine ((((a.add ((a.co 0).co 0)).add ((a.co 1).co 1)).add ((a.co 2).co 2)).mul √Z).of fun x => ?_
    --> x : Space
    --> ⊢ √Z * (f x + co x 0 * (co x 0 * f x) + co x 1 * (co x 1 * f x) + co x 2 * (co x 2 * f x)) = f x / ((√Z)⁻¹ * (1 + ‖x‖ ^ 2)⁻¹)
    rw [← mul_inv, div_inv_eq_mul, EuclideanSpace.norm_sq_eq, Fin.sum_univ_three]; simp [co]; /-> ⊢ √Z * (f x + x.ofLp 0 * (x.ofLp 0 * f x) + x.ofLp 1 * (x.ofLp 1 * f x) + x.ofLp 2 * (x.ofLp 2 * f x)) = f x * (√Z * (1 + (x.ofLp 0 ^ 2 + x.ofLp 1 ^ 2 + x.ofLp 2 ^ 2))) -/ ring
def wt : 𝓑 := ex_wt.choose
lemma wt_pos (x) : 0 < wt x := ex_wt.choose_spec.1 x
lemma wt_int : ∫ x, wt x ^ 2 = 1 := ex_wt.choose_spec.2.1
lemma Nice.div {f} (a : Nice f) : Nice fun x => f x / wt x := ex_wt.choose_spec.2.2 f a
def μw : Measure Space := volume.withDensity fun x => .ofReal (wt x ^ 2)
instance : IsProbabilityMeasure μw := prob_density (fun _ => sq_nonneg _) wt_int
def fn (f : 𝓑) (x : Space) : ℝ := f x * wt x
def vec (f : Space → ℝ) : 𝓑 := bc fun x => f x / wt x
lemma Nice.fn {f} (a : Nice f) (x) : fn (vec f) x = f x := by rw [Sol.fn, vec, a.div.bc, div_mul_cancel₀ _ (wt_pos x).ne']
lemma fn_ext {f g : 𝓑} (h : ∀ x, fn f x = fn g x) : f = g := by ext x; /-> x : Space  ⊢ f x = g x -/ exact mul_right_cancel₀ (wt_pos x).ne' (h x)
lemma fn_add (f g x) : fn (f + g) x = fn f x + fn g x := add_mul ..
lemma fn_sub (f g x) : fn (f - g) x = fn f x - fn g x := sub_mul ..
lemma fn_smul (r : ℝ) (g x) : fn (r • g) x = r * fn g x := mul_assoc ..
lemma fn_mul (f g : 𝓑) (x) : fn (f * g) x = f x * fn g x := mul_assoc ..
lemma fn_sum {ι} (s : Finset ι) (f : ι → 𝓑) (x) : fn (∑ i ∈ s, f i) x = ∑ i ∈ s, fn (f i) x := by simp [fn, sum_mul]
lemma fn_lc (n c f x) : fn (lc n c f) x = ∑ i ∈ range n, c i * fn (f i) x := by simp only [lc, fn_sum, fn_smul]
lemma int_w (f : Space → ℝ) : ∫ x, f x ∂μw = ∫ x, wt x ^ 2 * f x := In_density _ (by fun_prop) (fun _ => sq_nonneg _) _
lemma ip_fn (f g) : ip μw f g = ∫ x, fn f x * fn g x := by
  rw [ip, In_eq, int_w]; congr 1; ext x; simp [fn]; /-> x : Space  ⊢ wt x ^ 2 * (f x * g x) = f x * wt x * (g x * wt x) -/ ring
lemma int_fn (f g) : Integrable fun x => fn f x * fn g x :=
  ((integrable_of_integral_eq_one wt_int).bdd_mul (f * g).continuous.aestronglyMeasurable
    (.of_forall (f * g).norm_coe_le_norm)).congr (.of_forall fun x => by simp [fn]; /-> ⊢ f x * g x * wt x ^ 2 = f x * wt x * (g x * wt x) -/ ring)
lemma Nice.int {f} (a : Nice f) (g) : Integrable fun x => f x * Sol.fn g x := by simpa only [a.fn] using int_fn (vec f) g
def Gv (a : ℝ) (R : ℕ → ℝ) : 𝓑 := vec (gs a R)
def Mg (a : ℝ) (R : ℕ → ℝ) : 𝓑 := bc (gs a R)
lemma Gv_fn {a} (h : 0 < a) (R x) : fn (Gv a R) x = gs a R x := (nice_gs h R).fn x
lemma Mg_ap {a} (h : 0 < a) (R x) : Mg a R x = gs a R x := (nice_gs h R).bc x
lemma ip_Gv {a b} (h : 0 < a) (k : 0 < b) (R S) : ip μw (Gv a R) (Gv b S) = ov a b (r2 R S) := by
  simp only [ip_fn, Gv_fn h, Gv_fn k, int_gs2 (add_pos h k)]
lemma Mg_Gv {a b} (h : 0 < a) (k : 0 < b) (R S) : Mg a R * Gv b S = kf a b (r2 R S) • Gv (a + b) (mid a R b S) :=
  fn_ext fun x => by rw [fn_mul, fn_smul, Gv_fn k, Gv_fn (add_pos h k), Mg_ap h, gs_mul (add_pos h k).ne']
abbrev H1 := 𝓑 × (Fin 3 → 𝓑)
def HD : Submodule ℝ H1 where
  carrier := {u | ∀ d x, HasLineDerivAt ℝ (fn u.1) (fn (u.2 d) x) x (EuclideanSpace.single d 1)}
  zero_mem' d x := by simpa [HasLineDerivAt, fn] using hasDerivAt_const (0:ℝ) (0:ℝ)
  add_mem' a b d x := by
    --> ⊢ HasLineDerivAt ℝ (fn (a✝ + b✝).1) (fn ((a✝ + b✝).2 d) x) x (EuclideanSpace.single d 1)
    simp only [HasLineDerivAt, Prod.fst_add, Prod.snd_add, Pi.add_apply, fn_add]; /-> ⊢ HasDerivAt (fun t => fn a✝.1 (x + t • EuclideanSpace.single d 1) + fn b✝.1 (x + t • EuclideanSpace.single d 1)) (fn (a✝.2 d) x + fn (b✝.2 d) x) 0 -/ exact HasDerivAt.add (a d x) (b d x)
  smul_mem' r u a d x := by
    --> ⊢ HasLineDerivAt ℝ (fn (r • u).1) (fn ((r • u).2 d) x) x (EuclideanSpace.single d 1)
    simp only [HasLineDerivAt, Prod.smul_fst, Prod.smul_snd, Pi.smul_apply, fn_smul]; /-> ⊢ HasDerivAt (fun t => r * fn u.1 (x + t • EuclideanSpace.single d 1)) (r * fn (u.2 d) x) 0 -/ exact HasDerivAt.const_mul r (a d x)
def KK (u w : H1) : ℝ := ∑ d, ip μw (u.2 d) (w.2 d)
lemma KB : Bil KK := ⟨fun a b => sum_congr rfl fun _ _ => (ipB _).symm _ _,
  fun a b c => by simp only [KK, Prod.snd_add, Pi.add_apply, (ipB _).addl, sum_add_distrib],
  fun a b c => by simp only [KK, Prod.smul_snd, Pi.smul_apply, (ipB _).smull, mul_sum]⟩
lemma KP (u) : 0 ≤ KK u u := sum_nonneg fun _ _ => ipP _ _
def GH (a : ℝ) (R : ℕ → ℝ) : H1 := (Gv a R, fun d => vec fun x => -2 * a * ((co x d - R d) * gs a R x))
lemma gs_der (a R) (d : Fin 3) (x : Space) :
    HasDerivAt (fun t : ℝ => gs a R (x + t • EuclideanSpace.single d 1)) (-2 * a * ((co x d - R d) * gs a R x)) 0 := by
  have (t : ℝ) : r2 (co (x + t • EuclideanSpace.single d 1)) R = r2 (co x) R + (2 * (co x d - R d) + t) * t := by
    fin_cases d <;> simp [r2, co] <;> ring
  simp only [gs, this]
  --> ⊢ HasDerivAt (fun t => rexp (-a * (r2 (co x) R + (2 * (co x ↑d - R ↑d) + t) * t))) (-2 * a * ((co x ↑d - R ↑d) * rexp (-a * r2 (co x) R))) 0
  exact (((((hasDerivAt_id' (0:ℝ)).const_add _).fun_mul (hasDerivAt_id' 0)).const_add _).const_mul _).exp.congr_deriv (by simp; /-> ⊢ rexp (-(a * r2 (co x) R)) * (a * (2 * (co x ↑d - R ↑d))) = 2 * a * ((co x ↑d - R ↑d) * rexp (-(a * r2 (co x) R))) -/ ring)
lemma GH_mem {a} (h : 0 < a) (R) : GH a R ∈ HD := fun d x => by
  --> ⊢ HasLineDerivAt ℝ (fn (GH a R).1) (fn ((GH a R).2 d) x) x (EuclideanSpace.single d 1)
  simp only [HasLineDerivAt, GH, Gv_fn h, (((nice_gs h R).lin _ _).mul _).fn]; /-> ⊢ HasDerivAt (fun t => gs a R (x + t • EuclideanSpace.single d 1)) (-2 * a * ((co x ↑d - R ↑d) * gs a R x)) 0 -/ exact gs_der ..
lemma heat {a} (h : 0 < a) (R) {u} (hu : u ∈ HD) :
    HasDerivAt (fun b => ip μw (Gv b R) u.1) ((KK (GH a R) u - 6 * a * ip μw (Gv a R) u.1) / (4 * a ^ 2)) a := by
  have n2 {b} (h : 0 < b) : Nice fun x => -r2 (co x) R * gs b R x := by
    have n (d) := ((nice_gs h R).lin d (R d)).lin d (R d)
    --> n : ∀ (d : ℕ), Nice fun x => (co x d - R d) * ((co x d - R d) * gs b R x)
    exact ((((n 0).add (n 1)).add (n 2)).mul (-1)).of fun x => by unfold r2; /-> x : Space  ⊢ -1 * ((co x 0 - R 0) * ((co x 0 - R 0) * gs b R x) + (co x 1 - R 1) * ((co x 1 - R 1) * gs b R x) + (co x 2 - R 2) * ((co x 2 - R 2) * gs b R x)) = -((co x 0 - R 0) ^ 2 + (co x 1 - R 1) ^ 2 + (co x 2 - R 2) ^ 2) * gs b R x -/ ring
  have D := (hasDerivAt_integral_of_dominated_loc_of_deriv_le (μ := volume) (F := fun b x => gs b R x * fn u.1 x)
    (F' := fun b x => -r2 (co x) R * gs b R x * fn u.1 x) (Ioi_mem_nhds (half_lt_self h))
    (.of_forall fun b => by unfold fn; fun_prop) ((nice_gs h R).int _) ((n2 h).int _).1 (.of_forall fun x b hb => by
      --> x : Space;  b : ℝ;  hb : b ∈ Set.Ioi (a / 2)
      --> ⊢ ‖-r2 (co x) R * gs b R x * fn u.1 x‖ ≤ ‖-r2 (co x) R * gs (a / 2) R x * fn u.1 x‖
      simp only [norm_mul, gs, norm_eq_abs, abs_exp]; gcongr; exacts [r2_pos _ _, le_of_lt hb]) ((n2 (half_pos h)).int u.1).norm
    (.of_forall fun x b _ => (((hasDerivAt_id' b).fun_neg.mul_const _).exp.mul_const _).congr_deriv (by unfold gs; ring))).2
  --> D : HasDerivAt (fun n => ∫ (a : Space), gs n R a * fn u.1 a) (∫ (a_1 : Space), -r2 (co a_1) R * gs a R a_1 * fn u.1 a_1) a
  refine (D.congr_of_eventuallyEq ((eventually_gt_nhds h).mono fun b hb => by simp only [ip_fn, Gv_fn hb])).congr_deriv ?_
  --> ⊢ ∫ (a_1 : Space), -r2 (co a_1) R * gs a R a_1 * fn u.1 a_1 = … / (4 * a ^ 2)
  have n3 (d) := ((nice_gs h R).mul (-2 * a)).add ((((nice_gs h R).lin d (R d)).lin d (R d)).mul (4 * a ^ 2))
  --> n3 : ∀ (d : ℕ), Nice fun x => -2 * a * gs a R x + 4 * a ^ 2 * ((co x d - R d) * ((co x d - R d) * gs a R x))
  have n1 (d) := ((nice_gs h R).lin d (R d)).mul (-2 * a)
  --> n1 : ∀ (d : ℕ), Nice fun x => -2 * a * ((co x d - R d) * gs a R x)
  have k (d : Fin 3) := integral_bilinear_hasLineDerivAt_right_eq_neg_left_of_integrable (B := ContinuousLinearMap.mul ℝ ℝ)
    ((n3 d).int u.1) ((n1 d).int (u.2 d)) ((n1 d).int u.1) (fun x _ => by
      --> d : Fin 3;  x : Space;  x✝ : x ∈ tsupport (fn u.1)
      --> ⊢ HasLineDerivAt ℝ (fun x => -2 * a * ((co x ↑d - R ↑d) * gs a R x)) (-2 * a * gs a R x + 4 * a ^ 2 * ((co x ↑d - R ↑d) * ((co x ↑d - R ↑d) * gs a R x))) x (EuclideanSpace.single d 1)
      have : HasDerivAt (fun t : ℝ => co (x + t • EuclideanSpace.single d 1) d - R d) 1 0 := by
        exact ((hasDerivAt_id' (0:ℝ)).const_add (x d - R d)).congr_of_eventuallyEq (.of_forall fun t => by simp [co_fin]; /-> t : ℝ  ⊢ x.ofLp d + t - R ↑d = x.ofLp d - R ↑d + t -/ ring)
      exact ((this.fun_mul (gs_der a R d x)).const_mul (-2 * a)).congr_deriv (by simp; ring)) (fun x _ => hu d x)
  --> k : ∀ (d : Fin 3), ∫ (x : Space), ((ContinuousLinearMap.mul ℝ ℝ) (-2 * a * ((co x ↑d - R ↑d) * gs a R x))) (fn (u.2 d) x) = -∫ (x : Space), ((ContinuousLinearMap.mul ℝ ℝ) (-2 * a * gs a R x + 4 * a ^ 2 * ((co x ↑d - R ↑d) * ((co x ↑d - R ↑d) * gs a R x)))) (fn u.1 x)
  simp only [ContinuousLinearMap.mul_apply'] at k
  --> k : ∀ (d : Fin 3), ∫ (x : Space), -2 * a * ((co x ↑d - R ↑d) * gs a R x) * fn (u.2 d) x = -∫ (x : Space), … * fn u.1 x
  simp only [KK, GH, ip_fn, (n1 _).fn, k, Gv_fn h, sum_neg_distrib]
  --> ⊢ … = ((-∑ x, ∫ (x_1 : Space), (-2 * a * gs a R x_1 + 4 * a ^ 2 * ((co x_1 ↑x - R ↑x) * ((co x_1 ↑x - R ↑x) * gs a R x_1))) * fn u.1 x_1) - 6 * a * ∫ (x : Space), gs a R x * fn u.1 x) / (4 * a ^ 2)
  rw [← integral_finset_sum _ fun (d : Fin 3) _ => (n3 d).int u.1, ← neg_add', ← integral_const_mul,
    ← integral_add (integrable_finset_sum _ fun (d : Fin 3) _ => (n3 d).int u.1) (((nice_gs h R).int _).const_mul _), ← integral_neg, ← integral_div]
  --> ⊢ … = ∫ (a_1 : Space), -(∑ i, (-2 * a * gs a R a_1 + 4 * a ^ 2 * ((co a_1 ↑i - R ↑i) * ((co a_1 ↑i - R ↑i) * gs a R a_1))) * fn u.1 a_1 + 6 * a * (gs a R a_1 * fn u.1 a_1)) / (4 * a ^ 2)
  congr 1; ext x; simp [Fin.sum_univ_three, r2]; field_simp; /-> x : Space  ⊢ (-(co x 2 - R 2) ^ 2 + (-(co x 1 - R 1) ^ 2 + -(co x 0 - R 0) ^ 2)) * gs a R x * fn u.1 x * a * 4 = gs a R x * fn u.1 x * (-6 + (-(-2 + (co x 2 - R 2) ^ 2 * a * 4) + (-(-2 + (co x 1 - R 1) ^ 2 * a * 4) + -(-2 + (co x 0 - R 0) ^ 2 * a * 4)))) -/ ring
lemma vol_der {a} (h : 0 < a) : HasDerivAt vol (-3 / 2 * vol a / a) a := by
  have d := (hasDerivAt_const a π).fun_div (hasDerivAt_id' a) h.ne'
  --> d : HasDerivAt (fun y => π / y) ((0 * a - π * 1) / a ^ 2) a
  have p : 0 < π / a := by positivity
  refine (d.fun_mul (d.sqrt p.ne')).congr_deriv ?_
  --> ⊢ (0 * a - π * 1) / a ^ 2 * √(π / a) + π / a * ((0 * a - π * 1) / a ^ 2 / (2 * √(π / a))) = -3 / 2 * vol a / a
  have s := sqrt_pos.2 p; have e : π = √(π / a) ^ 2 * a := by rw [sq_sqrt p.le]; /-> s : 0 < √(π / a)  ⊢ π = π / a * a -/ field_simp
  --> s : 0 < √(π / a)
  unfold vol; generalize √(π / a) = z at *; rw [e]; field_simp; /-> z : ℝ;  s : 0 < z;  e : π = z ^ 2 * a  ⊢ (0 - z ^ 2) * (2 + 1) = -(z ^ 2 * 3) -/ ring
def kin (a b r : ℝ) : ℝ := a * b / (a + b) * (3 - 2 * (a * b / (a + b)) * r) * ov a b r
lemma KK_GH {a b} (h : 0 < a) (k : 0 < b) (R S) : KK (GH a R) (GH b S) = 2 * kin a b (r2 R S) := by
  have d := (heat h R (GH_mem k S)).congr_of_eventuallyEq ((eventually_gt_nhds h).mono fun c hc => (ip_Gv hc k R S).symm)
  --> d : HasDerivAt (fun c => ov c b (r2 R S)) ((KK (GH a R) (GH b S) - 6 * a * ip μw (Gv a R) (GH b S).1) / (4 * a ^ 2)) a
  have s := (hasDerivAt_id' a).add_const b
  --> s : HasDerivAt (fun x => x + b) 1 a
  have v := HasDerivAt.comp_add_const a b (vol_der (add_pos h k))
  --> v : HasDerivAt (fun x => vol (x + b)) (-3 / 2 * vol (a + b) / (a + b)) a
  have e := d.unique (v.fun_mul
    ((((hasDerivAt_id' a).mul_const b).fun_div s (add_pos h k).ne').mul_const (r2 R S)).fun_neg.exp)
  --> e : (KK (GH a R) (GH b S) - 6 * a * ip μw (Gv a R) (GH b S).1) / (4 * a ^ 2) = -3 / 2 * vol (a + b) / (a + b) * kf a b (r2 R S) + vol (a + b) * (rexp (-(a * b / (a + b) * r2 R S)) * -((1 * b * (a + b) - a * b * 1) / (a + b) ^ 2 * r2 R S))
  rw [div_eq_iff (by positivity), sub_eq_iff_eq_add] at e
  --> e : KK (GH a R) (GH b S) = (… + …) * (4 * a ^ 2) + 6 * a * ip μw (Gv a R) (GH b S).1
  rw [e, show (GH b S).1 = Gv b S from rfl, ip_Gv h k]; simp only [kin, ov, kf]; generalize exp _ = z; field_simp; /-> z : ℝ  ⊢ vol (a + b) * z * (a * (-(3 * (a + b)) + -(2 * b * (a + b - a) * r2 R S)) * 4 + 2 * (a + b) ^ 2 * 6) = 2 ^ 2 * b * vol (a + b) * z * (3 * (a + b) - 2 * a * b * r2 R S) -/ ring

def W (v s : ℝ) : ℝ := 2 / √π * ∫ t in (0:ℝ)..(√v)⁻¹, exp (-s * t ^ 2)
lemma W_pos (v s) : 0 ≤ W v s := mul_nonneg (by positivity) (intervalIntegral.integral_nonneg (by positivity) fun _ _ => (exp_pos _).le)
lemma W_anti (v) {s t} (h : s ≤ t) : W v t ≤ W v s :=
  mul_le_mul_of_nonneg_left (intervalIntegral.integral_mono (by positivity) (Continuous.intervalIntegrable (by fun_prop) _ _)
    (Continuous.intervalIntegrable (by fun_prop) _ _) fun x => by simp only; gcongr) (by positivity)
lemma W_zero (v) : W v 0 = 2 / √π * (√v)⁻¹ := by simp [W]
@[fun_prop] lemma W_cont (v) : Continuous (W v) :=
  continuous_const.mul (intervalIntegral.continuous_parametric_intervalIntegral_of_continuous' (by fun_prop) _ _)
def nn (v s : ℝ) : ℝ := (vol v⁻¹)⁻¹ * exp (-(s / v))
lemma W_der {v} (h : 0 < v) (s) : HasDerivAt (W · s) (-(π * nn v s)) v := by
  have p := sqrt_pos.2 h
  --> p : 0 < √v
  refine ((((Continuous.integral_hasStrictDerivAt (f := fun t => exp (-s * t ^ 2)) (by fun_prop) 0 _).hasDerivAt).comp v
    ((hasDerivAt_sqrt h.ne').fun_inv p.ne')).const_mul (2 / √π)).congr_deriv ?_
  --> ⊢ 2 / √π * (rexp (-s * (√v)⁻¹ ^ 2) * (-(1 / (2 * √v)) / √v ^ 2)) = -(π * nn v s)
  simp only [nn, vol, inv_pow, sq_sqrt h.le, div_inv_eq_mul, sqrt_mul pi_pos.le, neg_mul, ← div_eq_mul_inv]
  --> ⊢ 2 / √π * (rexp (-s / v) * (-(1 / (2 * √v)) / v)) = -(π * ((π * v * (√π * √v))⁻¹ * rexp (-(s / v))))
  have := sqrt_pos.2 pi_pos; /-> this : 0 < √π -/ field_simp
def NH (v : ℝ) (R : ℕ → ℝ) : H1 := (vol v⁻¹)⁻¹ • GH v⁻¹ R
lemma ip_NH {v w} (h : 0 < v) (k : 0 < w) (R S) : ip μw (NH v R).1 (NH w S).1 = nn (v + w) (r2 R S) := by
  simp only [NH, GH, Prod.smul_fst, (ipB _).smull, (ipB _).smulr, ip_Gv (inv_pos.2 h) (inv_pos.2 k), ov, kf, nn, ← mul_assoc]
  --> ⊢ (vol v⁻¹)⁻¹ * (vol w⁻¹)⁻¹ * vol (v⁻¹ + w⁻¹) * rexp (-(v⁻¹ * w⁻¹ / (v⁻¹ + w⁻¹) * r2 R S)) = (vol (v + w)⁻¹)⁻¹ * rexp (-(r2 R S / (v + w)))
  congr 1
  --> ⊢ (vol v⁻¹)⁻¹ * (vol w⁻¹)⁻¹ * vol (v⁻¹ + w⁻¹) = (vol (v + w)⁻¹)⁻¹
  · have : π / (v⁻¹ + w⁻¹) = π * v * w / (v + w) := by field_simp; /-> ⊢ v + w = w + v -/ ring
    simp only [vol, this, div_inv_eq_mul]
    --> ⊢ (π * v * √(π * v))⁻¹ * (π * w * √(π * w))⁻¹ * (π * v * w / (v + w) * √(π * v * w / (v + w))) = (π * (v + w) * √(π * (v + w)))⁻¹
    rw [sqrt_div (by positivity), sqrt_mul (by positivity : 0 ≤ π * v)]; simp only [sqrt_mul pi_pos.le]
    --> ⊢ (π * v * (√π * √v))⁻¹ * (π * w * (√π * √w))⁻¹ * (π * v * w / (v + w) * (√π * √v * √w / √(v + w))) = (π * (v + w) * (√π * √(v + w)))⁻¹
    have := sqrt_pos.2 pi_pos; have := sqrt_pos.2 h; have := sqrt_pos.2 k; /-> this✝¹ : 0 < √π;  this✝ : 0 < √v;  this : 0 < √w -/ field_simp
  --> ⊢ rexp (-(v⁻¹ * w⁻¹ / (v⁻¹ + w⁻¹) * r2 R S)) = rexp (-(r2 R S / (v + w)))
  · congr 1; field_simp; /-> ⊢ -(r2 R S * (v + w)) = -((w + v) * r2 R S) -/ ring
lemma dual0 {V : Type} [AddCommGroup V] [Module ℝ V] {q : V → V → ℝ} (H : Bil q) (P : ∀ a, 0 ≤ q a a)
    (v : ℝ → V) (w : V) (m K L : ℝ → ℝ) (c : Continuous fun p : ℝ × ℝ => q (v (max p.1 0)) (v (max p.2 0)))
    (hm : ∀ t, 0 ≤ t → HasDerivAt m (q w (v t)) t)
    (hL : ∀ s t, 0 ≤ s → 0 ≤ t → HasDerivAt (fun t => L (t + s)) (q (v s) (v t)) t)
    (hK : ∀ t, 0 ≤ t → HasDerivAt K (L t) t) {T} (hT : 0 ≤ T) :
    0 ≤ q w w + 2 * (m T - m 0) + (K (T + T) - 2 * K T + K 0) := by
  let core : PreInnerProductSpace.Core ℝ V :=
    { inner := q, conj_inner_symm := fun a b => H.symm b a, re_inner_nonneg := P, add_left := H.addl, smul_left := fun a b r => H.smull r a b }
  let _ : SeminormedAddCommGroup V := InnerProductSpace.Core.toSeminormedAddCommGroup (𝕜 := ℝ)
  let _ : InnerProductSpace ℝ V := .ofCore core
  have e (a b : V) : inner ℝ (a : UniformSpace.Completion V) b = q a b := UniformSpace.Completion.inner_coe a b
  let f (t : ℝ) : UniformSpace.Completion V := v (max t 0)
  have fc : Continuous f := continuous_iff_continuousAt.2 fun t => by
    --> t : ℝ  ⊢ ContinuousAt f t
    rw [ContinuousAt, tendsto_iff_norm_sub_tendsto_zero]
    --> ⊢ Tendsto (fun e => ‖f e - f t‖) (𝓝 t) (𝓝 0)
    refine Continuous.tendsto' ?_ _ _ (by simp)
    --> ⊢ Continuous fun e => ‖f e - f t‖
    simp only [norm_eq_sqrt_real_inner, real_inner_sub_sub_self, f, e]
    --> ⊢ Continuous fun e => √(q (v (max e 0)) (v (max e 0)) - 2 * q (v (max e 0)) (v (max t 0)) + q (v (max t 0)) (v (max t 0)))
    exact (((c.comp (continuous_id.prodMk continuous_id)).sub (continuous_const.mul (c.comp (continuous_id.prodMk continuous_const)))).add continuous_const).sqrt
  have k (z) (g : ℝ → ℝ) (h : ∀ t, 0 ≤ t → HasDerivAt g (inner ℝ z (v t : UniformSpace.Completion V)) t) :
      inner ℝ z (∫ t in 0..T, f t) = g T - g 0 := by
    refine ((innerSL ℝ z).intervalIntegral_comp_comm (fc.intervalIntegrable 0 T)).symm.trans ?_
    --> ⊢ ∫ (x : ℝ) in 0..T, ((innerSL ℝ) z) (f x) = g T - g 0
    refine intervalIntegral.integral_eq_sub_of_hasDerivAt (fun t ht => ?_) (Continuous.intervalIntegrable (by fun_prop) _ _)
    --> t : ℝ;  ht : t ∈ Set.uIcc 0 T  ⊢ HasDerivAt g (((innerSL ℝ) z) (f t)) t
    rw [Set.uIcc_of_le hT] at ht; simp only [f, max_eq_left ht.1]; /-> ht : t ∈ Set.Icc 0 T  ⊢ HasDerivAt g (((innerSL ℝ) z) ↑(v t)) t -/ exact h t ht.1
  have k1 := k w m (by simpa only [e] using hm)
  --> k1 : inner ℝ (↑w) (∫ (t : ℝ) in 0..T, f t) = m T - m 0
  have k2 := k (∫ t in 0..T, f t) (fun t => K (T + t) - K t) fun t ht => by
    --> t : ℝ;  ht : 0 ≤ t
    --> ⊢ HasDerivAt (fun t => K (T + t) - K t) (inner ℝ (∫ (t : ℝ) in 0..T, f t) ↑(v t)) t
    rw [real_inner_comm, k (v t) (fun s => L (s + t)) fun s hs => by rw [e]; exact hL t s ht hs, zero_add]
    --> ⊢ HasDerivAt (fun t => K (T + t) - K t) (L (T + t) - L t) t
    exact (HasDerivAt.comp_const_add T t (hK _ (add_nonneg hT ht))).fun_sub (hK t ht)
  --> k2 : inner ℝ (∫ (t : ℝ) in 0..T, f t) (∫ (t : ℝ) in 0..T, f t) = K (T + T) - K T - (K (T + 0) - K 0)
  have := real_inner_self_nonneg (x := (w : UniformSpace.Completion V) + ∫ t in 0..T, f t)
  --> this : 0 ≤ inner ℝ (↑w + ∫ (t : ℝ) in 0..T, f t) (↑w + ∫ (t : ℝ) in 0..T, f t)
  rw [real_inner_add_add_self, e, k1, k2, add_zero] at this; /-> this : 0 ≤ q w w + 2 * (m T - m 0) + (K (T + T) - K T - (K T - K 0)) -/ linarith
lemma heatN {v} (h : 0 < v) (R) {u} (hu : u ∈ HD) : HasDerivAt (fun v => ip μw (NH v R).1 u.1) (-1 / 4 * KK (NH v R) u) v := by
  have p := inv_pos.2 h; have i := hasDerivAt_inv h.ne'; have z := (vol_pos p).ne'
  --> p : 0 < v⁻¹;  i : HasDerivAt (fun y => y⁻¹) (-(v ^ 2)⁻¹) v;  z : vol v⁻¹ ≠ 0
  simp only [NH, Prod.smul_fst, (ipB _).smull, KB.smull]
  --> ⊢ HasDerivAt (fun v => (vol v⁻¹)⁻¹ * ip μw (GH v⁻¹ R).1 u.1) (-1 / 4 * ((vol v⁻¹)⁻¹ * KK (GH v⁻¹ R) u)) v
  refine ((((vol_der p).comp v i).fun_inv z).fun_mul ((heat p R hu).comp v i)).congr_deriv ?_
  --> ⊢ -(-3 / 2 * vol v⁻¹ / v⁻¹ * -(v ^ 2)⁻¹) / (vol ∘ Inv.inv) v ^ 2 * ((fun b => ip μw (Gv b R) u.1) ∘ Inv.inv) v + ((vol ∘ Inv.inv) v)⁻¹ * ((KK (GH v⁻¹ R) u - 6 * v⁻¹ * ip μw (Gv v⁻¹ R) u.1) / (4 * v⁻¹ ^ 2) * -(v ^ 2)⁻¹) = -1 / 4 * ((vol v⁻¹)⁻¹ * KK (GH v⁻¹ R) u)
  simp only [comp]; generalize KK _ _ = a; generalize ip μw _ _ = b; generalize vol _ = c at z ⊢; field_simp; /-> a b c : ℝ;  z : c ≠ 0  ⊢ -(3 * b * 4) + -(2 * (v * a - b * 6)) = -(2 * v * a) -/ ring
lemma dual {ι} (s : Finset ι) (c v : ι → ℝ) (R : ι → ℕ → ℝ) (hv : ∀ i, 0 < v i) {u} (hu : u ∈ HD) :
    2 * ∑ i ∈ s, c i * ip μw (NH (v i) (R i)).1 u.1
      ≤ ∑ i ∈ s, ∑ j ∈ s, c i * W (v i + v j) (r2 (R i) (R j)) * c j + KK u u / (4 * π) := by
  let σ (t : ℝ) : H1 := ∑ i ∈ s, c i • NH (v i + t) (R i)
  have σ1 (t) : (σ t).1 = ∑ i ∈ s, c i • (NH (v i + t) (R i)).1 := Prod.fst_sum
  have p (i) {t : ℝ} (h : 0 ≤ t) : 0 < v i + t := add_pos_of_pos_of_nonneg (hv i) h
  have d {w} (hw : w ∈ HD) {t} (h : 0 ≤ t) : HasDerivAt (fun t => ip μw (σ t).1 w.1) (-1 / 4 * KK (σ t) w) t := by
    simp only [σ1, (ipB _).suml, (ipB _).smull]; simp only [σ, KB.suml, KB.smull, mul_sum]
    --> ⊢ HasDerivAt (fun t => ∑ x ∈ s, c x * ip μw (NH (v x + t) (R x)).1 w.1) (∑ i ∈ s, -1 / 4 * (c i * KK (NH (v i + t) (R i)) w)) t
    exact HasDerivAt.fun_sum fun i _ => ((HasDerivAt.comp_const_add _ t (heatN (p i h) (R i) hw)).const_mul _).congr_deriv (by ring)
  let L (t : ℝ) := ∑ i ∈ s, ∑ j ∈ s, c i * nn (v i + v j + t) (r2 (R i) (R j)) * c j
  let K (t : ℝ) := ∑ i ∈ s, ∑ j ∈ s, c i * W (v i + v j + t) (r2 (R i) (R j)) * c j
  have eL {t r} (h : ∀ i ∈ s, 0 < v i + t) (k : 0 ≤ r) : ip μw (σ t).1 (σ r).1 = L (t + r) := by
    rw [σ1, σ1, (ipB _).ss]
    --> ⊢ ∑ i ∈ s, ∑ j ∈ s, c i * ip μw (NH (v i + t) (R i)).1 (NH (v j + r) (R j)).1 * c j = L (t + r)
    exact sum_congr rfl fun i hi => sum_congr rfl fun j _ => by rw [ip_NH (h i hi) (p j k), add_add_add_comm]
  have main (T) (hT : 0 ≤ T) := dual0 KB KP (fun t => (-π) • σ t) u (fun t => 4 * π * ip μw (σ t).1 u.1) (fun t => 4 * π * K t)
    (fun t => -4 * π ^ 2 * L t) (by
      --> T : ℝ;  hT : 0 ≤ T  ⊢ Continuous fun p => KK (-π • σ (max p.1 0)) (-π • σ (max p.2 0))
      simp only [σ, KB.smull, KB.smulr, KB.ss]
      --> ⊢ Continuous fun p => -π * (-π * ∑ i ∈ s, ∑ j ∈ s, c i * KK (NH (v i + max p.1 0) (R i)) (NH (v j + max p.2 0) (R j)) * c j)
      refine continuous_const.mul (continuous_const.mul (continuous_finset_sum _ fun i _ => continuous_finset_sum _ fun j _ => ?_))
      --> i : ι;  x✝¹ : i ∈ s;  j : ι;  x✝ : j ∈ s
      --> ⊢ Continuous fun p => c i * KK (NH (v i + max p.1 0) (R i)) (NH (v j + max p.2 0) (R j)) * c j
      simp only [NH, KB.smull, KB.smulr, fun a b => KK_GH (inv_pos.2 (p i (le_max_right a 0))) (inv_pos.2 (p j (le_max_right b 0))), kin, ov, kf, vol]
      have := hv i; have := hv j
      --> this✝ : 0 < v i;  this : 0 < v j  ⊢ (long)
      fun_prop (disch := intros; positivity))
    (fun t h => ((d hu h).const_mul _).congr_deriv (by rw [KB.smulr, KB.symm]; /-> T : ℝ;  hT : 0 ≤ T;  t : ℝ;  h : 0 ≤ t  ⊢ 4 * π * (-1 / 4 * KK u (σ t)) = -π * KK u (σ t) -/ ring))
    (fun r t k h => by
      --> T : ℝ;  hT : 0 ≤ T;  r t : ℝ;  k : 0 ≤ r;  h : 0 ≤ t
      --> ⊢ HasDerivAt (fun t => -4 * π ^ 2 * L (t + r)) (KK (-π • σ r) (-π • σ t)) t
      refine (((d (w := σ r) (HD.sum_mem fun i _ => HD.smul_mem _ (HD.smul_mem _ (GH_mem (inv_pos.2 (p i k)) _))) h).congr_of_eventuallyEq
        ?_).const_mul _).congr_deriv (by rw [KB.smulr, KB.smull, KB.symm]; /-> ⊢ -4 * π ^ 2 * (-1 / 4 * KK (σ r) (σ t)) = -π * (-π * KK (σ r) (σ t)) -/ ring)
      --> ⊢ (fun t => L (t + r)) =ᶠ[𝓝 t] fun t => ip μw (σ t).1 (σ r).1
      exact ((eventually_all_finset s).2 fun i _ => (tendsto_id.const_add (v i)).eventually_const_lt (p i h)).mono fun x hx => (eL hx k).symm)
    (fun t h => ((HasDerivAt.fun_sum fun i _ => HasDerivAt.fun_sum fun j _ =>
      ((HasDerivAt.comp_const_add (v i + v j) t (W_der (by linarith [hv i, hv j]) _)).const_mul _).mul_const _).const_mul _).congr_deriv (by
        --> T : ℝ;  hT : 0 ≤ T;  t : ℝ;  h : 0 ≤ t
        --> ⊢ 4 * π * ∑ i ∈ s, ∑ i_1 ∈ s, c i * -(π * nn (v i + v i_1 + t) (r2 (R i) (R i_1))) * c i_1 = -4 * π ^ 2 * L t
        simp only [L, mul_sum]; exact sum_congr rfl fun _ _ => sum_congr rfl fun _ _ => by ring)) hT
  --> main : ∀ (T : ℝ), 0 ≤ T → 0 ≤ KK u u + 2 * (4 * π * ip μw (σ T).1 u.1 - 4 * π * ip μw (σ 0).1 u.1) + (4 * π * K (T + T) - 2 * (4 * π * K T) + 4 * π * K 0)
  have z (f : ℝ → ℝ → ℝ) (h : ∀ r, Tendsto (f · r) atTop (𝓝 0)) :
      Tendsto (fun t => ∑ i ∈ s, ∑ j ∈ s, c i * f (v i + v j + t) (r2 (R i) (R j)) * c j) atTop (𝓝 0) := by
    simpa using tendsto_finset_sum s fun i _ => tendsto_finset_sum s fun j _ =>
      (((h (r2 (R i) (R j))).comp (tendsto_atTop_add_const_left _ (v i + v j) tendsto_id)).const_mul (c i)).mul_const (c j)
  have zK : Tendsto K atTop (𝓝 0) := z W fun r => by
    --> r : ℝ  ⊢ Tendsto (fun x => W x r) atTop (𝓝 0)
    simpa only [W, comp_def, Pi.inv_apply, intervalIntegral.integral_same, mul_zero] using (((intervalIntegral.continuous_primitive (μ := volume) (f := fun t => exp (-r * t ^ 2))
      (fun _ _ => Continuous.intervalIntegrable (by fun_prop) _ _) 0).tendsto 0).comp tendsto_sqrt_atTop.inv_tendsto_atTop).const_mul (2 / √π)
  have zL : Tendsto L atTop (𝓝 0) := z nn fun r => by
    --> r : ℝ  ⊢ Tendsto (fun x => nn x r) atTop (𝓝 0)
    have a := tendsto_id.const_mul_atTop pi_pos
    --> a : Tendsto (fun x => π * id x) atTop atTop
    simpa [nn, vol] using (a.atTop_mul_atTop₀ (tendsto_sqrt_atTop.comp a)).inv_tendsto_atTop.mul (tendsto_id.const_div_atTop r).neg.rexp
  have tt : Tendsto (fun t : ℝ => t + t) atTop atTop := tendsto_id.atTop_add_atTop tendsto_id
  have zm : Tendsto (fun t => ip μw (σ t).1 u.1) atTop (𝓝 0) := by
    have := ((zL.comp tt).mul_const (ip μw u.1 u.1)).sqrt; rw [zero_mul, sqrt_zero] at this
    --> this : Tendsto (fun x => √((L ∘ fun t => t + t) x * ip μw u.1 u.1)) atTop (𝓝 0)
    refine squeeze_zero_norm' ((eventually_ge_atTop 0).mono fun t h => abs_le_sqrt ?_) this
    --> t : ℝ;  h : 0 ≤ t  ⊢ ip μw (σ t).1 u.1 ^ 2 ≤ (L ∘ fun t => t + t) t * ip μw u.1 u.1
    rw [comp, ← eL (fun i _ => p i h) h]; /-> ⊢ ip μw (σ t).1 u.1 ^ 2 ≤ ip μw (σ t).1 (σ t).1 * ip μw u.1 u.1 -/ exact (ipB _).cs (ipP _) _ _
  have := ge_of_tendsto (((((zm.const_mul _).sub_const _).const_mul _).const_add _).add
    ((((zK.comp tt).const_mul _).sub ((zK.const_mul _).const_mul _)).add_const _)) ((eventually_ge_atTop 0).mono main)
  --> this : 0 ≤ KK u u + 2 * (4 * π * 0 - 4 * π * ip μw (σ 0).1 u.1) + (4 * π * 0 - 2 * (4 * π * 0) + 4 * π * K 0)
  simp only [σ1, K, add_zero, (ipB _).suml, (ipB _).smull] at this
  --> this : 0 ≤ KK u u + 2 * (4 * π * 0 - 4 * π * ∑ x ∈ s, c x * ip μw (NH (v x) (R x)).1 u.1) + (4 * π * 0 - 2 * (4 * π * 0) + 4 * π * ∑ x ∈ s, ∑ x_1 ∈ s, c x * W (v x + v x_1) (r2 (R x) (R x_1)) * c x_1)
  rw [← sub_le_iff_le_add', le_div_iff₀ (by positivity)]; /-> ⊢ (… - …) * (4 * π) ≤ KK u u -/ linarith
lemma GH_NH {a} (h : 0 < a) (R) : GH a R = vol a • NH a⁻¹ R := by
  rw [NH, inv_inv, smul_smul, mul_inv_cancel₀ (vol_pos h).ne', one_smul]
def Dual (f : 𝓑) (r : ℝ) : Prop := ∀ u ∈ HD, 2 * ip μw f u.1 ≤ r + KK u u / (4 * π)
lemma dualG (n) (c a : ℕ → ℝ) (R : ℕ → ℕ → ℝ) (h : ∀ i, 0 < a i) : Dual (lc n c fun i => Gv (a i) (R i))
    (QF n (fun i j => W ((a i)⁻¹ + (a j)⁻¹) (r2 (R i) (R j))) fun i => c i * vol (a i)) := fun u hu => by
  --> ⊢ 2 * ip μw (lc n c fun i => Gv (a i) (R i)) u.1 ≤ (QF n (fun i j => W ((a i)⁻¹ + (a j)⁻¹) (r2 (R i) (R j))) fun i => c i * vol (a i)) + KK u u / (4 * π)
  refine le_trans (le_of_eq ?_) (dual (range n) _ (fun i => (a i)⁻¹) R (fun i => inv_pos.2 (h i)) hu)
  --> ⊢ … = 2 * ∑ i ∈ range n, c i * vol (a i) * ip μw (NH (a i)⁻¹ (R i)).1 u.1
  rw [(ipB _).lcl]; congr 1; refine sum_congr rfl fun i _ => ?_
  --> i : ℕ;  x✝ : i ∈ range n
  --> ⊢ c i * ip μw (Gv (a i) (R i)) u.1 = c i * vol (a i) * ip μw (NH (a i)⁻¹ (R i)).1 u.1
  rw [mul_assoc, ← (ipB _).smull (vol _), ← Prod.smul_fst, ← GH_NH (h i)]; /-> ⊢ c i * ip μw (Gv (a i) (R i)) u.1 = c i * ip μw (GH (a i) (R i)).1 u.1 -/ rfl
end Sol

namespace Sol

open Real Filter Topology
lemma poin1 {a : ℝ} (h : 0 < a) (f g : ℝ →ᵇ ℝ) (d : ∀ t, HasDerivAt f (g t) t) :
    ∫ t, exp (-a * t ^ 2) * (f t - f 0) ^ 2 ≤ 1 / (2 * a) * ∫ t, exp (-a * t ^ 2) * (g t * g t) := by
  let J (t : ℝ) := ∫ s in 0..t, (g * g) s
  have dJ (t) : HasDerivAt J ((g * g) t) t := ((g * g).continuous.integral_hasStrictDerivAt 0 t).hasDerivAt
  have cJ : Continuous J := continuous_iff_continuousAt.2 fun t => (dJ t).continuousAt
  have bJ (t) : ‖J t‖ ≤ ‖g * g‖ * |t| := by
    simpa only [sub_zero] using intervalIntegral.norm_integral_le_of_norm_le_const (a := 0) (b := t) fun x _ => (g * g).norm_coe_le_norm x
  have iJ (n : ℕ) : Integrable fun t => t ^ n * exp (-a * t ^ 2) * J t := by
    refine ((integrable_rpow_mul_exp_neg_mul_sq h (s := (n + 1 : ℕ)) (by linarith [(n + 1).cast_nonneg (α := ℝ)])).norm.const_mul ‖g * g‖).mono'
      (by fun_prop) (.of_forall fun t => ?_)
    --> t : ℝ  ⊢ ‖t ^ n * rexp (-a * t ^ 2) * J t‖ ≤ ‖g * g‖ * ‖t ^ ↑(n + 1) * rexp (-a * t ^ 2)‖
    grw [norm_mul, bJ]; rw [rpow_natCast]; simp only [norm_mul, norm_pow, norm_eq_abs]; apply le_of_eq; /-> ⊢ |t| ^ n * |rexp (-a * t ^ 2)| * (‖g * g‖ * |t|) = ‖g * g‖ * (|t| ^ (n + 1) * |rexp (-a * t ^ 2)|) -/ ring
  have cs (t) : (f t - f 0) ^ 2 ≤ t * J t := by
    rcases eq_or_ne t 0 with rfl | n; /-> ⊢ (f 0 - f 0) ^ 2 ≤ 0 * J 0 -/ · simp
    --> n : t ≠ 0
    obtain ⟨l, hl⟩ : ∃ l, f t = f 0 + l * t := ⟨(f t - f 0) / t, by field_simp; /-> ⊢ f t = f 0 + (f t - f 0) -/ ring⟩
    have m : Monotone fun t => J t - 2 * l * f t + l ^ 2 * t :=
      monotone_of_hasDerivAt_nonneg (fun t => ((dJ t).fun_sub ((d t).const_mul _)).fun_add ((hasDerivAt_id' t).const_mul _))
        fun t => by simp; /-> n : t✝ ≠ 0;  hl : f t✝ = f 0 + l * t✝  ⊢ 0 ≤ g t * g t - 2 * l * g t + l ^ 2 -/ nlinarith [sq_nonneg (g t - l)]
    have z : J 0 = 0 := intervalIntegral.integral_same
    rcases le_total 0 t with k | k <;> have := m k <;> simp only [z, hl] at this ⊢ <;> nlinarith
  have ig : Integrable fun t => exp (-a * t ^ 2) * (g * g) t :=
    (integrable_exp_neg_mul_sq h).mul_bdd (g * g).continuous.aestronglyMeasurable (.of_forall (g * g).norm_coe_le_norm)
  have := integral_eq_zero_of_hasDerivAt_of_integrable (f' := fun t => exp (-a * t ^ 2) * (g * g) t - 2 * a * (t ^ 1 * exp (-a * t ^ 2) * J t))
    (fun t => ((((hasDerivAt_pow 2 t).const_mul (-a)).exp).fun_mul (dJ t)).congr_deriv (by simp; /-> t : ℝ  ⊢ -(rexp (-(a * t ^ 2)) * (a * (2 * t)) * J t) + rexp (-(a * t ^ 2)) * (g t * g t) = rexp (-(a * t ^ 2)) * (g t * g t) - 2 * a * (t * rexp (-(a * t ^ 2)) * J t) -/ ring))
    (ig.sub ((iJ 1).const_mul _)) (by simpa using iJ 0)
  --> this : ∫ (x : ℝ), rexp (-a * x ^ 2) * (g * g) x - 2 * a * (x ^ 1 * rexp (-a * x ^ 2) * J x) = 0
  rw [integral_sub ig ((iJ 1).const_mul _), integral_const_mul, sub_eq_zero] at this
  --> this : ∫ (a_1 : ℝ), rexp (-a * a_1 ^ 2) * (g * g) a_1 = 2 * a * ∫ (a_1 : ℝ), a_1 ^ 1 * rexp (-a * a_1 ^ 2) * J a_1
  refine (integral_mono_of_nonneg (.of_forall fun t => by positivity) (iJ 1) (.of_forall fun t => ?_)).trans (le_of_eq ?_)
  --> t : ℝ  ⊢ rexp (-a * t ^ 2) * (f t - f 0) ^ 2 ≤ (fun t => t ^ 1 * rexp (-a * t ^ 2) * J t) t
  · simp only; grw [cs]; apply le_of_eq; /-> ⊢ rexp (-a * t ^ 2) * (t * J t) = t ^ 1 * rexp (-a * t ^ 2) * J t -/ ring
  --> ⊢ ∫ (a_1 : ℝ), a_1 ^ 1 * rexp (-a * a_1 ^ 2) * J a_1 = 1 / (2 * a) * ∫ (t : ℝ), rexp (-a * t ^ 2) * (g t * g t)
  · erw [this]; /-> ⊢ … = 1 / (2 * a) * (2 * a * ∫ (a_1 : ℝ), a_1 ^ 1 * rexp (-a * a_1 ^ 2) * J a_1) -/ rw [← mul_assoc, one_div_mul_cancel (by positivity), one_mul]
lemma efron (ν : Measure ℝ) [IsProbabilityMeasure ν] (F : (Fin 3 → ℝ) →ᵇ ℝ) (B : Fin 3 → ℝ)
    (h : ∀ d, ip (pm ν 3) F F - ip (pm ν 3) (Ex ν d F) (Ex ν d F) ≤ B d) :
    ip (pm ν 3) F F ≤ In (pm ν 3) F ^ 2 + ∑ d, B d := by
  have e (d) (F : (Fin 3 → ℝ) →ᵇ ℝ) : Ex ν d F = op ν d 1 1 F := by ext X; /-> X : Fin 3 → ℝ  ⊢ (Ex ν d F) X = ((op ν d 1 1) F) X -/ simp [op_eq, an_apply, Ex_apply]
  have v (d) (F : (Fin 3 → ℝ) →ᵇ ℝ) : ip (pm ν 3) F F - ip (pm ν 3) (Ex ν d F) (Ex ν d F) = ip (pm ν 3) (F - Ex ν d F) (F - Ex ν d F) := by
    simp only [(ipB _).subl, (ipB _).subr]; rw [(ipB _).symm (Ex ν d F) F, (ind_Ex ν d F).ip ν F]; /-> ⊢ … = ip (pm ν 3) F F - ip (pm ν 3) (Ex ν d F) (Ex ν d F) - (ip (pm ν 3) (Ex ν d F) (Ex ν d F) - ip (pm ν 3) (Ex ν d F) (Ex ν d F)) -/ ring
  have m {d c : Fin 3} (n : d ≠ c) (F : (Fin 3 → ℝ) →ᵇ ℝ) : ip (pm ν 3) (Ex ν c F) (Ex ν c F) - ip (pm ν 3) (Ex ν d (Ex ν c F)) (Ex ν d (Ex ν c F))
      ≤ ip (pm ν 3) F F - ip (pm ν 3) (Ex ν d F) (Ex ν d F) := by
    rw [v, v, show Ex ν c F - Ex ν d (Ex ν c F) = Ex ν c (F - Ex ν d F) by simp only [e, map_sub, op_comm ν n], ← sub_nonneg, v]
    --> ⊢ 0 ≤ ip (pm ν 3) (F - Ex ν d F - Ex ν c (F - Ex ν d F)) (F - Ex ν d F - Ex ν c (F - Ex ν d F))
    exact ipP _ _
  have c : Ex ν 2 (Ex ν 1 (Ex ν 0 F)) = Ex ν 2 (Ex ν 1 (Ex ν 0 F)) 0 • 1 := by
    have (X : Fin 3 → ℝ) (a b c) : update (update (update X 2 a) 1 b) 0 c = ![c, b, a] := by ext i; /-> i : Fin 3  ⊢ update (update (update X 2 a) 1 b) 0 c i = ![c, b, a] i -/ fin_cases i <;> simp
    ext X; /-> X : Fin 3 → ℝ  ⊢ (Ex ν 2 (Ex ν 1 (Ex ν 0 F))) X = ((Ex ν 2 (Ex ν 1 (Ex ν 0 F))) 0 • 1) X -/ simp [Ex_apply, this]
  have k : ip (pm ν 3) (Ex ν 2 (Ex ν 1 (Ex ν 0 F))) (Ex ν 2 (Ex ν 1 (Ex ν 0 F))) = In (pm ν 3) (Ex ν 2 (Ex ν 1 (Ex ν 0 F))) ^ 2 := by
    rw [c]; /-> ⊢ ip (pm ν 3) ((Ex ν 2 (Ex ν 1 (Ex ν 0 F))) 0 • 1) ((Ex ν 2 (Ex ν 1 (Ex ν 0 F))) 0 • 1) = (In (pm ν 3)) ((Ex ν 2 (Ex ν 1 (Ex ν 0 F))) 0 • 1) ^ 2 -/ simp [ip, In_eq, sq]
  simp only [In_Ex] at k; rw [Fin.sum_univ_three]
  --> k : ip (pm ν 3) (Ex ν 2 (Ex ν 1 (Ex ν 0 F))) (Ex ν 2 (Ex ν 1 (Ex ν 0 F))) = (In (pm ν 3)) F ^ 2
  --> ⊢ ip (pm ν 3) F F ≤ (In (pm ν 3)) F ^ 2 + (B 0 + B 1 + B 2)
  linarith [h 0, h 1, h 2, m (d := 1) (c := 0) (by decide) F, m (d := 2) (c := 0) (by decide) F, m (d := 2) (c := 1) (by decide) (Ex ν 0 F)]
lemma poin {a} (h : 0 < a) (R) {u} (hu : u ∈ HD) :
    ip μw (Mg a R * u.1) u.1 ≤ ip μw (Gv a R) u.1 ^ 2 / vol a + 1 / (2 * a) * ∑ d, ip μw (Mg a R * u.2 d) (u.2 d) := by
  have sp : 0 < √(π / a) := by positivity
  let w (t : ℝ) := (√(π / a))⁻¹ * exp (-a * t ^ 2)
  have wp (t) : 0 ≤ w t := by positivity
  have wm : Measurable w := by fun_prop
  have w1 : ∫ t, w t = 1 := by simp only [w, integral_const_mul, integral_gaussian, inv_mul_cancel₀ sp.ne']
  let ν := volume.withDensity fun x => .ofReal (w x)
  have : IsProbabilityMeasure ν := prob_density wp w1
  let T (X : Fin 3 → ℝ) : Space := WithLp.toLp 2 (X + fun d => R d.1)
  let F (f : 𝓑) : (Fin 3 → ℝ) →ᵇ ℝ := pull T (by fun_prop) (f * wt)
  have Fa (f X) : F f X = fn f (T X) := rfl
  have e (f : Space → ℝ) : ∫ X, f (T X) ∂pm ν 3 = (∫ x, gs a R x * f x) / vol a := by
    rw [In_pi_density wm wp w1, int_space, ← integral_div, eq_comm, ← integral_add_right_eq_self _ fun d : Fin 3 => R d.1]
    --> ⊢ ∫ (x : Fin 3 → ℝ), gs a R (WithLp.toLp 2 (x + fun d => R ↑d)) * f (WithLp.toLp 2 (x + fun d => R ↑d)) / vol a ∂volume = ∫ (X : Fin 3 → ℝ), (∏ i, w (X i)) * f (T X)
    congr 1; ext X; rw [mul_div_right_comm]; congr 1
    --> X : Fin 3 → ℝ  ⊢ gs a R (WithLp.toLp 2 (X + fun d => R ↑d)) / vol a = ∏ i, w (X i)
    rw [vol, ← mul_self_sqrt (show 0 ≤ π / a by positivity), sqrt_mul_self sp.le, Fin.prod_univ_three]; simp only [w]
    --> ⊢ … / (√(π / a) * √(π / a) * √(π / a)) = (√(π / a))⁻¹ * rexp (-a * X 0 ^ 2) * ((√(π / a))⁻¹ * rexp (-a * X 1 ^ 2)) * ((√(π / a))⁻¹ * rexp (-a * X 2 ^ 2))
    generalize √(π / a) = z; simp [gs, r2, co, mul_add, exp_add]; /-> z : ℝ  ⊢ rexp (-(a * X 0 ^ 2)) * rexp (-(a * X 1 ^ 2)) * rexp (-(a * X 2 ^ 2)) / (z * z * z) = z⁻¹ * rexp (-(a * X 0 ^ 2)) * (z⁻¹ * rexp (-(a * X 1 ^ 2))) * (z⁻¹ * rexp (-(a * X 2 ^ 2))) -/ ring
  have e2 (f) : ip (pm ν 3) (F f) (F f) = ip μw (Mg a R * f) f / vol a := by
    simp only [ip_fn, fn_mul, Mg_ap h, mul_assoc]; /-> ⊢ ip (pm ν 3) (F f) (F f) = (∫ (x : Space), gs a R x * (fn f x * fn f x)) / vol a -/ exact e fun x => fn f x * fn f x
  have e3 (f) : In (pm ν 3) (F f) = ip μw (Gv a R) f / vol a := by simp only [ip_fn, Gv_fn h]; /-> ⊢ (In (pm ν 3)) (F f) = (∫ (x : Space), gs a R x * fn f x) / vol a -/ exact e (fn f)
  have k := efron ν (F u.1) (fun d => 1 / (2 * a) * ip (pm ν 3) (F (u.2 d)) (F (u.2 d))) fun d => by
    --> d : Fin 3
    --> ⊢ ip (pm ν 3) (F u.1) (F u.1) - ip (pm ν 3) (Ex ν d (F u.1)) (Ex ν d (F u.1)) ≤ 1 / (2 * a) * ip (pm ν 3) (F (u.2 d)) (F (u.2 d))
    unfold ip; rw [← In_Ex ν d, ← In_Ex ν d (F (u.2 d) * _), ← smul_eq_mul (1 / _), ← map_smul, ← map_sub]
    --> ⊢ (In (pm ν 3)) (Ex ν d (F u.1 * F u.1) - Ex ν d (F u.1) * Ex ν d (F u.1)) ≤ (In (pm ν 3)) ((1 / (2 * a)) • Ex ν d (F (u.2 d) * F (u.2 d)))
    refine In_mono _ fun X => ?_
    --> X : Fin 3 → ℝ
    --> ⊢ (Ex ν d (F u.1 * F u.1) - Ex ν d (F u.1) * Ex ν d (F u.1)) X ≤ ((1 / (2 * a)) • Ex ν d (F (u.2 d) * F (u.2 d))) X
    have p := poin1 h (sl d X (F u.1)) (sl d X (F (u.2 d))) fun t => by
      --> t : ℝ  ⊢ HasDerivAt (⇑((sl d X) (F u.1))) (((sl d X) (F (u.2 d))) t) t
      have := hu d (T (update X d t))
      --> this : HasLineDerivAt ℝ (fn u.1) (fn (u.2 d) (T (update X d t))) (T (update X d t)) (EuclideanSpace.single d 1)
      rw [HasLineDerivAt, ← sub_self t] at this
      --> this : HasDerivAt (fun t_1 => fn u.1 (T (update X d t) + t_1 • EuclideanSpace.single d 1)) (fn (u.2 d) (T (update X d t))) (t - t)
      refine (this.comp_sub_const t t).congr_of_eventuallyEq (.of_forall fun s => ?_)
      --> s : ℝ
      --> ⊢ ((sl d X) (F u.1)) s = (fun x => fn u.1 (T (update X d t) + (x - t) • EuclideanSpace.single d 1)) s
      simp only [sl_apply, Fa]; congr 1; ext i; by_cases c : i = d <;> simp [T, c]; /-> i : Fin 3;  c : i = d  ⊢ s + R ↑d = t + R ↑d + (s - t) -/ ring
    --> p : ∫ (t : ℝ), rexp (-a * t ^ 2) * (((sl d X) (F u.1)) t - ((sl d X) (F u.1)) 0) ^ 2 ≤ 1 / (2 * a) * ∫ (t : ℝ), rexp (-a * t ^ 2) * (((sl d X) (F (u.2 d))) t * ((sl d X) (F (u.2 d))) t)
    change ip ν (sl d X (F u.1)) (sl d X (F u.1)) - In ν (sl d X (F u.1)) * In ν (sl d X (F u.1)) ≤ 1 / (2 * a) * ip ν (sl d X (F (u.2 d))) (sl d X (F (u.2 d)))
    generalize sl d X (F u.1) = f at *; generalize sl d X (F (u.2 d)) = g at *
    --> f g : ℝ →ᵇ ℝ
    --> p : ∫ (t : ℝ), rexp (-a * t ^ 2) * (f t - f 0) ^ 2 ≤ 1 / (2 * a) * ∫ (t : ℝ), rexp (-a * t ^ 2) * (g t * g t)
    --> ⊢ ip ν f f - (In ν) f * (In ν) f ≤ 1 / (2 * a) * ip ν g g
    have q : ip ν (f - f 0 • 1) (f - f 0 • 1) ≤ 1 / (2 * a) * ip ν g g := by
      simp only [ip, In_eq, ν, In_density _ wm wp]; simp only [w, mul_assoc, integral_const_mul]
      --> ⊢ (√(π / a))⁻¹ * ∫ (a_1 : ℝ), rexp (-a * a_1 ^ 2) * ((f - f 0 • 1) * (f - f 0 • 1)) a_1 ∂volume ≤ 1 / (2 * a) * ((√(π / a))⁻¹ * ∫ (a_1 : ℝ), rexp (-a * a_1 ^ 2) * (g * g) a_1 ∂volume)
      rw [mul_left_comm]; refine mul_le_mul_of_nonneg_left ?_ (by positivity); /-> ⊢ … ≤ 1 / (2 * a) * … -/ simpa [sq] using p
    have o (f) : ip ν f 1 = In ν f := by rw [ip, mul_one]
    simp only [(ipB _).subl, (ipB _).subr, (ipB _).smull, (ipB _).smulr, (ipB ν).symm 1 f, o, show In ν 1 = 1 by simp [In_eq]] at q
    --> q : ip ν f f - f 0 * (In ν) f - (f 0 * (In ν) f - f 0 * (f 0 * 1)) ≤ 1 / (2 * a) * ip ν g g
    linarith [sq_nonneg (f 0 - In ν f)]
  --> k : ip (pm ν 3) (F u.1) (F u.1) ≤ (In (pm ν 3)) (F u.1) ^ 2 + ∑ d, 1 / (2 * a) * ip (pm ν 3) (F (u.2 d)) (F (u.2 d))
  simp only [e2, e3, ← mul_sum, ← sum_div] at k
  --> k : ip μw (Mg a R * u.1) u.1 / vol a ≤ (ip μw (Gv a R) u.1 / vol a) ^ 2 + 1 / (2 * a) * ((∑ i, ip μw (Mg a R * u.2 i) (u.2 i)) / vol a)
  have := vol_pos h; rw [div_le_iff₀ this] at k; refine k.trans (le_of_eq ?_); /-> k : ip μw (Mg a R * u.1) u.1 ≤ ((ip μw (Gv a R) u.1 / vol a) ^ 2 + …) * vol a;  this : 0 < vol a  ⊢ ((ip μw (Gv a R) u.1 / vol a) ^ 2 + 1 / (2 * a) * ((∑ i, ip μw (Mg a R * u.2 i) (u.2 i)) / vol a)) * vol a = … -/ field_simp
lemma Dual.sq {f r} (h : Dual f r) {u} (hu : u ∈ HD) : ip μw f u.1 ^ 2 ≤ r * (KK u u / (4 * π)) := by
  have := discrim_le_zero (a := KK u u / (4 * π)) (b := -2 * ip μw f u.1) (c := r) fun t => by
    --> t : ℝ  ⊢ 0 ≤ KK u u / (4 * π) * (t * t) + -2 * ip μw f u.1 * t + r
    have := h _ (HD.smul_mem t hu); simp only [Prod.smul_fst, (ipB _).smulr, KB.smull, KB.smulr] at this
    --> this : 2 * (t * ip μw f u.1) ≤ r + t * (t * KK u u) / (4 * π)
    linear_combination this
  --> this : discrim (KK u u / (4 * π)) (-2 * ip μw f u.1) r ≤ 0
  unfold discrim at this; /-> this : (-2 * ip μw f u.1) ^ 2 - 4 * (KK u u / (4 * π)) * r ≤ 0 -/ linarith
lemma hardy {a} (h : 0 < a) (R) {u} (hu : u ∈ HD) : ip μw (Mg a R * u.1) u.1 ≤ a⁻¹ * KK u u := by
  have d := (dualG 1 (fun _ => 1) (fun _ => a) (fun _ => R) fun _ => h).sq hu
  --> d : ip μw (lc 1 (fun x => 1) fun i => Gv a R) u.1 ^ 2 ≤ (QF 1 (fun i j => W (a⁻¹ + a⁻¹) (r2 R R)) fun i => 1 * vol a) * (KK u u / (4 * π))
  simp only [lc, QF, sum_range_one, one_smul, one_mul, r2_self, W_zero] at d
  --> d : ip μw (Gv a R) u.1 ^ 2 ≤ vol a * (2 / √π * (√(a⁻¹ + a⁻¹))⁻¹) * vol a * (KK u u / (4 * π))
  have k : ∑ d, ip μw (Mg a R * u.2 d) (u.2 d) ≤ KK u u := sum_le_sum fun d _ => In_mono _ fun x => by
    --> d : Fin 3;  x✝ : d ∈ univ;  x : Space  ⊢ (Mg a R * u.2 d * u.2 d) x ≤ (u.2 d * u.2 d) x
    simp only [BoundedContinuousFunction.mul_apply, Mg_ap h, mul_assoc]
    --> ⊢ gs a R x * ((u.2 d) x * (u.2 d) x) ≤ (u.2 d) x * (u.2 d) x
    exact mul_le_of_le_one_left (mul_self_nonneg _) (exp_le_one_iff.2 (by nlinarith [r2_pos (co x) R]))
  have := vol_pos h; have := KP u
  --> this✝ : 0 < vol a;  this : 0 ≤ KK u u
  have s : (√(a⁻¹ + a⁻¹))⁻¹ ≤ (√a⁻¹)⁻¹ := by gcongr; /-> ⊢ a⁻¹ ≤ a⁻¹ + a⁻¹ -/ linarith [inv_pos.2 h]
  grw [poin h R hu, d, k, s]; apply le_of_eq
  --> ⊢ vol a * (2 / √π * (√a⁻¹)⁻¹) * vol a * (KK u u / (4 * π)) / vol a + 1 / (2 * a) * KK u u = a⁻¹ * KK u u
  rw [vol, sqrt_div pi_pos.le, sqrt_inv]; have := sqrt_pos.2 pi_pos; have := sqrt_pos.2 h; field_simp; /-> this✝ : 0 < √π;  this : 0 < √a  ⊢ KK u u * (2 ^ 2 + 4) = 2 * KK u u * 4 -/ ring

def tl (T s : ℝ) : ℝ := ∫ t in Set.Ioi T, exp (-s * t ^ 2)
lemma coul_eq (s : ℝ) : 1 / √s = 2 / √π * tl 0 s := by
  rw [tl, integral_gaussian_Ioi, sqrt_div pi_pos.le]; have := sqrt_pos.2 pi_pos; /-> this : 0 < √π  ⊢ 1 / √s = 2 / √π * (√π / √s / 2) -/ field_simp
lemma tl_pos (T s) : 0 ≤ tl T s := integral_nonneg fun _ => (exp_pos _).le
lemma coul_split (v) {s : ℝ} (h : 0 < s) : 1 / √s = W v s + 2 / √π * tl (√v)⁻¹ s := by
  rw [coul_eq, W, ← mul_add, tl, tl, intervalIntegral.integral_interval_add_Ioi] <;> exact (integrable_exp_neg_mul_sq h).integrableOn
lemma coul_le (v s : ℝ) : 1 / √s ≤ W v s + 2 / √π * tl (√v)⁻¹ s := by
  rcases lt_or_ge 0 s with h | h; /-> h : 0 < s -/ · exact (coul_split v h).le
  --> h : s ≤ 0
  rw [sqrt_eq_zero_of_nonpos h, div_zero]; have := W_pos v s; have := tl_pos (√v)⁻¹ s; /-> this✝ : 0 ≤ W v s;  this : 0 ≤ tl (√v)⁻¹ s  ⊢ 0 ≤ W v s + 2 / √π * tl (√v)⁻¹ s -/ positivity
lemma coul_ge (v) {s : ℝ} (h : 0 < s) : W v s ≤ 1 / √s := by
  rw [coul_split v h]; have := tl_pos (√v)⁻¹ s; /-> this : 0 ≤ tl (√v)⁻¹ s  ⊢ W v s ≤ W v s + 2 / √π * tl (√v)⁻¹ s -/ exact le_add_of_nonneg_right (by positivity)
lemma tonelli {α} [MeasurableSpace α] {μ : Measure α} [SFinite μ] {F s : α → ℝ} (hF : Integrable F μ) (Fp : ∀ x, 0 ≤ F x)
    (hs : Measurable s) (sp : ∀ x, 0 ≤ s x) {T} {b : ℝ → ℝ} (ib : IntegrableOn b (Set.Ioi T))
    (hb : ∀ t, T < t → ∫ x, exp (-s x * t ^ 2) * F x ∂μ ≤ b t) :
    Integrable (fun x => tl T (s x) * F x) μ ∧ ∫ x, tl T (s x) * F x ∂μ = ∫ t in Set.Ioi T, ∫ x, exp (-s x * t ^ 2) * F x ∂μ := by
  have m : AEStronglyMeasurable (uncurry fun t x => exp (-s x * t ^ 2) * F x) ((volume.restrict (Set.Ioi T)).prod μ) :=
    AEStronglyMeasurable.mul (Measurable.aestronglyMeasurable (by fun_prop)) hF.1.comp_snd
  have i := (integrable_prod_iff m).2 ⟨.of_forall fun t => hF.bdd_mul (c := 1) (Measurable.aestronglyMeasurable (by fun_prop))
    (.of_forall fun x => by have := sp x; simp; positivity), Integrable.mono' ib m.norm.integral_prod_right' (by
      --> ⊢ ∀ᵐ (a : ℝ) ∂volume.restrict (Set.Ioi T), ‖∫ (y : α), ‖uncurry (fun t x => rexp (-s x * t ^ 2) * F x) (a, y)‖ ∂μ‖ ≤ b a
      filter_upwards [ae_restrict_mem measurableSet_Ioi] with t ht
      --> t : ℝ;  ht : t ∈ Set.Ioi T
      --> ⊢ ‖∫ (y : α), ‖uncurry (fun t x => rexp (-s x * t ^ 2) * F x) (t, y)‖ ∂μ‖ ≤ b t
      rw [norm_of_nonneg (by positivity)]; /-> ⊢ ∫ (y : α), ‖uncurry (fun t x => rexp (-s x * t ^ 2) * F x) (t, y)‖ ∂μ ≤ b t -/ simpa [abs_of_nonneg (Fp _)] using hb t ht)⟩
  --> i : Integrable (uncurry fun t x => rexp (-s x * t ^ 2) * F x) ((volume.restrict (Set.Ioi T)).prod μ)
  simp only [tl, ← integral_mul_const]
  --> ⊢ Integrable (fun x => ∫ (a : ℝ) in Set.Ioi T, rexp (-s x * a ^ 2) * F x) μ ∧ ∫ (x : α), ∫ (a : ℝ) in Set.Ioi T, rexp (-s x * a ^ 2) * F x ∂μ = …
  exact ⟨i.integral_prod_right, (integral_integral_swap i).symm⟩
end Sol

namespace Sol

open Real Filter Topology
section Sums
variable {M : Type*} [AddCommMonoid M] {α β γ δ ε : Type*}
lemma rot3 {s : Finset α} {t : α → Finset β} {u : Finset γ} {f : α → β → γ → M} :
    ∑ a ∈ s, ∑ b ∈ t a, ∑ c ∈ u, f a b c = ∑ c ∈ u, ∑ a ∈ s, ∑ b ∈ t a, f a b c :=
  (sum_congr rfl fun _ _ => sum_comm).trans sum_comm
lemma rot4 {s : Finset α} {t : α → Finset β} {v : α → β → Finset δ} {u : Finset γ} {f : α → β → δ → γ → M} :
    ∑ a ∈ s, ∑ b ∈ t a, ∑ d ∈ v a b, ∑ c ∈ u, f a b d c = ∑ c ∈ u, ∑ a ∈ s, ∑ b ∈ t a, ∑ d ∈ v a b, f a b d c :=
  (sum_congr rfl fun _ _ => rot3).trans sum_comm
lemma rot5 {s : Finset α} {t : α → Finset β} {v : α → β → Finset δ} {w : α → β → δ → Finset ε} {u : Finset γ} {f : α → β → δ → ε → γ → M} :
    ∑ a ∈ s, ∑ b ∈ t a, ∑ d ∈ v a b, ∑ e ∈ w a b d, ∑ c ∈ u, f a b d e c = ∑ c ∈ u, ∑ a ∈ s, ∑ b ∈ t a, ∑ d ∈ v a b, ∑ e ∈ w a b d, f a b d e c :=
  (sum_congr rfl fun _ _ => rot4).trans sum_comm
lemma sc {s : Finset α} {f g : α → M} (h : ∀ a, f a = g a) : ∑ a ∈ s, f a = ∑ a ∈ s, g a := sum_congr rfl fun a _ => h a
lemma sr {n} {f g : ℕ → M} (h : ∀ a < n, f a = g a) : ∑ a ∈ range n, f a = ∑ a ∈ range n, g a :=
  sum_congr rfl fun a k => h a (mem_range.1 k)
lemma sum_cut {n m} {f : ℕ → M} (h : m ≤ n) (z : ∀ a < n, m ≤ a → f a = 0) : ∑ a ∈ range n, f a = ∑ a ∈ range m, f a :=
  (sum_subset (range_subset_range.2 h) fun a x y => z a (mem_range.1 x) (by simpa using y)).symm
end Sums
syntax "srot" : tactic
macro_rules | `(tactic| srot) => `(tactic| first
  | ((with_reducible_and_instances refine sc fun _ => ?_); srot)
  | ((with_reducible_and_instances refine Eq.trans Finset.sum_comm ?_); (with_reducible_and_instances refine sc fun _ => ?_); srot)
  | ((with_reducible_and_instances refine Eq.trans rot3 ?_); (with_reducible_and_instances refine sc fun _ => ?_); srot)
  | ((with_reducible_and_instances refine Eq.trans rot4 ?_); (with_reducible_and_instances refine sc fun _ => ?_); srot)
  | ((with_reducible_and_instances refine Eq.trans rot5 ?_); (with_reducible_and_instances refine sc fun _ => ?_); srot)
  | ring1)
macro "sums" : tactic => `(tactic| ((try simp only [Finset.mul_sum, Finset.sum_mul, Finset.sum_div]) <;> srot))
def HasI {α} [MeasurableSpace α] (μ : Measure α) (f : α → ℝ) (r : ℝ) : Prop := Integrable f μ ∧ ∫ x, f x ∂μ = r
namespace HasI
variable {α : Type*} [MeasurableSpace α] {μ : Measure α} {f g : α → ℝ} {r t : ℝ}
lemma add (a : HasI μ f r) (b : HasI μ g t) : HasI μ (fun x => f x + g x) (r + t) := ⟨a.1.add b.1, by rw [integral_add a.1 b.1, a.2, b.2]⟩
lemma sub (a : HasI μ f r) (b : HasI μ g t) : HasI μ (fun x => f x - g x) (r - t) := ⟨a.1.sub b.1, by rw [integral_sub a.1 b.1, a.2, b.2]⟩
lemma mul (a : HasI μ f r) (c : ℝ) : HasI μ (fun x => c * f x) (c * r) := ⟨a.1.const_mul c, by rw [integral_const_mul, a.2]⟩
lemma sum {ι} (s : Finset ι) {f : ι → α → ℝ} {r : ι → ℝ} (a : ∀ i ∈ s, HasI μ (f i) (r i)) : HasI μ (fun x => ∑ i ∈ s, f i x) (∑ i ∈ s, r i) :=
  ⟨integrable_finset_sum _ fun i h => (a i h).1, by rw [integral_finset_sum _ fun i h => (a i h).1]; exact sum_congr rfl fun i h => (a i h).2⟩
lemma of (a : HasI μ f r) (h : ∀ x, f x = g x) (k : r = t) : HasI μ g t := funext h ▸ k ▸ a
lemma le (a : HasI μ f r) (b : HasI μ g t) (h : ∀ x, f x ≤ g x) : r ≤ t := a.2 ▸ b.2 ▸ integral_mono a.1 b.1 h
lemma pos (a : HasI μ f r) (h : ∀ x, 0 ≤ f x) : 0 ≤ r := a.2 ▸ integral_nonneg h
lemma bil (n m) (a b : ℕ → ℝ) {f g : ℕ → α → ℝ} {w : α → ℝ} {E : ℕ → ℕ → ℝ} (h : ∀ i < n, ∀ k < m, HasI μ (fun x => f i x * g k x * w x) (E i k)) :
    HasI μ (fun x => (∑ i ∈ range n, a i * f i x) * (∑ k ∈ range m, b k * g k x) * w x) (∑ i ∈ range n, ∑ k ∈ range m, a i * E i k * b k) :=
  (sum (range n) fun i x => sum (range m) fun k y => (h i (mem_range.1 x) k (mem_range.1 y)).mul (a i * b k)).of (fun x => by sums) (by sums)
end HasI
lemma hasIp (f g) : HasI volume (fun x => fn f x * fn g x) (ip μw f g) := ⟨int_fn f g, (ip_fn f g).symm⟩
lemma hasGq {A : ℕ → ℝ} (h : ∀ d < 3, 0 < A d) (B C) : HasI volume (gq A B C) (i1 (A 0) (B 0) (C 0) * i1 (A 1) (B 1) (C 1) * i1 (A 2) (B 2) (C 2)) := by
  refine ⟨Integrable.of_integral_ne_zero ?_, int_gq h B C⟩
  --> ⊢ ∫ (a : Space), gq A B C a ≠ 0
  rw [int_gq h]; have := h 0 (by simp); have := h 1 (by simp); have := h 2 (by simp); unfold i1; /-> this✝¹ : 0 < A 0;  this✝ : 0 < A 1;  this : 0 < A 2  ⊢ √(π / A 0) * rexp (B 0 * B 0 * (1 / A 0) - C 0) * (√(π / A 1) * rexp (B 1 * B 1 * (1 / A 1) - C 1)) * (√(π / A 2) * rexp (B 2 * B 2 * (1 / A 2) - C 2)) ≠ 0 -/ positivity
abbrev 𝓚 := Space × Space →ᵇ ℝ
def Kg (g : ℝ) : 𝓚 := bc fun p => exp (-g * r2 (co p.1) (co p.2))
lemma Kg_ap {g} (h : 0 ≤ g) (p) : Kg g p = exp (-g * r2 (co p.1) (co p.2)) :=
  bc_apply (M := 1) (by fun_prop) (fun p => by have := r2_pos (co p.1) (co p.2); simp; positivity) p
lemma Kg_mul {g h} (a : 0 ≤ g) (b : 0 ≤ h) : Kg (g + h) = Kg g * Kg h := by
  ext p; simp only [BoundedContinuousFunction.mul_apply, Kg_ap a, Kg_ap b, Kg_ap (add_nonneg a b), ← exp_add]; congr 1; /-> p : Space × Space  ⊢ -(g + h) * r2 (co p.1) (co p.2) = -g * r2 (co p.1) (co p.2) + -h * r2 (co p.1) (co p.2) -/ ring
def WB (v : ℝ) : 𝓚 := bc fun p => W v (r2 (co p.1) (co p.2))
def WN (v : ℝ) (R : ℕ → ℝ) : 𝓑 := bc fun x => W v (r2 (co x) R)
lemma W_bd (v R S) : |W v (r2 R S)| ≤ W v 0 := by rw [abs_of_nonneg (W_pos _ _)]; /-> ⊢ W v (r2 R S) ≤ W v 0 -/ exact W_anti _ (r2_pos _ _)
lemma WB_ap (v p) : WB v p = W v (r2 (co p.1) (co p.2)) := bc_apply (by fun_prop) (fun _ => W_bd ..) p
lemma WN_ap (v R x) : WN v R x = W v (r2 (co x) R) := bc_apply (by unfold r2; fun_prop) (fun _ => W_bd ..) x
def tkk (v s g : ℝ) : ℝ := exp (-(g * s / (1 + g * v))) / ((1 + g * v) * √(1 + g * v))
lemma ov_tk {a g} (h : 0 < a) (k : 0 ≤ g) (r) : ov a g r = vol a * tkk (1 / a) r g := by
  have e : π / (a + g) = π / a / (1 + g * (1 / a)) := by field_simp
  have f : a * g / (a + g) * r = g * r / (1 + g * (1 / a)) := by field_simp
  rw [ov, vol, vol, tkk, kf, e, f, sqrt_div (by positivity)]; ring_nf; field_simp; /-> ⊢ g + a = a + g -/ ring
lemma conv1 {a b g} (h : 0 < a) (k : 0 < b) (hg : 0 ≤ g) (R S T) : ∫ x, Gv a R x * Gv b S x * gs g T x ∂μw
    = ov a b (r2 R S) * tkk (1 / (a + b)) (r2 (mid a R b S) T) g := by
  have this (x) : wt x ^ 2 * (Gv a R x * Gv b S x * gs g T x) = kf a b (r2 R S) * (gs (a + b) (mid a R b S) x * gs g T x) := by
    rw [← mul_assoc (kf _ _ _), ← gs_mul (add_pos h k).ne', ← Gv_fn h, ← Gv_fn k]; unfold fn; /-> ⊢ wt x ^ 2 * ((Gv a R) x * (Gv b S) x * gs g T x) = (Gv a R) x * wt x * ((Gv b S) x * wt x) * gs g T x -/ ring
  simp only [int_w, this, integral_const_mul]; rw [int_gs2 (by positivity), ov_tk (add_pos h k) hg, ov]; /-> ⊢ kf a b (r2 R S) * (vol (a + b) * …) = vol (a + b) * kf a b (r2 R S) * tkk (1 / (a + b)) (r2 (mid a R b S) T) g -/ ring
lemma tk_gs (v g R y) : tkk v (r2 R (co y)) g = tkk v 0 g * gs (g / (1 + g * v)) R y := by
  simp only [tkk, gs, mul_zero, zero_div, neg_zero, exp_zero, r2_symm R]; rw [one_div_mul_eq_div]; congr 2; /-> ⊢ -(g * r2 (co y) R / (1 + g * v)) = -(g / (1 + g * v)) * r2 (co y) R -/ ring
lemma conv2 {a b c d g} (ha : 0 < a) (hb : 0 < b) (hc : 0 < c) (hd : 0 < d) (hg : 0 ≤ g) (R S T U) :
    In (μw.prod μw) (Kg g * tp (Gv a R * Gv b S) (Gv c T * Gv d U))
      = ov a b (r2 R S) * ov c d (r2 T U) * tkk (1 / (a + b) + 1 / (c + d)) (r2 (mid a R b S) (mid c T d U)) g := by
  have this (x y) : (Kg g * tp (Gv a R * Gv b S) (Gv c T * Gv d U)) (x, y) = Gv c T y * Gv d U y * (Gv a R x * Gv b S x * gs g (co y) x) := by
    simp [Kg_ap hg, gs]; /-> ⊢ rexp (-(g * r2 (co x) (co y))) * ((Gv a R) x * (Gv b S) x * ((Gv c T) y * (Gv d U) y)) = (Gv c T) y * (Gv d U) y * ((Gv a R) x * (Gv b S) x * rexp (-(g * r2 (co x) (co y)))) -/ ring
  have e (p q r s : ℝ) : p * (q * (r * s)) = q * r * (p * s) := by ring
  simp only [In2, this, integral_const_mul, conv1 ha hb hg, tk_gs]; simp only [e (Gv c T _ * _), integral_const_mul]
  --> ⊢ ov a b (r2 R S) * tkk (1 / (a + b)) 0 g * ∫ (a_1 : Space), (Gv c T) a_1 * (Gv d U) a_1 * gs (g / (1 + g * (1 / (a + b)))) (mid a R b S) a_1 ∂μw = …
  rw [conv1 hc hd (by positivity), r2_symm (mid c _ _ _)]
  --> ⊢ … * (ov c d (r2 T U) * tkk (1 / (c + d)) (r2 (mid a R b S) (mid c T d U)) (g / (1 + g * (1 / (a + b))))) = …
  have p : 0 < 1 / (a + b) := by positivity
  have q : 0 < 1 / (c + d) := by positivity
  generalize 1 / (a + b) = v at *; generalize 1 / (c + d) = w at *; generalize r2 (mid _ _ _ _) _ = s
  --> v : ℝ;  p : 0 < v;  w : ℝ;  q : 0 < w;  s : ℝ
  --> ⊢ ov a b (r2 R S) * tkk v 0 g * (ov c d (r2 T U) * tkk w s (g / (1 + g * v))) = ov a b (r2 R S) * ov c d (r2 T U) * tkk (v + w) s g
  have x : 1 + g / (1 + g * v) * w = (1 + g * (v + w)) / (1 + g * v) := by field_simp; /-> ⊢ 1 + g * v + g * w = 1 + g * (v + w) -/ ring
  have y : g / (1 + g * v) * s / ((1 + g * (v + w)) / (1 + g * v)) = g * s / (1 + g * (v + w)) := by field_simp
  simp only [tkk, x, y, mul_zero, zero_div, neg_zero, exp_zero]; rw [sqrt_div (by positivity)]; /-> ⊢ ov a b (r2 R S) * (1 / ((1 + g * v) * √(1 + g * v))) * (ov c d (r2 T U) * (rexp (-(g * s / (1 + g * (v + w)))) / ((1 + g * (v + w)) / (1 + g * v) * (√(1 + g * (v + w)) / √(1 + g * v))))) = ov a b (r2 R S) * ov c d (r2 T U) * (rexp (-(g * s / (1 + g * (v + w)))) / ((1 + g * (v + w)) * √(1 + g * (v + w)))) -/ field_simp
lemma tk_int {v} (h : 0 < v) (s) : HasI (volume.restrict (Set.Ioi 0)) (fun t => tkk v s (t ^ 2)) (√π / 2 * W v s) := by
  have c : Continuous fun t => exp (-s * t ^ 2) := by fun_prop
  have d (t : ℝ) (_ : t ∈ Set.Ici (0:ℝ)) : HasDerivAt (fun t => ∫ u in 0..t / √(1 + t ^ 2 * v), exp (-s * u ^ 2)) (tkk v s (t ^ 2)) t := by
    have p : 0 < 1 + t ^ 2 * v := by positivity
    have q := sqrt_pos.2 p
    --> q : 0 < √(1 + t ^ 2 * v)
    refine ((c.integral_hasStrictDerivAt 0 _).hasDerivAt.comp t ((hasDerivAt_id' t).fun_div
      ((((hasDerivAt_pow 2 t).mul_const v).const_add 1).sqrt p.ne') q.ne')).congr_deriv ?_
    --> ⊢ rexp (-s * (t / √(1 + t ^ 2 * v)) ^ 2) * ((1 * √(1 + t ^ 2 * v) - t * (↑2 * t ^ (2 - 1) * v / (2 * √(1 + t ^ 2 * v)))) / √(1 + t ^ 2 * v) ^ 2) = tkk v s (t ^ 2)
    have e := sq_sqrt p.le
    --> e : √(1 + t ^ 2 * v) ^ 2 = 1 + t ^ 2 * v
    rw [tkk, div_pow, e, div_eq_mul_inv (exp _)]; congr 1; /-> ⊢ rexp (-s * (t ^ 2 / (1 + t ^ 2 * v))) = rexp (-(t ^ 2 * s / (1 + t ^ 2 * v))) -/ · congr 1; /-> ⊢ -s * (t ^ 2 / (1 + t ^ 2 * v)) = -(t ^ 2 * s / (1 + t ^ 2 * v)) -/ ring
    --> ⊢ … / (1 + t ^ 2 * v) = ((1 + t ^ 2 * v) * √(1 + t ^ 2 * v))⁻¹
    generalize √_ = z at *; simp; field_simp; /-> z : ℝ;  q : 0 < z;  e : z ^ 2 = 1 + t ^ 2 * v  ⊢ z ^ 2 - t ^ 2 * v = 1 -/ linarith
  have l : Tendsto (fun t : ℝ => t / √(1 + t ^ 2 * v)) atTop (𝓝 (√v)⁻¹) := by
    have := ((tendsto_inv_atTop_zero.pow 2).add_const v).sqrt.inv₀ (by positivity)
    --> this : Tendsto (fun x => (√(x⁻¹ ^ 2 + v))⁻¹) atTop (𝓝 (√(0 ^ 2 + v))⁻¹)
    simp only [ne_eq, OfNat.ofNat_ne_zero, not_false_eq_true, zero_pow, zero_add] at this
    --> this : Tendsto (fun x => (√(x⁻¹ ^ 2 + v))⁻¹) atTop (𝓝 (√v)⁻¹)
    refine this.congr' ((eventually_gt_atTop 0).mono fun t k => ?_)
    --> t : ℝ;  k : 0 < t  ⊢ (√(t⁻¹ ^ 2 + v))⁻¹ = (fun t => t / √(1 + t ^ 2 * v)) t
    simp only; /-> ⊢ (√(t⁻¹ ^ 2 + v))⁻¹ = t / √(1 + t ^ 2 * v) -/ rw [show t⁻¹ ^ 2 + v = (1 + t ^ 2 * v) / t ^ 2 by field_simp, sqrt_div (by positivity), sqrt_sq k.le, inv_div]
  have l := ((intervalIntegral.continuous_primitive (μ := volume) c.intervalIntegrable 0).tendsto _).comp l
  --> l : Tendsto ((fun b => ∫ (x : ℝ) in 0..b, rexp (-s * x ^ 2)) ∘ fun t => t / √(1 + t ^ 2 * v)) atTop (𝓝 (∫ (x : ℝ) in 0..(√v)⁻¹, rexp (-s * x ^ 2)))
  have p (t : ℝ) (_ : t ∈ Set.Ioi (0:ℝ)) : 0 ≤ tkk v s (t ^ 2) := by unfold tkk; /-> ⊢ 0 ≤ rexp (-(t ^ 2 * s / (1 + t ^ 2 * v))) / ((1 + t ^ 2 * v) * √(1 + t ^ 2 * v)) -/ positivity
  refine ⟨integrableOn_Ioi_deriv_of_nonneg' d p l, ?_⟩
  --> ⊢ ∫ (x : ℝ) in Set.Ioi 0, (fun t => tkk v s (t ^ 2)) x = √π / 2 * W v s
  rw [integral_Ioi_of_hasDerivAt_of_nonneg' d p l, zero_div, intervalIntegral.integral_same, W, ← mul_assoc, sub_zero]
  --> ⊢ ∫ (x : ℝ) in 0..(√v)⁻¹, rexp (-s * x ^ 2) = √π / 2 * (2 / √π) * ∫ (t : ℝ) in 0..(√v)⁻¹, rexp (-s * t ^ 2)
  rw [show √π / 2 * (2 / √π) = 1 by field_simp, one_mul]
lemma coul_sum {α ι} [MeasurableSpace α] {μ : Measure α} [SFinite μ] (S : Finset ι) {F : α → ℝ} {s : ι → α → ℝ} (hF : Integrable F μ) (Fp : ∀ x, 0 ≤ F x)
    (hs : ∀ i, Measurable (s i)) (sp : ∀ i x, 0 ≤ s i x) {b : ℝ → ℝ} {r} (ib : HasI (volume.restrict (Set.Ioi 0)) b (√π / 2 * r))
    (hb : ∀ t, 0 < t → ∑ i ∈ S, ∫ x, exp (-s i x * t ^ 2) * F x ∂μ = b t) : HasI μ (fun x => (∑ i ∈ S, 1 / √(s i x)) * F x) r := by
  have p (i t) : 0 ≤ ∫ x, exp (-s i x * t ^ 2) * F x ∂μ := integral_nonneg fun x => mul_nonneg (exp_pos _).le (Fp x)
  have le (i) (h : i ∈ S) (t) (k : 0 < t) := (single_le_sum (fun i _ => p i t) h).trans (hb t k).le
  --> le : ∀ i ∈ S, ∀ (t : ℝ), 0 < t → ∫ (x : α), rexp (-s i x * t ^ 2) * F x ∂μ ≤ b t
  have k := HasI.sum S fun i h => tonelli hF Fp (hs i) (sp i) ib.1 (le i h)
  --> k : HasI μ (fun x => ∑ i ∈ S, tl 0 (s i x) * F x) (∑ i ∈ S, ∫ (t : ℝ) in Set.Ioi 0, ∫ (x : α), rexp (-s i x * t ^ 2) * F x ∂μ)
  refine (k.mul (2 / √π)).of (fun x => by simp only [coul_eq]; sums) ?_
  --> ⊢ 2 / √π * ∑ i ∈ S, ∫ (t : ℝ) in Set.Ioi 0, ∫ (x : α), rexp (-s i x * t ^ 2) * F x ∂μ = r
  rw [← integral_finset_sum, setIntegral_congr_fun measurableSet_Ioi hb, ib.2]; /-> ⊢ 2 / √π * (√π / 2 * r) = r -/ · field_simp
  --> ⊢ ∀ i ∈ S, Integrable (fun t => ∫ (x : α), rexp (-s i x * t ^ 2) * F x ∂μ) (volume.restrict (Set.Ioi 0))
  intro i h; have := hs i
  --> i : ι;  h : i ∈ S;  this : Measurable (s i)
  have m : AEStronglyMeasurable (uncurry fun t x => exp (-s i x * t ^ 2) * F x) ((volume.restrict (Set.Ioi 0)).prod μ) :=
    AEStronglyMeasurable.mul (Measurable.aestronglyMeasurable (by fun_prop)) hF.1.comp_snd
  refine ib.1.mono' m.integral_prod_right' ?_
  --> ⊢ ∀ᵐ (a : ℝ) ∂volume.restrict (Set.Ioi 0), ‖∫ (x : α), rexp (-s i x * a ^ 2) * F x ∂μ‖ ≤ b a
  filter_upwards [ae_restrict_mem measurableSet_Ioi] with t ht
  --> t : ℝ;  ht : t ∈ Set.Ioi 0  ⊢ ‖∫ (x : α), rexp (-s i x * t ^ 2) * F x ∂μ‖ ≤ b t
  rw [norm_of_nonneg (p i t)]; /-> ⊢ ∫ (x : α), rexp (-s i x * t ^ 2) * F x ∂μ ≤ b t -/ exact le i h t ht

variable {N : ℕ}
abbrev 𝓡 (N : ℕ) := (Fin N → Space) →ᵇ ℝ
def FN (F : 𝓡 N) (X : Fin N → Space) : ℝ := F X * ∏ i, wt (X i)
lemma hasJ (F G : 𝓡 N) : HasI volume (fun X => FN F X * FN G X) (ip (pm μw N) F G) := by
  have e (X) : FN F X * FN G X = (F * G) X * ∏ i, wt (X i) ^ 2 := by simp [FN, prod_pow]; /-> ⊢ (F X * ∏ i, wt (X i)) * (G X * ∏ i, wt (X i)) = F X * G X * (∏ i, wt (X i)) ^ 2 -/ ring
  simp only [e]
  --> ⊢ HasI volume (fun X => (F * G) X * ∏ i, wt (X i) ^ 2) (ip (pm μw N) F G)
  refine ⟨(Integrable.fintype_prod (f := fun _ x => wt x ^ 2) fun _ => integrable_of_integral_eq_one wt_int).bdd_mul
    (F * G).continuous.aestronglyMeasurable (.of_forall (F * G).norm_coe_le_norm), ?_⟩
  --> ⊢ ∫ (x : Fin N → Space), (fun X => (F * G) X * ∏ i, wt (X i) ^ 2) x = ip (pm μw N) F G
  simp only [mul_comm ((F * G) _)]; /-> ⊢ ∫ (x : Fin N → Space), (∏ i, wt (x i) ^ 2) * (F * G) x = ip (pm μw N) F G -/ exact (In_pi_density (by fun_prop) (fun _ => sq_nonneg _) wt_int _).symm
lemma hasJm (m F : 𝓡 N) : HasI volume (fun X => m X * FN F X ^ 2) (ip (pm μw N) (m * F) F) :=
  (hasJ _ _).of (fun X => by simp [FN]; ring) rfl
lemma line_up (X : Fin N → Space) (k x) (t : ℝ) (e : Space) : update X k x + t • (Pi.single k e : Fin N → Space) = update X k (x + t • e) := by
  ext1 i; by_cases h : i = k; /-> i : Fin N;  h : i = k  ⊢ (update X k x + t • Pi.single k e) i = update X k (x + t • e) i -/ · subst h; /-> ⊢ (update X i x + t • Pi.single i e) i = update X i (x + t • e) i -/ simp
  --> i : Fin N;  h : ¬i = k  ⊢ (update X k x + t • Pi.single k e) i = update X k (x + t • e) i
  simp [h]
def pt (R : ℕ → ℝ) : Space := !₂[R 0, R 1, R 2]
lemma norm_pt (x R) : ‖x - pt R‖ = √(r2 (co x) R) := norm_r2 _ _
def nuc (n : ℕ) (Z : ℕ → ℝ) (R : ℕ → ℕ → ℝ) : List (ℝ × Space) := (List.range n).map fun A => (Z A, pt (R A))
lemma nuc_sum (n Z R) (f : ℝ × Space → ℝ) : ((nuc n Z R).map f).sum = ∑ A ∈ range n, f (Z A, pt (R A)) := by
  rw [nuc, List.map_map]; /-> ⊢ (List.map (f ∘ fun A => (Z A, pt (R A))) (List.range n)).sum = ∑ A ∈ range n, f (Z A, pt (R A)) -/ rfl
lemma nuc_rep (n) : ∀ Z R, nuclearRepulsion (nuc n Z R) = ∑ A ∈ range n, ∑ B ∈ range A, Z B * Z A / √(r2 (R B) (R A)) := by
  induction n with
  --> ⊢ ∀ (Z : ℕ → ℝ) (R : ℕ → ℕ → ℝ), nuclearRepulsion (nuc 0 Z R) = ∑ A ∈ range 0, …
  | zero => intros; /-> Z✝ : ℕ → ℝ;  R✝ : ℕ → ℕ → ℝ  ⊢ nuclearRepulsion (nuc 0 Z✝ R✝) = ∑ A ∈ range 0, ∑ B ∈ range A, Z✝ B * Z✝ A / √(r2 (R✝ B) (R✝ A)) -/ rfl
  | succ n ih =>
    --> ih : ∀ (Z : ℕ → ℝ) (R : ℕ → ℕ → ℝ), nuclearRepulsion (nuc n Z R) = ∑ A ∈ range n, ∑ B ∈ range A, Z B * Z A / √(r2 (R B) (R A))
    --> ⊢ ∀ (Z : ℕ → ℝ) (R : ℕ → ℕ → ℝ), nuclearRepulsion (nuc (n + 1) Z R) = ∑ A ∈ range (n + 1), …
    intro Z R
    --> Z : ℕ → ℝ;  R : ℕ → ℕ → ℝ
    have : nuc (n + 1) Z R = (Z 0, pt (R 0)) :: nuc n (fun A => Z (A + 1)) fun A => R (A + 1) := by
      simp only [nuc, List.range_succ_eq_map, List.map_cons, List.map_map]; /-> ⊢ (Z 0, pt (R 0)) :: List.map ((fun A => (Z A, pt (R A))) ∘ Nat.succ) (List.range n) = (Z 0, pt (R 0)) :: List.map (fun A => (Z (A + 1), pt (R (A + 1)))) (List.range n) -/ rfl
    rw [this, nuclearRepulsion, ih, nuc_sum]; simp only [sum_range_succ', sum_add_distrib, norm_pt, sum_range_zero, add_zero]
    --> ⊢ ∑ x ∈ range n, Z 0 * Z (x + 1) / √(r2 (co (pt (R 0))) (R (x + 1))) + ∑ A ∈ range n, ∑ B ∈ range A, Z (B + 1) * Z (A + 1) / √(r2 (R (B + 1)) (R (A + 1))) = ∑ A ∈ range n, ∑ B ∈ range A, Z (B + 1) * Z (A + 1) / √(r2 (R (B + 1)) (R (A + 1))) + ∑ x ∈ range n, Z 0 * Z (x + 1) / √(r2 (R 0) (R (x + 1)))
    exact add_comm _ _
lemma pot_eq (n Z R up) (X : Fin N → Space) : (molecule N up (nuc n Z R)).potential X =
    1 / 2 * ∑ k, ∑ l ∈ univ.erase k, 1 / √(r2 (co (X k)) (co (X l))) - ∑ A ∈ range n, Z A * ∑ k, 1 / √(r2 (co (X k)) (R A)) + nuclearRepulsion (nuc n Z R) := by
  simp only [molecule, coulomb, nuc_sum, norm_pt]; simp only [norm_r2, sum_sub_distrib]; congr 2; swap; /-> ⊢ ∑ x, ∑ x_1 ∈ range n, Z x_1 / √(r2 (co (X x)) (R x_1)) = ∑ A ∈ range n, Z A * ∑ k, 1 / √(r2 (co (X k)) (R A)) -/ · sums
  --> ⊢ ∑ x, ∑ x_1 < x, 1 / √(r2 (co (X x)) (co (X x_1))) = …
  have (k : Fin N) : univ.erase k = Iio k ∪ Ioi k := by ext; /-> ⊢ a✝ ∈ univ.erase k ↔ a✝ ∈ Iio k ∪ Ioi k -/ simp
  simp only [this]; rw [sc fun k => sum_union (disjoint_left.2 fun a x y => by simp at x y; omega), sum_add_distrib,
    sum_comm' (t := Ioi) (t' := univ) (s' := Iio) (by simp), ← sum_add_distrib, mul_sum]
  --> ⊢ … = ∑ i, 1 / 2 * (∑ x < i, 1 / √(r2 (co (X i)) (co (X x))) + ∑ x < i, 1 / √(r2 (co (X x)) (co (X i))))
  refine sc fun k => ?_; simp only [r2_symm (co (X k))]; /-> k : Fin N  ⊢ ∑ x < k, 1 / √(r2 (co (X x)) (co (X k))) = 1 / 2 * (∑ x < k, 1 / √(r2 (co (X x)) (co (X k))) + ∑ x < k, 1 / √(r2 (co (X x)) (co (X k)))) -/ ring
def Lift (s : St μw N) (T : ℝ) : Prop := ∀ q r θ, s.Rep q r → (∀ u ∈ HD, 0 ≤ θ * KK u u + q u.1) → 0 ≤ θ * T + r
end Sol

namespace Sol

open Real Filter Topology
variable {N : ℕ}
lemma ex_hat {f : (Fin N → Space) → ℝ} (c : Continuous f) (k : HasCompactSupport f) : ∃ F : 𝓡 N, ∀ X, FN F X = f X := by
  have p (X : Fin N → Space) : ∏ i, wt (X i) ≠ 0 := (prod_pos fun _ _ => wt_pos _).ne'
  have d : Continuous (f * fun X => (∏ i, wt (X i))⁻¹) := c.mul (Continuous.inv₀ (by fun_prop) p)
  obtain ⟨M, h⟩ := d.bounded_above_of_compact_support k.mul_right
  --> M : ℝ;  h : ∀ (x : Fin N → Space), ‖(f * fun X => (∏ i, wt (X i))⁻¹) x‖ ≤ M
  exact ⟨.ofNormedAddCommGroup _ d M h, fun X => inv_mul_cancel_right₀ (p X) _⟩
lemma phys (n Z R up) (hZ : ∀ A, 0 ≤ Z A) {v} (hv : 0 < v) {ψ} (h : (molecule N up (nuc n Z R)).IsState ψ) :
    (molecule N up (nuc n Z R)).energy ψ = 0 ∨ ∃ (s : St μw N) (T : ℝ), 0 ≤ T ∧ Lift s T ∧
      1 / 2 * T + 1 / 2 * s.Pair (WB v) - ∑ A ∈ range n, Z A * (s.Pot (WN v (R A)) + 2 / √π * (√v * T))
        + nuclearRepulsion (nuc n Z R) ≤ (molecule N up (nuc n Z R)).energy ψ := by
  obtain ⟨sm, cs, pa, no⟩ := h
  --> sm : ContDiff ℝ (↑⊤) ψ;  cs : HasCompactSupport ψ;  pa : (molecule N up (nuc n Z R)).Allowed ψ
  --> no : ∫ (x : Fin N → Space), ψ x ^ 2 = 1
  by_cases int : Integrable fun x => kinetic (molecule N up (nuc n Z R)).mass ψ x + (molecule N up (nuc n Z R)).potential x * ψ x ^ 2
  swap; /-> int : ¬Integrable (fun x => kinetic (molecule N up (nuc n Z R)).mass ψ x + (molecule N up (nuc n Z R)).potential x * ψ x ^ 2) volume -/ · exact .inl (integral_undef int)
  --> int : Integrable (fun x => kinetic (molecule N up (nuc n Z R)).mass ψ x + (molecule N up (nuc n Z R)).potential x * ψ x ^ 2) volume
  right
  --> ⊢ ∃ s T, 0 ≤ T ∧ Lift s T ∧ 1 / 2 * T + 1 / 2 * s.Pair (WB v) - ∑ A ∈ range n, Z A * (s.Pot (WN v (R A)) + 2 / √π * (√v * T)) + nuclearRepulsion (nuc n Z R) ≤ (molecule N up (nuc n Z R)).energy ψ
  obtain ⟨Ψ, hΨ⟩ := ex_hat sm.continuous cs
  --> Ψ : 𝓡 N;  hΨ : ∀ (X : Fin N → Space), FN Ψ X = ψ X
  choose D hD using fun (k : Fin N) (d : Fin 3) => ex_hat (f := fun X => fderiv ℝ ψ X (Pi.single k (EuclideanSpace.single d 1)))
    ((sm.continuous_fderiv (by simp)).clm_apply continuous_const) (cs.fderiv_apply ℝ _)
  --> D : Fin N → Fin 3 → 𝓡 N
  --> hD : ∀ (k : Fin N) (d : Fin 3) (X : Fin N → Space), FN (D k d) X = (fderiv ℝ ψ X) (Pi.single k (EuclideanSpace.single d 1))
  have p (S : Finset (Fin N)) (X : Fin N → Space) : ∏ i ∈ S, wt (X i) ≠ 0 := (prod_pos fun _ _ => wt_pos _).ne'
  have hm (m : 𝓡 N) := hasJm m Ψ
  --> hm : ∀ (m : 𝓡 N), HasI volume (fun X => m X * FN Ψ X ^ 2) (ip (pm μw N) (m * Ψ) Ψ)
  simp only [hΨ] at hm
  --> hm : ∀ (m : 𝓡 N), HasI volume (fun X => m X * ψ X ^ 2) (ip (pm μw N) (m * Ψ) Ψ)
  have h0 := hasJ Ψ Ψ; simp only [hΨ, ← sq] at h0
  --> h0 : HasI volume (fun X => ψ X ^ 2) (ip (pm μw N) Ψ Ψ)
  let s : St μw N := ⟨Ψ, fun k => decide (k.val < up), fun k l ne e X y z => by
    --> k l : Fin N;  ne : k ≠ l;  e : decide (↑k < up) = decide (↑l < up);  X : Fin N → Space;  y z : Space
    --> ⊢ Ψ (update (update X k y) l z) = -Ψ (update (update X l y) k z)
    have := pa k l ne (by simpa using e) (update (update X l y) k z)
    --> this : ψ (update (update X l y) k z ∘ ⇑(Equiv.swap k l)) = -ψ (update (update X l y) k z)
    rw [← hΨ, ← hΨ, FN, FN] at this; simp only [comp] at this
    --> this : Ψ … * ∏ x, wt (update (update X l y) k z ((Equiv.swap k l) x)) = -(Ψ (update (update X l y) k z) * ∏ i, wt (update (update X l y) k z i))
    rw [Equiv.prod_comp (Equiv.swap k l) fun i => wt (update (update X l y) k z i), ← neg_mul] at this
    --> this : … * … = -Ψ (update (update X l y) k z) * ∏ i, wt (update (update X l y) k z i)
    rw [← mul_right_cancel₀ (p _ _) this]; congr 1; ext1 i
    --> i : Fin N  ⊢ update (update X k y) l z i = (update (update X l y) k z ∘ ⇑(Equiv.swap k l)) i
    simp only [comp, Equiv.swap_apply_def, update_apply]; grind, h0.2.symm.trans no⟩
  have h1 : HasI volume (fun X => ψ X ^ 2) 1 := ⟨h0.1, no⟩
  have mem (k X) : (sl k X Ψ, fun d => sl k X (D k d)) ∈ HD := fun d x => by
    --> k : Fin N;  X : Fin N → Space;  d : Fin 3;  x : Space
    --> ⊢ HasLineDerivAt ℝ (fn ((sl k X) Ψ, fun d => (sl k X) (D k d)).1) (fn (((sl k X) Ψ, fun d => (sl k X) (D k d)).2 d) x) x (EuclideanSpace.single d 1)
    have e (F : 𝓡 N) (y) : fn (sl k X F) y = FN F (update X k y) / ∏ i ∈ univ.erase k, wt (X i) := by
      rw [FN, ← mul_prod_erase _ _ (mem_univ k), prod_congr rfl fun i h => by rw [update_of_ne (ne_of_mem_erase h)],
        ← mul_assoc, mul_div_cancel_right₀ _ (p _ _)]; /-> ⊢ fn ((sl k X) F) y = F (update X k y) * wt (update X k y k) -/ simp [fn]
    have := ((sm.differentiable (by simp) (update X k x)).hasFDerivAt.hasLineDerivAt (Pi.single k (EuclideanSpace.single d 1)))
    --> this : HasLineDerivAt ℝ ψ ((fderiv ℝ ψ (update X k x)) (Pi.single k (EuclideanSpace.single d 1))) (update X k x) (Pi.single k (EuclideanSpace.single d 1))
    simp only [HasLineDerivAt, line_up, e, hΨ, hD] at this ⊢; /-> this : HasDerivAt (fun t => ψ (update X k (x + t • EuclideanSpace.single d 1))) … 0  ⊢ HasDerivAt (fun t => ψ (update X k (x + t • EuclideanSpace.single d 1)) / ∏ i ∈ univ.erase k, wt (X i)) ((fderiv ℝ ψ (update X k x)) (Pi.single k (EuclideanSpace.single d 1)) / ∏ i ∈ univ.erase k, wt (X i)) 0 -/ exact this.div_const _
  let Tk (k) := ∑ d, ip (pm μw N) (D k d) (D k d)
  have lk (k) (F : 𝓡 N) (q : 𝓑 → ℝ) (θ) (hF : ∀ X, F X = q (sl k X Ψ)) (h : ∀ u ∈ HD, 0 ≤ θ * KK u u + q u.1) : 0 ≤ θ * Tk k + In (pm μw N) F := by
    have := In_pos (pm μw N) (f := θ • ∑ d, Ex μw k (D k d * D k d) + F) fun X => by
      --> X : Fin N → Space  ⊢ 0 ≤ (θ • ∑ d, Ex μw k (D k d * D k d) + F) X
      simpa [hF, KK, Ex_apply, ip, In_eq] using h _ (mem k X)
    --> this : 0 ≤ (In (pm μw N)) (θ • ∑ d, Ex μw k (D k d * D k d) + F)
    simp only [map_add, map_smul, map_sum, In_Ex] at this; /-> this : 0 ≤ θ • ∑ x, (In (pm μw N)) (D k x * D k x) + (In (pm μw N)) F -/ exact this
  have Tp (k) : 0 ≤ Tk k := sum_nonneg fun _ _ => ipP _ _
  refine ⟨s, ∑ k, Tk k, sum_nonneg fun _ _ => Tp _, ?_, ?_⟩
  --> ⊢ Lift s (∑ k, Tk k)
  · rintro q r θ ⟨F, hF, rfl⟩ h; rw [mul_sum, ← sum_add_distrib]; /-> q : (Space →ᵇ ℝ) → ℝ;  θ : ℝ;  F : Fin N → (Fin N → Space) →ᵇ ℝ;  hF : ∀ (k : Fin N) (X : Fin N → Space), (F k) X = q ((sl k X) s.Ψ);  h : ∀ u ∈ HD, 0 ≤ θ * KK u u + q u.1  ⊢ 0 ≤ ∑ x, (θ * Tk x + (In (pm μw N)) (F x)) -/ exact sum_nonneg fun k _ => lk k _ q θ (hF k) h
  --> ⊢ 1 / 2 * ∑ k, Tk k + 1 / 2 * s.Pair (WB v) - ∑ A ∈ range n, Z A * (s.Pot (WN v (R A)) + 2 / √π * (√v * ∑ k, Tk k)) + nuclearRepulsion (nuc n Z R) ≤ …
  have sv : 0 < (√v)⁻¹ := by positivity
  have tail (A k) : ∃ r, HasI volume (fun X => tl (√v)⁻¹ (r2 (co (X k)) (R A)) * ψ X ^ 2) r ∧ r ≤ √v * Tk k := by
    have b (t) (ht : (√v)⁻¹ < t) : ∫ X, exp (-r2 (co (X k)) (R A) * t ^ 2) * ψ X ^ 2 ≤ t ^ (-2 : ℝ) * Tk k := by
      have tp := sv.trans ht; have t2 := pow_pos tp 2
      --> tp : 0 < t;  t2 : 0 < t ^ 2
      have a := lk k (-Ex μw k (At k (Mg (t ^ 2) (R A)) * Ψ * Ψ)) (fun f => -ip μw (Mg (t ^ 2) (R A) * f) f) (t ^ 2)⁻¹
        (by simp [Ex_apply, ip, In_eq]) fun u hu => by linarith [hardy t2 (R A) hu]
      --> a : 0 ≤ (t ^ 2)⁻¹ * Tk k + (In (pm μw N)) (-Ex μw k ((At k) (Mg (t ^ 2) (R A)) * Ψ * Ψ))
      rw [map_neg, In_Ex, ← ip, ← (hm _).2] at a
      --> a : 0 ≤ (t ^ 2)⁻¹ * Tk k + -∫ (x : Fin N → Space), (fun X => ((At k) (Mg (t ^ 2) (R A))) X * ψ X ^ 2) x
      simp only [At_apply, Mg_ap t2, gs, neg_mul, mul_comm (t ^ 2)] at a
      --> a : 0 ≤ (t ^ 2)⁻¹ * Tk k + -∫ (x : Fin N → Space), rexp (-(r2 (co (x k)) (R A) * t ^ 2)) * ψ x ^ 2
      simp only [neg_mul, rpow_neg tp.le, rpow_two]; /-> ⊢ ∫ (X : Fin N → Space), rexp (-(r2 (co (X k)) (R A) * t ^ 2)) * ψ X ^ 2 ≤ (t ^ 2)⁻¹ * Tk k -/ linarith
    have ib := (integrableOn_Ioi_rpow_of_lt (a := -2) (by norm_num) sv).mul_const (Tk k)
    --> ib : Integrable (fun x => x ^ (-2) * Tk k) (volume.restrict (Set.Ioi (√v)⁻¹))
    refine ⟨_, tonelli h1.1 (fun _ => sq_nonneg _) (Continuous.measurable (by unfold r2; fun_prop)) (fun _ => r2_pos _ _) ib b, ?_⟩
    --> ⊢ ∫ (t : ℝ) in Set.Ioi (√v)⁻¹, ∫ (x : Fin N → Space), rexp (-r2 (co (x k)) (R A) * t ^ 2) * ψ x ^ 2 ≤ √v * Tk k
    refine (integral_mono_of_nonneg (.of_forall fun t => by positivity) ib ((ae_restrict_mem measurableSet_Ioi).mono b)).trans ?_
    --> ⊢ ∫ (a : ℝ) in Set.Ioi (√v)⁻¹, a ^ (-2) * Tk k ≤ √v * Tk k
    rw [integral_mul_const, integral_Ioi_rpow_of_lt (by norm_num) sv]; /-> ⊢ -(√v)⁻¹ ^ (-2 + 1) / (-2 + 1) * Tk k ≤ √v * Tk k -/ norm_num [rpow_neg_one]
  choose r hr lr using tail
  --> r : ℕ → Fin N → ℝ
  --> hr : ∀ (A : ℕ) (k : Fin N), HasI volume (fun X => tl (√v)⁻¹ (r2 (co (X k)) (R A)) * ψ X ^ 2) (r A k)
  --> lr : ∀ (A : ℕ) (k : Fin N), r A k ≤ √v * Tk k
  have H := ((((HasI.sum univ fun k _ => HasI.sum univ fun d _ => hasJ (D k d) (D k d)).mul (1 / 2)).add
    ((HasI.sum univ fun k _ => HasI.sum (univ.erase k) fun l _ => hm (At2 k l (WB v))).mul (1 / 2))).sub
    (HasI.sum (range n) fun A _ => (HasI.sum univ fun k _ => (hm (At k (WN v (R A)))).add ((hr A k).mul (2 / √π))).mul (Z A))).add
    (h1.mul (nuclearRepulsion (nuc n Z R)))
  refine le_trans ?_ (H.2.ge.trans (integral_mono_ae H.1 int ?_))
  --> ⊢ … ≤ 1 / 2 * ∑ i, ∑ i_1, ip (pm μw N) (D i i_1) (D i i_1) + 1 / 2 * ∑ i, ∑ i_1 ∈ univ.erase i, ip (pm μw N) ((At2 i i_1) (WB v) * Ψ) Ψ - ∑ i ∈ range n, Z i * ∑ i_1, (ip (pm μw N) ((At i_1) (WN v (R i)) * Ψ) Ψ + 2 / √π * r i i_1) + nuclearRepulsion (nuc n Z R) * 1
  · rw [mul_one]; refine add_le_add_left (sub_le_sub_left (sum_le_sum fun A _ => mul_le_mul_of_nonneg_left ?_ (hZ A)) _) _
    --> A : ℕ;  x✝ : A ∈ range n
    --> ⊢ ∑ i, (ip (pm μw N) ((At i) (WN v (R A)) * Ψ) Ψ + 2 / √π * r A i) ≤ s.Pot (WN v (R A)) + 2 / √π * (√v * ∑ k, Tk k)
    rw [sum_add_distrib, ← mul_sum, mul_sum _ _ √v]; /-> ⊢ ∑ x, ip (pm μw N) ((At x) (WN v (R A)) * Ψ) Ψ + 2 / √π * ∑ i, r A i ≤ s.Pot (WN v (R A)) + 2 / √π * ∑ i, √v * Tk i -/ exact add_le_add_right (by gcongr; apply lr) _
  --> ⊢ (fun x => 1 / 2 * ∑ i, ∑ i_1, FN (D i i_1) x * FN (D i i_1) x + 1 / 2 * ∑ i, ∑ i_1 ∈ univ.erase i, ((At2 i i_1) (WB v)) x * ψ x ^ 2 - ∑ i ∈ range n, Z i * ∑ i_1, (((At i_1) (WN v (R i))) x * ψ x ^ 2 + 2 / √π * (tl (√v)⁻¹ (r2 (co (x i_1)) (R i)) * ψ x ^ 2)) + nuclearRepulsion (nuc n Z R) * ψ x ^ 2) ≤ᵐ[volume] fun x => kinetic (molecule N up (nuc n Z R)).mass ψ x + (molecule N up (nuc n Z R)).potential x * ψ x ^ 2
  have ae : ∀ᵐ X : Fin N → Space, ∀ k l, l ≠ k → X k ≠ X l := by
    simp only [ae_all_iff]; intro k l ne
    --> k l : Fin N;  ne : l ≠ k  ⊢ ∀ᵐ (a : Fin N → Space), a k ≠ a l
    have := Measure.addHaar_submodule (volume : Measure (Fin N → Space)) (LinearMap.eqLocus (LinearMap.proj (R := ℝ) (φ := fun _ => Space) k) (LinearMap.proj l)) fun h => by
      --> h : (LinearMap.proj k).eqLocus (LinearMap.proj l) = ⊤  ⊢ False
      have := Submodule.eq_top_iff'.1 h (Pi.single k (EuclideanSpace.single 0 1)); /-> this : Pi.single k (EuclideanSpace.single 0 1) ∈ (LinearMap.proj k).eqLocus (LinearMap.proj l) -/ simp [ne] at this
    --> this : volume ↑((LinearMap.proj k).eqLocus (LinearMap.proj l)) = 0
    exact measure_eq_zero_iff_ae_notMem.1 this
  filter_upwards [ae] with X hX
  --> X : Fin N → Space;  hX : ∀ (k l : Fin N), l ≠ k → X k ≠ X l
  --> ⊢ 1 / 2 * ∑ i, ∑ i_1, FN (D i i_1) X * FN (D i i_1) X + 1 / 2 * ∑ i, ∑ i_1 ∈ univ.erase i, ((At2 i i_1) (WB v)) X * ψ X ^ 2 - ∑ i ∈ range n, Z i * ∑ i_1, (((At i_1) (WN v (R i))) X * ψ X ^ 2 + 2 / √π * (tl (√v)⁻¹ (r2 (co (X i_1)) (R i)) * ψ X ^ 2)) + nuclearRepulsion (nuc n Z R) * ψ X ^ 2 ≤ kinetic (molecule N up (nuc n Z R)).mass ψ X + … X * ψ X ^ 2
  rw [pot_eq]; simp only [hD, At2_apply, At_apply, WB_ap, WN_ap, ← mul_assoc, ← add_mul, ← sum_mul]
  have a : ∑ k, ∑ l ∈ univ.erase k, W v (r2 (co (X k)) (co (X l))) ≤ ∑ k, ∑ l ∈ univ.erase k, 1 / √(r2 (co (X k)) (co (X l))) :=
    sum_le_sum fun k _ => sum_le_sum fun l hl => coul_ge v (sqrt_pos.1 (by rw [← norm_r2]; /-> k : Fin N;  x✝ : k ∈ univ;  l : Fin N;  hl : l ∈ univ.erase k  ⊢ 0 < ‖X k - X l‖ -/ exact norm_sub_pos_iff.2 (hX k l (ne_of_mem_erase hl))))
  have b := sum_le_sum (s := range n) fun A _ => mul_le_mul_of_nonneg_left (sum_le_sum (s := univ) fun k _ => coul_le v (r2 (co (X k)) (R A))) (hZ A)
  --> b : ∑ i ∈ range n, Z i * ∑ i_1, 1 / √(r2 (co (X i_1)) (R i)) ≤ ∑ i ∈ range n, Z i * ∑ i_1, (W v (r2 (co (X i_1)) (R i)) + 2 / √π * tl (√v)⁻¹ (r2 (co (X i_1)) (R i)))
  --> ⊢ (long)
  simp only [kinetic, molecule, ← sum_div, ← sq]
  linarith [mul_le_mul_of_nonneg_right a (sq_nonneg (ψ X)), mul_le_mul_of_nonneg_right b (sq_nonneg (ψ X))]

def Rp (v : ℝ) (g : 𝓑) (u : H1) : Prop := u ∈ HD ∧ ∀ x, ip μw (NH v (co x)).1 u.1 = g x
lemma lc_fst (n c) (u : ℕ → H1) : (lc n c u).1 = lc n c fun i => (u i).1 := Prod.fst_sum
lemma lc_mem (n c) {u : ℕ → H1} (h : ∀ i < n, u i ∈ HD) : lc n c u ∈ HD := HD.sum_mem fun i k => HD.smul_mem _ (h i (mem_range.1 k))
lemma lc_ap {α : Type} [TopologicalSpace α] (n c) (f : ℕ → α →ᵇ ℝ) (x) : lc n c f x = ∑ i ∈ range n, c i * f i x := by simp [lc]
lemma Rp.lc {v n} {g : ℕ → 𝓑} {u : ℕ → H1} (h : ∀ i < n, Rp v (g i) (u i)) (c) : Rp v (lc n c g) (lc n c u) :=
  ⟨lc_mem n c fun i k => (h i k).1, fun x => by rw [lc_fst, (ipB _).lcr, lc_ap]; /-> ⊢ ∑ i ∈ range n, c i * ip μw (NH v (co x)).1 (u i).1 = ∑ i ∈ range n, c i * (g i) x -/ exact sr fun i k => by rw [(h i k).2]⟩
lemma Rp.pt {v g u} (h : Rp v g u) (hv : 0 < v) (x) (t : ℝ) : 2 * (t * g x) ≤ t * W (v + v) 0 * t + KK u u / (4 * π) := by
  simpa only [sum_range_one, r2_self, h.2] using dual (range 1) (fun _ => t) (fun _ => v) (fun _ => co x) (fun _ => hv) h.1
lemma gsq (s : St μw N) (n) (Z : ℕ → ℝ) (R : ℕ → ℕ → ℝ) {v w} (hv : 0 < v) (hw : 0 < w) {gH uH} (hH : Rp v gH uH) {K} {g : ℕ → 𝓑} {u : ℕ → H1}
    (h : ∀ i < K, Rp v (g i) (u i)) (Y : ℕ → 𝓡 N) (hY : ∀ i, ip (pm μw N) s.Ψ (Y i) = 0) :
    2 * (s.Pot gH - ∑ A ∈ range n, Z A * ip μw (NH w (R A)).1 uH.1) - KK uH uH / (4 * π)
      - 2 * ∑ i ∈ range K, ip (pm μw N) (∑ k, At k (g i) * s.Ψ) (Y i) - TR K (fun i j => KK (u i) (u j) / (4 * π)) (fun i j => ip (pm μw N) (Y i) (Y j))
    ≤ s.Pair (WB (v + v)) + N * W (v + v) 0 - 2 * ∑ A ∈ range n, Z A * s.Pot (WN (v + w) (R A)) + QF n (fun A B => W (w + w) (r2 (R A) (R B))) Z := by
  obtain ⟨xN, hx⟩ : ∃ xN : H1 → ℝ, ∀ u, ∑ A ∈ range n, Z A * ip μw (NH w (R A)).1 u.1 = xN u := ⟨_, fun _ => rfl⟩
  set c := N * W (v + v) 0 + QF n (fun A B => W (w + w) (r2 (R A) (R B))) Z with hc
  have pw (X : Fin N → Space) (a : ℝ) {g u} (h : Rp v g u) : 2 * a * (∑ k, g (X k) - xN u) ≤ a * a * (∑ k, ∑ l ∈ univ.erase k, WB (v + v) (X k, X l)
      - 2 * ∑ A ∈ range n, Z A * ∑ k, WN (v + w) (R A) (X k) + c) + KK u u / (4 * π) := by
    have := dual (univ.disjSum (range n)) (Sum.elim (fun _ => a) fun A => -a * Z A) (Sum.elim (fun _ => v) fun _ => w)
      (Sum.elim (fun k => co (X k)) R) (by simp [hv, hw]) h.1
    simp only [sum_disjSum, Sum.elim_inl, Sum.elim_inr, h.2, sum_add_distrib, add_comm w v, r2_symm (R _) (co _)] at this
    --> this : 2 * (∑ x, a * g (X x) + ∑ x ∈ range n, -a * Z x * ip μw (NH w (R x)).1 u.1) ≤ ∑ x, ∑ x_1, a * W (v + v) (r2 (co (X x)) (co (X x_1))) * a + ∑ x ∈ range n, ∑ x_1, -a * Z x * W (v + w) (r2 (co (X x_1)) (R x)) * a + (∑ x, ∑ x_1 ∈ range n, a * W (v + w) (r2 (co (X x)) (R x_1)) * (-a * Z x_1) + ∑ x ∈ range n, ∑ x_1 ∈ range n, -a * Z x * W (w + w) (r2 (R x) (R x_1)) * (-a * Z x_1)) + KK u u / (4 * π)
    rw [sum_comm (s := univ) (t := range n)] at this
    --> this : … ≤ … + (∑ y ∈ range n, ∑ x, a * W (v + w) (r2 (co (X x)) (R y)) * (-a * Z y) + …) + KK u u / (4 * π)
    simp only [WB_ap, WN_ap, sum_erase_eq_sub (mem_univ _), r2_self, sum_sub_distrib, ← hx, hc, QF, sum_const, card_univ, Fintype.card_fin, nsmul_eq_mul]
    --> ⊢ 2 * a * (∑ k, g (X k) - ∑ x ∈ range n, Z x * ip μw (NH w (R x)).1 u.1) ≤ a * a * (∑ x, ∑ x_1, W (v + v) (r2 (co (X x)) (co (X x_1))) - ↑N * W (v + v) 0 - 2 * ∑ x ∈ range n, Z x * ∑ x_1, W (v + w) (r2 (co (X x_1)) (R x)) + (↑N * W (v + v) 0 + ∑ x ∈ range n, ∑ x_1 ∈ range n, Z x * W (w + w) (r2 (R x) (R x_1)) * Z x_1)) + KK u u / (4 * π)
    have e1 (x z : ℝ) : a * x * (-a * z) = -(a * a) * (z * x) := by ring
    have e2 (x z : ℝ) : -a * z * x * a = -(a * a) * (z * x) := by ring
    have e3 (x z y : ℝ) : -a * z * x * (-a * y) = (a * a) * (z * x * y) := by ring
    simp only [e1, e2, e3] at this; simp only [mul_assoc (-a), ← mul_sum, ← sum_mul] at this; /-> this : 2 * (a * ∑ i, g (X i) + -a * ∑ i ∈ range n, Z i * ip μw (NH w (R i)).1 u.1) ≤ (a * ∑ i, ∑ i_1, W (v + v) (r2 (co (X i)) (co (X i_1)))) * a + -(a * a) * ∑ i ∈ range n, Z i * ∑ i_1, W (v + w) (r2 (co (X i_1)) (R i)) + (-(a * a) * ∑ i ∈ range n, Z i * ∑ i_1, W (v + w) (r2 (co (X i_1)) (R i)) + a * a * ∑ i ∈ range n, ∑ i_1 ∈ range n, Z i * W (w + w) (r2 (R i) (R i_1)) * Z i_1) + KK u u / (4 * π) -/ linarith
  have := In_pos (pm μw N) (f := ∑ k, ∑ l ∈ univ.erase k, At2 k l (WB (v + v)) * s.Ψ * s.Ψ - (2:ℝ) • ∑ A ∈ range n, Z A • ∑ k, At k (WN (v + w) (R A)) * s.Ψ * s.Ψ
    + (c + KK uH uH / (4 * π) + 2 * xN uH) • (s.Ψ * s.Ψ) - (2:ℝ) • ∑ k, At k gH * s.Ψ * s.Ψ + (2:ℝ) • ∑ i ∈ range K, (∑ k, At k (g i) * s.Ψ) * Y i
    + ∑ i ∈ range K, ∑ j ∈ range K, (KK (u i) (u j) / (4 * π)) • (Y i * Y j) - (2:ℝ) • ∑ i ∈ range K, xN (u i) • (s.Ψ * Y i)
    - (2 / (4 * π)) • ∑ i ∈ range K, KK uH (u i) • (s.Ψ * Y i)) fun X => by
      --> X : Fin N → Space  ⊢ (long)
      have r := Rp.lc h (Y · X)
      --> r : Rp v (lc K (fun x => (Y x) X) g) (lc K (fun x => (Y x) X) u)  ⊢ (long)
      have := pw X (s.Ψ X) (g := s.Ψ X • gH - lc K (Y · X) g) (u := s.Ψ X • uH - lc K (Y · X) u)
        ⟨HD.sub_mem (HD.smul_mem _ hH.1) r.1, fun x => by simp [(ipB _).subr, (ipB _).smulr, hH.2, r.2]⟩
      --> this : 2 * s.Ψ X * (∑ k, (s.Ψ X • gH - lc K (fun x => (Y x) X) g) (X k) - xN (s.Ψ X • uH - lc K (fun x => (Y x) X) u)) ≤ s.Ψ X * s.Ψ X * (∑ k, ∑ l ∈ univ.erase k, (WB (v + v)) (X k, X l) - 2 * ∑ A ∈ range n, Z A * ∑ k, (WN (v + w) (R A)) (X k) + c) + KK (s.Ψ X • uH - lc K (fun x => (Y x) X) u) (s.Ψ X • uH - lc K (fun x => (Y x) X) u) / (4 * π)
      --> ⊢ (long)
      have e : xN (s.Ψ X • uH - lc K (Y · X) u) = s.Ψ X * xN uH - ∑ i ∈ range K, xN (u i) * Y i X := by
        simp only [← hx, Prod.fst_sub, Prod.smul_fst, lc_fst, (ipB _).subr, (ipB _).smulr, (ipB _).lcr, mul_sub, sum_sub_distrib]; /-> ⊢ ∑ x ∈ range n, Z x * (s.Ψ X * ip μw (NH w (R x)).1 uH.1) - ∑ x ∈ range n, Z x * ∑ i ∈ range K, (Y i) X * ip μw (NH w (R x)).1 (u i).1 = s.Ψ X * ∑ x ∈ range n, Z x * ip μw (NH w (R x)).1 uH.1 - ∑ x ∈ range K, (∑ x_1 ∈ range n, Z x_1 * ip μw (NH w (R x_1)).1 (u x).1) * (Y x) X -/ congr 1 <;> sums
      simp only [e, KB.subl, KB.subr, KB.smull, KB.smulr, KB.symm (lc _ _ _) uH] at this
      --> this : 2 * s.Ψ X * (… - (s.Ψ X * xN uH - ∑ i ∈ range K, xN (u i) * (Y i) X)) ≤ … + (s.Ψ X * (s.Ψ X * KK uH uH) - s.Ψ X * KK uH (lc K (fun x => (Y x) X) u) - (s.Ψ X * KK uH (lc K (fun x => (Y x) X) u) - KK (lc K (fun x => (Y x) X) u) (lc K (fun x => (Y x) X) u))) / (4 * π)
      --> ⊢ (long)
      simp only [BoundedContinuousFunction.coe_add, BoundedContinuousFunction.coe_sub, BoundedContinuousFunction.coe_smul, BoundedContinuousFunction.mul_apply,
        BoundedContinuousFunction.sum_apply, Pi.add_apply, Pi.sub_apply, smul_eq_mul, At_apply, At2_apply, sum_sub_distrib] at this ⊢
      --> this : 2 * s.Ψ X * (∑ x, s.Ψ X * gH (X x) - ∑ x, (lc K (fun x => (Y x) X) g) (X x) - …) ≤ …  ⊢ (long)
      have a1 : ∑ i ∈ range K, ∑ j ∈ range K, KK (u i) (u j) / (4 * π) * (Y i X * Y j X) = KK (lc K (Y · X) u) (lc K (Y · X) u) / (4 * π) := by rw [KB.qf, QF]; /-> ⊢ … = (∑ i ∈ range K, ∑ j ∈ range K, (Y i) X * KK (u i) (u j) * (Y j) X) / (4 * π) -/ sums
      have a2 : ∑ i ∈ range K, KK uH (u i) * (s.Ψ X * Y i X) = s.Ψ X * KK uH (lc K (Y · X) u) := by rw [KB.lcr]; /-> ⊢ ∑ i ∈ range K, KK uH (u i) * (s.Ψ X * (Y i) X) = s.Ψ X * ∑ i ∈ range K, (Y i) X * KK uH (u i) -/ sums
      have a3 : ∑ i ∈ range K, xN (u i) * (s.Ψ X * Y i X) = s.Ψ X * ∑ i ∈ range K, xN (u i) * Y i X := by sums
      have a4 : ∑ i ∈ range K, (∑ k, g i (X k) * s.Ψ X) * Y i X = s.Ψ X * ∑ k, lc K (Y · X) g (X k) := by simp only [lc_ap]; /-> ⊢ ∑ i ∈ range K, (∑ k, (g i) (X k) * s.Ψ X) * (Y i) X = s.Ψ X * ∑ x, ∑ i ∈ range K, (Y i) X * (g i) (X x) -/ sums
      rw [a1, a2, a3, a4]; simp only [← sum_mul, ← mul_assoc]; rw [← mul_sum] at this
      --> this : 2 * s.Ψ X * (s.Ψ X * ∑ i, gH (X i) - … - …) ≤ …  ⊢ (long)
      linear_combination this
  have n1 := s.norm
  --> n1 : ip (pm μw N) s.Ψ s.Ψ = 1
  unfold ip at hY n1
  --> hY : ∀ (i : ℕ), (In (pm μw N)) (s.Ψ * Y i) = 0;  n1 : (In (pm μw N)) (s.Ψ * s.Ψ) = 1
  simp only [map_add, map_sub, map_smul, map_sum, hY, n1, smul_eq_mul, mul_zero, sum_const_zero] at this
  rw [hx]; simp only [St.Pot, St.Pair, TR, ip]; linarith
end Sol

namespace Sol

open Real Filter Topology
variable {N : ℕ}
structure Det (N : ℕ) where
  sp : Fin N → Bool
  φ : Fin N → 𝓑
  orth : ∀ a b, sp a = sp b → ip μw (φ a) (φ b) = if a = b then 1 else 0
def prd (f : Fin N → 𝓑) : 𝓡 N := ∏ i, At i (f i)
lemma prd_ap (f : Fin N → 𝓑) (X) : prd f X = ∏ i, f i (X i) := by simp [prd]
lemma In_prd (f : Fin N → 𝓑) : In (pm μw N) (prd f) = ∏ i, In μw (f i) := by
  simp only [In_eq, prd_ap]; /-> ⊢ ∫ (x : Fin N → Space), ∏ i, (f i) (x i) ∂pm μw N = ∏ i, ∫ (x : Space), (f i) x ∂μw -/ exact integral_fintype_prod_eq_prod fun i x => f i x
lemma ip_prd (f g : Fin N → 𝓑) : ip (pm μw N) (prd f) (prd g) = ∏ i, ip μw (f i) (g i) := by
  simp only [ip, ← In_prd]; congr 1; ext X; /-> X : Fin N → Space  ⊢ (prd f * prd g) X = (prd fun i => f i * g i) X -/ simp [prd_ap, prod_mul_distrib]
lemma ip_prd2 {k l : Fin N} (n : l ≠ k) (m) (f g : Fin N → 𝓑) : ip (pm μw N) (At2 k l m * prd f) (prd g)
    = In (μw.prod μw) (m * tp (f k * g k) (f l * g l)) * ∏ i, if i = k ∨ i = l then 1 else ip μw (f i) (g i) := by
  let h (i) : 𝓑 := if i = k ∨ i = l then 1 else f i * g i
  have ind (j) (c : j = k ∨ j = l) : Ind j (prd h) := fun X y => by
    --> j : Fin N;  c : j = k ∨ j = l;  X : Fin N → Space;  y : Space  ⊢ (prd h) (update X j y) = (prd h) X
    simp only [prd_ap]; refine prod_congr rfl fun i _ => ?_
    --> i : Fin N;  x✝ : i ∈ univ  ⊢ (h i) (update X j y i) = (h i) (X i)
    by_cases e : i = j; /-> e : i = j -/ · simp [h, e, c]
    --> e : ¬i = j
    rw [update_of_ne e]
  have := ip_At2 μw n (ind k (.inl rfl)) (ind l (.inr rfl)) (m * tp (f k * g k) (f l * g l))
  --> this : ip (pm μw N) ((At2 k l) (m * tp (f k * g k) (f l * g l))) (prd h) = (In (μw.prod μw)) (m * tp (f k * g k) (f l * g l)) * (In (pm μw N)) (prd h)
  rw [In_prd] at this; refine Eq.trans ?_ (this.trans ?_)
  --> this : … = … * ∏ i, (In μw) (h i)
  --> ⊢ ip (pm μw N) ((At2 k l) m * prd f) (prd g) = ip (pm μw N) ((At2 k l) (m * tp (f k * g k) (f l * g l))) (prd h)
  · unfold ip; congr 1; ext X
    --> X : Fin N → Space
    --> ⊢ ((At2 k l) m * prd f * prd g) X = ((At2 k l) (m * tp (f k * g k) (f l * g l)) * prd h) X
    have e (F : Fin N → ℝ) : ∏ i, F i = F k * F l * ∏ i ∈ (univ.erase k).erase l, F i := by
      rw [mul_assoc, mul_prod_erase _ _ (by simp [n]), mul_prod_erase _ _ (by simp)]
    have : ∏ i ∈ (univ.erase k).erase l, h i (X i) = ∏ i ∈ (univ.erase k).erase l, f i (X i) * g i (X i) :=
      prod_congr rfl fun i c => by simp at c; /-> i : Fin N;  c : ¬i = l ∧ ¬i = k  ⊢ (h i) (X i) = (f i) (X i) * (g i) (X i) -/ simp [h, c]
    simp only [BoundedContinuousFunction.mul_apply, prd_ap, e, this, prod_mul_distrib]; simp [h]; /-> ⊢ m (X k, X l) * ((f k) (X k) * (f l) (X l) * ∏ i ∈ (univ.erase k).erase l, (f i) (X i)) * ((g k) (X k) * (g l) (X l) * ∏ i ∈ (univ.erase k).erase l, (g i) (X i)) = m (X k, X l) * ((f k) (X k) * (g k) (X k) * ((f l) (X l) * (g l) (X l))) * ((∏ i ∈ (univ.erase k).erase l, (f i) (X i)) * ∏ i ∈ (univ.erase k).erase l, (g i) (X i)) -/ ring
  --> this : … = … * ∏ i, (In μw) (h i)
  --> ⊢ … * ∏ i, (In μw) (h i) = (In (μw.prod μw)) (m * tp (f k * g k) (f l * g l)) * …
  · congr 1; refine prod_congr rfl fun i _ => ?_; simp only [h]; split_ifs; /-> i : Fin N;  x✝ : i ∈ univ;  h✝ : i = k ∨ i = l  ⊢ (In μw) 1 = 1 -/ · simp [In_eq]
    --> i : Fin N;  x✝ : i ∈ univ;  h✝ : ¬(i = k ∨ i = l)  ⊢ (In μw) (f i * g i) = ip μw (f i) (g i)
    rfl
namespace Det
variable (D : Det N)
def G : Finset (Equiv.Perm (Fin N)) := univ.filter fun σ => ∀ k, D.sp (σ k) = D.sp k
lemma memG {σ} : σ ∈ D.G ↔ ∀ k, D.sp (σ k) = D.sp k := by simp [G]
def sg (σ : Equiv.Perm (Fin N)) : ℝ := (Equiv.Perm.sign σ : ℤ)
lemma sg_sq (σ : Equiv.Perm (Fin N)) : sg σ * sg σ = 1 := by
  unfold sg; rcases Int.units_eq_one_or (Equiv.Perm.sign σ) with h | h <;> simp [h]
lemma sg_swap (σ) {k l : Fin N} (n : k ≠ l) : sg (σ * Equiv.swap k l) = -sg σ := by simp [sg, n]
lemma swapG {σ} (h : σ ∈ D.G) {k l} : σ * Equiv.swap k l ∈ D.G ↔ D.sp k = D.sp l := by
  simp only [memG] at h ⊢; simp only [Equiv.Perm.mul_apply, h, Equiv.swap_apply_def]
  --> h : ∀ (k : Fin N), D.sp (σ k) = D.sp k
  --> ⊢ (∀ (k_1 : Fin N), D.sp (if k_1 = k then l else if k_1 = l then k else k_1) = D.sp k_1) ↔ D.sp k = D.sp l
  exact ⟨fun a => by have := a k; grind, by grind⟩
def Ψ : 𝓡 N := ∑ σ ∈ D.G, sg σ • prd fun i => D.φ (σ i)
def Ψk (k : Fin N) (a : Fin N → 𝓑) : 𝓡 N := ∑ σ ∈ D.G, sg σ • prd fun i => if i = k then a (σ i) else D.φ (σ i)
def c : ℝ := D.G.card
lemma c_pos : 0 < D.c := Nat.cast_pos.2 (card_pos.2 ⟨1, D.memG.2 fun _ => rfl⟩)
lemma onG {σ τ} (a : σ ∈ D.G) (b : τ ∈ D.G) (i) : ip μw (D.φ (σ i)) (D.φ (τ i)) = if σ i = τ i then 1 else 0 :=
  D.orth _ _ (by rw [D.memG.1 a, D.memG.1 b])
lemma two_perm {σ τ : Equiv.Perm (Fin N)} {k l} (h : ∀ i, i ≠ k → i ≠ l → σ i = τ i) : τ = σ ∨ τ = σ * Equiv.swap k l := by
  obtain ⟨a, ha⟩ := σ.surjective (τ k); obtain ⟨b, hb⟩ := σ.surjective (τ l)
  have i : ∀ x y, τ x = τ y → x = y := fun _ _ e => τ.injective e
  have ha' := h a; have hb' := h b
  by_cases e : a = k
  · left; ext1 x; grind
  · right; ext1 x; simp only [Equiv.Perm.mul_apply, Equiv.swap_apply_def]; grind
lemma one (a b) : ∑ k, ip (pm μw N) (D.Ψk k a) (D.Ψk k b) = D.c * ∑ k, ip μw (a k) (b k) := by
  simp only [Ψk, (ipB _).ss, ip_prd]; rw [sum_comm, c, ← nsmul_eq_mul, ← sum_const]
  --> ⊢ ∑ y ∈ D.G, ∑ x, ∑ x_1 ∈ D.G, (sg y * ∏ x_2, ip μw (if x_2 = x then a (y x_2) else D.φ (y x_2)) (if x_2 = x then b (x_1 x_2) else D.φ (x_1 x_2))) * sg x_1 = ∑ _x ∈ D.G, ∑ x, ip μw (a x) (b x)
  refine sum_congr rfl fun σ x => ?_
  --> σ : Equiv.Perm (Fin N);  x : σ ∈ D.G
  --> ⊢ ∑ x, ∑ x_1 ∈ D.G, (sg σ * ∏ x_2, ip μw (if x_2 = x then a (σ x_2) else D.φ (σ x_2)) …) * sg x_1 = ∑ x, ip μw (a x) (b x)
  rw [← Equiv.sum_comp σ fun k => ip μw (a k) (b k)]; refine sc fun k => ?_
  --> k : Fin N
  --> ⊢ ∑ x ∈ D.G, (sg σ * ∏ x_1, ip μw (if x_1 = k then a (σ x_1) else D.φ (σ x_1)) (if x_1 = k then b (x x_1) else D.φ (x x_1))) * sg x = ip μw (a (σ k)) (b (σ k))
  rw [sum_eq_single_of_mem σ x, mul_right_comm, sg_sq, prod_eq_single_of_mem k (mem_univ _)]
  --> ⊢ 1 * ip μw (if k = k then a (σ k) else D.φ (σ k)) (if k = k then b (σ k) else D.φ (σ k)) = ip μw (a (σ k)) (b (σ k))
  · simp
  --> ⊢ ∀ b_1 ∈ univ, b_1 ≠ k → ip μw (if b_1 = k then a (σ b_1) else D.φ (σ b_1)) (if b_1 = k then b (σ b_1) else D.φ (σ b_1)) = 1
  · intro i _ n; /-> i : Fin N;  a✝ : i ∈ univ;  n : i ≠ k  ⊢ ip μw (if i = k then a (σ i) else D.φ (σ i)) (if i = k then b (σ i) else D.φ (σ i)) = 1 -/ simp [n, D.onG x x]
  --> ⊢ ∀ b_1 ∈ D.G, b_1 ≠ σ → (sg σ * ∏ x, ip μw (if x = k then a (σ x) else D.φ (σ x)) (if x = k then b (b_1 x) else D.φ (b_1 x))) * sg b_1 = 0
  · intro τ y n
    --> τ : Equiv.Perm (Fin N);  y : τ ∈ D.G;  n : τ ≠ σ
    --> ⊢ (sg σ * ∏ x, ip μw (if x = k then a (σ x) else D.φ (σ x)) (if x = k then b (τ x) else D.φ (τ x))) * sg τ = 0
    obtain ⟨i, p, q⟩ : ∃ i, i ≠ k ∧ σ i ≠ τ i := by
      by_contra! h; rcases two_perm (l := k) fun i p _ => h i p with e | e; /-> h : ∀ (i : Fin N), i ≠ k → σ i = τ i;  e : τ = σ  ⊢ False -/ exacts [n e, n (by rw [e]; ext; /-> e : τ = σ * Equiv.swap k k  ⊢ ↑((σ * Equiv.swap k k) x✝) = ↑(σ x✝) -/ simp)]
    rw [prod_eq_zero (mem_univ i) (by simp [p, q, D.onG x y])]; /-> ⊢ sg σ * 0 * sg τ = 0 -/ ring
lemma Ψk_ap (k a X) : FN (D.Ψk k a) X = ∑ σ ∈ D.G, sg σ * (fn (a (σ k)) (X k) * ∏ i ∈ univ.erase k, fn (D.φ (σ i)) (X i)) := by
  simp only [FN, Ψk, BoundedContinuousFunction.sum_apply, BoundedContinuousFunction.coe_smul, smul_eq_mul, prd_ap, sum_mul, mul_assoc, ← prod_mul_distrib]
  --> ⊢ ∑ x ∈ D.G, sg x * ∏ x_1, (if x_1 = k then a (x x_1) else D.φ (x x_1)) (X x_1) * wt (X x_1) = …
  refine sc fun σ => ?_
  --> σ : Equiv.Perm (Fin N)  ⊢ sg σ * ∏ x, (if x = k then a (σ x) else D.φ (σ x)) (X x) * wt (X x) = …
  rw [← mul_prod_erase _ _ (mem_univ k), prod_congr rfl fun i h => by rw [if_neg (ne_of_mem_erase h)], if_pos rfl]; /-> ⊢ sg σ * ((a (σ k)) (X k) * wt (X k) * ∏ i ∈ univ.erase k, (D.φ (σ i)) (X i) * wt (X i)) = … -/ rfl
lemma Ψk_φ (k) : D.Ψk k D.φ = D.Ψ := by simp only [Ψk, ite_self, Ψ]
lemma pot (m) : ∑ k, ip (pm μw N) (At k m * D.Ψ) D.Ψ = D.c * ∑ k, ip μw (m * D.φ k) (D.φ k) := by
  rw [← D.one]; refine sc fun k => ?_; rw [Ψk_φ]; congr 1; ext X
  --> k : Fin N;  X : Fin N → Space  ⊢ ((At k) m * D.Ψ) X = (D.Ψk k fun k => m * D.φ k) X
  refine mul_right_cancel₀ (prod_pos (s := univ) fun i _ => wt_pos (X i)).ne' ?_
  --> ⊢ ((At k) m * D.Ψ) X * ∏ i, wt (X i) = (D.Ψk k fun k => m * D.φ k) X * ∏ i, wt (X i)
  refine (mul_assoc (m (X k)) _ _).trans ?_; change _ * FN D.Ψ X = FN _ X
  --> ⊢ m (X k) * FN D.Ψ X = FN (D.Ψk k fun k => m * D.φ k) X
  rw [← D.Ψk_φ k]; simp only [Ψk_ap, fn_mul]; /-> ⊢ m (X k) * ∑ σ ∈ D.G, sg σ * (fn (D.φ (σ k)) (X k) * ∏ i ∈ univ.erase k, fn (D.φ (σ i)) (X i)) = ∑ x ∈ D.G, sg x * (m (X k) * fn (D.φ (x k)) (X k) * ∏ i ∈ univ.erase k, fn (D.φ (x i)) (X i)) -/ sums
lemma pair (m) : ∑ k, ∑ l ∈ univ.erase k, ip (pm μw N) (At2 k l m * D.Ψ) D.Ψ = D.c * ∑ k, ∑ l,
    (In (μw.prod μw) (m * tp (D.φ k * D.φ k) (D.φ l * D.φ l)) - if D.sp k = D.sp l then In (μw.prod μw) (m * tp (D.φ k * D.φ l) (D.φ l * D.φ k)) else 0) := by
  rw [c, ← nsmul_eq_mul, ← sum_const]
  --> ⊢ … = ∑ _x ∈ D.G, …
  simp only [Ψ, mul_sum, mul_smul_comm, (ipB _).ss]; rw [rot3]
  --> ⊢ ∑ c ∈ D.G, ∑ a, ∑ b ∈ univ.erase a, ∑ j ∈ D.G, sg c * ip (pm μw N) ((At2 a b) m * prd fun i => D.φ (c i)) (prd fun i => D.φ (j i)) * sg j = …
  refine sum_congr rfl fun σ x => ?_
  --> σ : Equiv.Perm (Fin N);  x : σ ∈ D.G
  --> ⊢ ∑ a, ∑ b ∈ univ.erase a, ∑ j ∈ D.G, sg σ * ip (pm μw N) ((At2 a b) m * prd fun i => D.φ (σ i)) (prd fun i => D.φ (j i)) * sg j = …
  refine Fintype.sum_equiv σ _ _ fun k => ?_
  --> k : Fin N
  --> ⊢ ∑ b ∈ univ.erase k, ∑ j ∈ D.G, sg σ * ip (pm μw N) ((At2 k b) m * prd fun i => D.φ (σ i)) (prd fun i => D.φ (j i)) * sg j = ∑ l, ((In (μw.prod μw)) (m * tp (D.φ (σ k) * D.φ (σ k)) (D.φ l * D.φ l)) - if D.sp (σ k) = D.sp l then (In (μw.prod μw)) (m * tp (D.φ (σ k) * D.φ l) (D.φ l * D.φ (σ k))) else 0)
  rw [← Equiv.sum_comp σ]
  --> ⊢ … = ∑ i, ((In (μw.prod μw)) (m * tp (D.φ (σ k) * D.φ (σ k)) (D.φ (σ i) * D.φ (σ i))) - if D.sp (σ k) = D.sp (σ i) then (In (μw.prod μw)) (m * tp (D.φ (σ k) * D.φ (σ i)) (D.φ (σ i) * D.φ (σ k))) else 0)
  rw [← sum_erase univ (a := k) (by simp)]; refine sum_congr rfl fun l n => ?_
  --> l : Fin N;  n : l ∈ univ.erase k
  --> ⊢ ∑ j ∈ D.G, sg σ * ip (pm μw N) ((At2 k l) m * prd fun i => D.φ (σ i)) (prd fun i => D.φ (j i)) * sg j = (In (μw.prod μw)) (m * tp (D.φ (σ k) * D.φ (σ k)) (D.φ (σ l) * D.φ (σ l))) - if D.sp (σ k) = D.sp (σ l) then (In (μw.prod μw)) (m * tp (D.φ (σ k) * D.φ (σ l)) (D.φ (σ l) * D.φ (σ k))) else 0
  have n := ne_of_mem_erase n
  --> n : l ≠ k
  simp only [ip_prd2 n, D.memG.1 x]
  --> ⊢ ∑ x ∈ D.G, sg σ * ((In (μw.prod μw)) (m * tp (D.φ (σ k) * D.φ (x k)) (D.φ (σ l) * D.φ (x l))) * ∏ x_1, if x_1 = k ∨ x_1 = l then 1 else ip μw (D.φ (σ x_1)) (D.φ (x x_1))) * sg x = … - if D.sp k = D.sp l then … else 0
  have ne : σ * Equiv.swap k l ≠ σ := by simp [n.symm]
  rw [sum_congr rfl (g := fun τ => (if τ = σ then In (μw.prod μw) (m * tp (D.φ (σ k) * D.φ (σ k)) (D.φ (σ l) * D.φ (σ l))) else 0)
    - if τ = σ * Equiv.swap k l then In (μw.prod μw) (m * tp (D.φ (σ k) * D.φ (σ l)) (D.φ (σ l) * D.φ (σ k))) else 0)]
  --> ⊢ ∑ τ ∈ D.G, ((if τ = σ then … else 0) - if τ = σ * Equiv.swap k l then … else 0) = (In (μw.prod μw)) (m * tp (D.φ (σ k) * D.φ (σ k)) (D.φ (σ l) * D.φ (σ l))) - if D.sp k = D.sp l then (In (μw.prod μw)) (m * tp (D.φ (σ k) * D.φ (σ l)) (D.φ (σ l) * D.φ (σ k))) else 0
  · simp only [sum_sub_distrib, sum_ite_eq', x, if_true, D.swapG x]
  --> ⊢ ∀ x ∈ D.G, … = (if x = σ then … else 0) - if x = σ * Equiv.swap k l then … else 0
  intro τ y; simp only [D.onG x y]
  --> τ : Equiv.Perm (Fin N);  y : τ ∈ D.G
  --> ⊢ sg σ * ((In (μw.prod μw)) (m * tp (D.φ (σ k) * D.φ (τ k)) (D.φ (σ l) * D.φ (τ l))) * ∏ x, if x = k ∨ x = l then 1 else if σ x = τ x then 1 else 0) * sg τ = (if τ = σ then … else 0) - if τ = σ * Equiv.swap k l then … else 0
  by_cases h : ∀ i, i ≠ k → i ≠ l → σ i = τ i
  --> h : ∀ (i : Fin N), i ≠ k → i ≠ l → σ i = τ i
  · rw [prod_eq_one (by grind), mul_right_comm]
    --> ⊢ sg σ * sg τ * (… * 1) = …
    rcases two_perm h with rfl | rfl
    --> x : τ ∈ D.G;  ne : τ * Equiv.swap k l ≠ τ;  h : ∀ (i : Fin N), i ≠ k → i ≠ l → τ i = τ i
    --> ⊢ sg τ * sg τ * ((In (μw.prod μw)) (m * tp (D.φ (τ k) * D.φ (τ k)) (D.φ (τ l) * D.φ (τ l))) * 1) = (if τ = τ then (In (μw.prod μw)) (m * tp (D.φ (τ k) * D.φ (τ k)) (D.φ (τ l) * D.φ (τ l))) else 0) - if τ = τ * Equiv.swap k l then (In (μw.prod μw)) (m * tp (D.φ (τ k) * D.φ (τ l)) (D.φ (τ l) * D.φ (τ k))) else 0
    · rw [if_pos rfl, if_neg ne.symm, sg_sq]; /-> ⊢ 1 * ((In (μw.prod μw)) (m * tp (D.φ (τ k) * D.φ (τ k)) (D.φ (τ l) * D.φ (τ l))) * 1) = (In (μw.prod μw)) (m * tp (D.φ (τ k) * D.φ (τ k)) (D.φ (τ l) * D.φ (τ l))) - 0 -/ ring
    --> y : σ * Equiv.swap k l ∈ D.G;  h : ∀ (i : Fin N), i ≠ k → i ≠ l → σ i = (σ * Equiv.swap k l) i
    --> ⊢ sg σ * sg (σ * Equiv.swap k l) * ((In (μw.prod μw)) (m * tp (D.φ (σ k) * D.φ ((σ * Equiv.swap k l) k)) (D.φ (σ l) * D.φ ((σ * Equiv.swap k l) l))) * 1) = (if σ * Equiv.swap k l = σ then … else 0) - if σ * Equiv.swap k l = σ * Equiv.swap k l then … else 0
    · rw [if_pos rfl, if_neg ne, sg_swap _ n.symm, mul_neg, sg_sq]; /-> ⊢ -1 * … = 0 - … -/ simp
  --> h : ¬∀ (i : Fin N), i ≠ k → i ≠ l → σ i = τ i
  · rw [if_neg, if_neg]
    --> ⊢ sg σ * ((In (μw.prod μw)) (m * tp (D.φ (σ k) * D.φ (τ k)) (D.φ (σ l) * D.φ (τ l))) * ∏ x, if x = k ∨ x = l then 1 else if σ x = τ x then 1 else 0) * sg τ = 0 - 0
    · push Not at h; obtain ⟨i, a, b, c⟩ := h; rw [prod_eq_zero (mem_univ i) (by simp [a, b, c])]; /-> i : Fin N;  a : i ≠ k;  b : i ≠ l;  c : σ i ≠ τ i  ⊢ sg σ * ((In (μw.prod μw)) (m * tp (D.φ (σ k) * D.φ (τ k)) (D.φ (σ l) * D.φ (τ l))) * 0) * sg τ = 0 - 0 -/ ring
    --> ⊢ ¬τ = σ * Equiv.swap k l
    · rintro rfl; /-> y : σ * Equiv.swap k l ∈ D.G;  h : ¬∀ (i : Fin N), i ≠ k → i ≠ l → σ i = (σ * Equiv.swap k l) i  ⊢ False -/ exact h fun i a b => by simp [Equiv.swap_apply_of_ne_of_ne a b]
    --> ⊢ ¬τ = σ
    · rintro rfl; /-> x : τ ∈ D.G;  ne : τ * Equiv.swap k l ≠ τ;  h : ¬∀ (i : Fin N), i ≠ k → i ≠ l → τ i = τ i  ⊢ False -/ exact h fun _ _ _ => rfl
lemma Ψ_ap (X) : FN D.Ψ X = ∑ σ ∈ D.G, sg σ * ∏ i, fn (D.φ (σ i)) (X i) := by
  simp only [FN, Ψ, BoundedContinuousFunction.sum_apply, BoundedContinuousFunction.coe_smul, smul_eq_mul, prd_ap, sum_mul, mul_assoc, ← prod_mul_distrib, fn]
lemma anti {k l} (n : k ≠ l) (h : D.sp k = D.sp l) (X) : FN D.Ψ (X ∘ Equiv.swap k l) = -FN D.Ψ X := by
  simp only [Ψ_ap, ← sum_neg_distrib]
  --> ⊢ ∑ σ ∈ D.G, sg σ * ∏ i, fn (D.φ (σ i)) ((X ∘ ⇑(Equiv.swap k l)) i) = ∑ x ∈ D.G, -(sg x * ∏ i, fn (D.φ (x i)) (X i))
  refine sum_nbij' (· * Equiv.swap k l) (· * Equiv.swap k l) (fun σ x => (D.swapG x).2 h) (fun σ x => (D.swapG x).2 h) (by simp) (by simp) fun σ _ => ?_
  --> σ : Equiv.Perm (Fin N);  x✝ : σ ∈ D.G
  --> ⊢ … = -(sg (σ * Equiv.swap k l) * ∏ i, fn (D.φ ((σ * Equiv.swap k l) i)) (X i))
  rw [sg_swap _ n, ← Equiv.prod_comp (Equiv.swap k l)]; /-> ⊢ sg σ * ∏ i, fn (D.φ (σ ((Equiv.swap k l) i))) ((X ∘ ⇑(Equiv.swap k l)) ((Equiv.swap k l) i)) = -(-sg σ * …) -/ simp
lemma der (u : Fin N → Fin 3 → 𝓑) (h : ∀ a, (D.φ a, u a) ∈ HD) (k d X) :
    HasLineDerivAt ℝ (FN D.Ψ) (FN (D.Ψk k (u · d)) X) X (Pi.single k (EuclideanSpace.single d 1)) := by
  have := line_up X k (X k); rw [update_eq_self] at this
  --> this : ∀ (t : ℝ) (e : Space), X + t • Pi.single k e = update X k (X k + t • e)
  simp only [HasLineDerivAt, this, ← D.Ψk_φ k, Ψk_ap, update_self]
  --> ⊢ HasDerivAt (fun t => ∑ x ∈ D.G, sg x * (fn (D.φ (x k)) (X k + t • EuclideanSpace.single d 1) * ∏ i ∈ univ.erase k, fn (D.φ (x i)) (update X k (X k + t • EuclideanSpace.single d 1) i))) (∑ σ ∈ D.G, sg σ * (fn (u (σ k) d) (X k) * ∏ i ∈ univ.erase k, fn (D.φ (σ i)) (X i))) 0
  refine HasDerivAt.fun_sum fun σ _ => HasDerivAt.const_mul _ ?_
  --> σ : Equiv.Perm (Fin N);  x✝ : σ ∈ D.G
  --> ⊢ HasDerivAt (fun t => fn (D.φ (σ k)) … * ∏ i ∈ univ.erase k, fn (D.φ (σ i)) …) … 0
  have e (y) : ∏ i ∈ univ.erase k, fn (D.φ (σ i)) (update X k y i) = ∏ i ∈ univ.erase k, fn (D.φ (σ i)) (X i) :=
    prod_congr rfl fun i h => by rw [update_of_ne (ne_of_mem_erase h)]
  simp only [e]; /-> ⊢ HasDerivAt (fun t => … * …) (fn (u (σ k) d) (X k) * ∏ i ∈ univ.erase k, fn (D.φ (σ i)) (X i)) 0 -/ exact HasDerivAt.mul_const (h _ d _) _
end Det
structure CI (F : ℝ → (Fin N → Space) → ℝ) : Prop where
  i : ∀ t, Integrable (F t)
  c : Continuous fun t => ∫ X, F t X
lemma CI.add {F G : ℝ → (Fin N → Space) → ℝ} (a : CI F) (b : CI G) : CI fun t X => F t X + G t X :=
  ⟨fun t => (a.1 t).add (b.1 t), by simp only [integral_add (a.1 _) (b.1 _)]; /-> ⊢ Continuous fun t => ∫ (a : Fin N → Space), F t a ∂volume + ∫ (a : Fin N → Space), G t a ∂volume -/ exact a.2.add b.2⟩
lemma CI.sum {ι} [Fintype ι] {F : ι → ℝ → (Fin N → Space) → ℝ} (a : ∀ i, CI (F i)) : CI fun t X => ∑ i, F i t X :=
  ⟨fun t => integrable_finset_sum _ fun i _ => (a i).1 t, by
    --> ⊢ Continuous fun t => ∫ (X : Fin N → Space), ∑ i, F i t X
    simp only [fun t => integral_finset_sum univ fun i _ => (a i).1 t]; /-> ⊢ Continuous fun t => ∑ i, ∫ (a : Fin N → Space), F i t a ∂volume -/ exact continuous_finset_sum _ fun i _ => (a i).2⟩
lemma CI.mul {F : ℝ → (Fin N → Space) → ℝ} (a : CI F) : CI fun t X => t * F t X :=
  ⟨fun t => (a.1 t).const_mul t, by simp only [integral_const_mul]; /-> ⊢ Continuous fun t => t * ∫ (a : Fin N → Space), F t a -/ exact continuous_id.mul a.2⟩
lemma CI.of {F G : ℝ → (Fin N → Space) → ℝ} (a : CI F) (h : ∀ t X, F t X = G t X) : CI G := funext₂ h ▸ a
lemma CI.base {m f : (Fin N → Space) → ℝ} (c : Continuous m) (k : HasCompactSupport m) (i : Integrable f) : CI fun t X => m (t • X) * f X := by
  obtain ⟨M, h⟩ := c.bounded_above_of_compact_support k
  --> M : ℝ;  h : ∀ (x : Fin N → Space), ‖m x‖ ≤ M
  have j (t : ℝ) : Integrable fun X => m (t • X) * f X := i.bdd_mul (Continuous.aestronglyMeasurable (by fun_prop)) (.of_forall fun _ => h _)
  exact ⟨j, continuous_of_dominated (fun t => (j t).1) (fun t => .of_forall fun X => by grw [norm_mul, h]) (i.norm.const_mul M) (.of_forall fun X => by fun_prop)⟩
lemma cutoff (up L) {ψ : (Fin N → Space) → ℝ} (sm : ContDiff ℝ (⊤ : ℕ∞) ψ) (pa : Pauli up ψ) {c T V U} (hc : 0 < c)
    (h0 : HasI volume (fun X => ψ X ^ 2) c)
    (h1 : ∀ k d, Integrable fun X => ψ X * fderiv ℝ ψ X (Pi.single k (EuclideanSpace.single d 1)))
    (h2 : ∀ k d, Integrable fun X => fderiv ℝ ψ X (Pi.single k (EuclideanSpace.single d 1)) ^ 2)
    (hT : HasI volume (kinetic (fun _ => 1) ψ) T) (hV : HasI volume (fun X => (molecule N up L).potential X * ψ X ^ 2) V)
    (lt : T + V < U * c) : ∃ φ, (molecule N up L).IsState φ ∧ (molecule N up L).energy φ < U := by
  obtain ⟨b, bs, bc, b0, bp⟩ : ∃ b : (Fin N → Space) → ℝ, ContDiff ℝ (⊤ : ℕ∞) b ∧ HasCompactSupport b ∧ b 0 = 1 ∧ ∀ X (σ : Equiv.Perm (Fin N)), b (X ∘ σ) = b X := by
    let f : ContDiffBump (0 : Space) := ⟨1, 2, one_pos, one_lt_two⟩
    refine ⟨fun X => ∏ i, f (X i), contDiff_prod fun i _ => f.contDiff.comp (contDiff_apply ℝ _ i),
      .intro (isCompact_closedBall 0 2) fun X h => ?_, prod_eq_one fun _ _ => f.one_of_mem_closedBall (by simp [f]), fun X σ => Equiv.prod_comp σ fun i => f (X i)⟩
    --> X : Fin N → Space;  h : X ∉ Metric.closedBall 0 2  ⊢ ∏ i, ↑f (X i) = 0
    rw [mem_closedBall_zero_iff, pi_norm_le_iff_of_nonneg zero_le_two] at h; push Not at h; obtain ⟨i, h⟩ := h
    --> i : Fin N;  h : 2 < ‖X i‖
    exact prod_eq_zero (mem_univ i) (f.zero_of_le_dist (by simpa using h.le))
  let φ (t : ℝ) (X) := b (t • X) * ψ X
  have φs (t) : ContDiff ℝ (⊤ : ℕ∞) (φ t) := (bs.comp (contDiff_const_smul t)).mul sm
  have d (t X e) : fderiv ℝ (φ t) X e = b (t • X) * fderiv ℝ ψ X e + ψ X * (t * fderiv ℝ b (t • X) e) := by
    have : HasFDerivAt (φ t) _ X := (((bs.differentiable (by simp) (t • X)).hasFDerivAt.comp X ((hasFDerivAt_id (𝕜 := ℝ) X).const_smul t)).mul (sm.differentiable (by simp) X).hasFDerivAt)
    --> this : HasFDerivAt (φ t) ((b ∘ HSMul.hSMul t) X • fderiv ℝ ψ X + ψ X • fderiv ℝ b (t • X) ∘SL (t • ContinuousLinearMap.id ℝ (Fin N → Space))) X
    rw [this.fderiv]; /-> ⊢ ((b ∘ HSMul.hSMul t) X • fderiv ℝ ψ X + ψ X • fderiv ℝ b (t • X) ∘SL (t • ContinuousLinearMap.id ℝ (Fin N → Space))) e = … -/ simp
  have c1 := bs.continuous
  --> c1 : Continuous b
  have n : CI fun t X => φ t X ^ 2 := (CI.base (c1.mul c1) bc.mul_right h0.1).of fun t X => by simp [φ]; /-> t : ℝ;  X : Fin N → Space  ⊢ b (t • X) * b (t • X) * ψ X ^ 2 = (b (t • X) * ψ X) ^ 2 -/ ring
  have e : CI fun t X => kinetic (fun _ => 1) (φ t) X + (molecule N up L).potential X * φ t X ^ 2 := by
    refine CI.add (CI.sum fun k => CI.sum fun j => ?_) ((CI.base (c1.mul c1) bc.mul_right hV.1).of fun t X => by simp [φ]; /-> t : ℝ;  X : Fin N → Space  ⊢ b (t • X) * b (t • X) * ((molecule N up L).potential X * ψ X ^ 2) = (molecule N up L).potential X * (b (t • X) * ψ X) ^ 2 -/ ring)
    --> k : Fin N;  j : Fin 3
    --> ⊢ CI fun t X => (fderiv ℝ (φ t) X) (Pi.single k (EuclideanSpace.single j 1)) ^ 2 / (2 * (fun x => 1) k)
    have c2 := (bs.continuous_fderiv (by simp)).clm_apply (continuous_const (y := Pi.single k (EuclideanSpace.single j (1:ℝ))))
    --> c2 : Continuous fun x => (fderiv ℝ b x) (Pi.single k (EuclideanSpace.single j 1))
    exact (((CI.base (c1.mul c1) bc.mul_right ((h2 k j).div_const 2)).add (CI.base (c1.mul c2) bc.mul_right (h1 k j)).mul).add
      (CI.base (c2.mul c2) (bc.fderiv_apply ℝ _).mul_right (h0.1.div_const 2)).mul.mul).of fun t X => by simp only [d, Pi.mul_apply]; /-> t : ℝ;  X : Fin N → Space  ⊢ (long) -/ ring
  --> e : CI fun t X => kinetic (fun x => 1) (φ t) X + (molecule N up L).potential X * φ t X ^ 2
  have z : φ 0 = ψ := by ext; /-> x✝ : Fin N → Space  ⊢ φ 0 x✝ = ψ x✝ -/ simp [φ, b0]
  obtain ⟨t, ⟨p, q⟩, t0⟩ := ((((continuous_const (y := (0:ℝ))).continuousAt.eventually_lt (x₀ := (0:ℝ)) n.2.continuousAt (by rw [z, h0.2]; exact hc)).and
    (e.2.continuousAt.eventually_lt (n.2.const_mul U).continuousAt (by rw [z, h0.2, (hT.add hV).2]; exact lt))).filter_mono
      (nhdsWithin_le_nhds (s := Set.Ioi 0)) |>.and self_mem_nhdsWithin).exists
  --> t : ℝ;  t0 : 0 < t;  p : 0 < ∫ (X : Fin N → Space), φ t X ^ 2
  --> q : ∫ (X : Fin N → Space), kinetic (fun x => 1) (φ t) X + (molecule N up L).potential X * φ t X ^ 2 < U * ∫ (X : Fin N → Space), φ t X ^ 2
  have cs : HasCompactSupport (φ t) := (bc.comp_smul (ne_of_gt t0)).mul_right
  have an : Pauli up (φ t) := fun i j x y X => by
    --> i j : Fin N;  x : i ≠ j;  y : ↑i < up ↔ ↑j < up;  X : Fin N → Space
    --> ⊢ φ t (X ∘ ⇑(Equiv.swap i j)) = -φ t X
    simp only [φ, pa i j x y]; rw [show t • (X ∘ Equiv.swap i j) = (t • X) ∘ Equiv.swap i j from rfl, bp]; /-> ⊢ b (t • X) * -ψ X = -(b (t • X) * ψ X) -/ ring
  have s := φs t
  --> s : ContDiff ℝ (↑⊤) (φ t)
  generalize φ t = f at *
  --> f : (Fin N → Space) → ℝ;  p : 0 < ∫ (X : Fin N → Space), f X ^ 2
  --> q : ∫ (X : Fin N → Space), kinetic (fun x => 1) f X + (molecule N up L).potential X * f X ^ 2 < U * ∫ (X : Fin N → Space), f X ^ 2
  --> cs : HasCompactSupport f;  an : Pauli up f;  s : ContDiff ℝ (↑⊤) f
  generalize hm : ∫ X, f X ^ 2 = m at p q
  --> m : ℝ;  hm : ∫ (X : Fin N → Space), f X ^ 2 = m;  p : 0 < m
  --> q : ∫ (X : Fin N → Space), kinetic (fun x => 1) f X + (molecule N up L).potential X * f X ^ 2 < U * m
  have r : (√m)⁻¹ ^ 2 = m⁻¹ := by rw [inv_pow, sq_sqrt p.le]
  refine ⟨fun X => (√m)⁻¹ * f X, ⟨contDiff_const.mul s, cs.mul_left, fun i j x y X => by simp only [an i j x y]; ring, ?_⟩, ?_⟩
  --> ⊢ ∫ (x : Fin N → Space), (fun X => (√m)⁻¹ * f X) x ^ 2 = 1
  · simp only [mul_pow, r, integral_const_mul, hm, inv_mul_cancel₀ p.ne']
  --> ⊢ ((molecule N up L).energy fun X => (√m)⁻¹ * f X) < U
  refine lt_of_eq_of_lt ?_ ((inv_mul_lt_iff₀' p).2 q)
  --> ⊢ … = m⁻¹ * ∫ (X : Fin N → Space), kinetic (fun x => 1) f X + (molecule N up L).potential X * f X ^ 2
  rw [← integral_const_mul, Particles.energy]; congr 1; ext X
  --> X : Fin N → Space
  --> ⊢ kinetic (molecule N up L).mass (fun X => (√m)⁻¹ * f X) X + (molecule N up L).potential X * ((√m)⁻¹ * f X) ^ 2 = m⁻¹ * (kinetic (fun x => 1) f X + …)
  simp only [kinetic, fderiv_const_mul (s.differentiable (by simp) X), ContinuousLinearMap.smul_apply, smul_eq_mul, mul_pow, r, mul_add, molecule]
  --> ⊢ ∑ x, ∑ k, m⁻¹ * (fderiv ℝ f X) (Pi.single x (EuclideanSpace.single k 1)) ^ 2 / (2 * 1) + (coulomb L X + nuclearRepulsion L) * (m⁻¹ * f X ^ 2) = m⁻¹ * ∑ x, ∑ x_1, (fderiv ℝ f X) (Pi.single x (EuclideanSpace.single x_1 1)) ^ 2 / (2 * 1) + m⁻¹ * ((coulomb L X + nuclearRepulsion L) * f X ^ 2)
  congr 1 <;> sums
end Sol

namespace Sol

open Real Numerics
lemma ea_pos (i) : 0 < ea i := by unfold ea; split_ifs with h; /-> h : 0 < pa i  ⊢ 0 < pa i -/ exacts [h, one_pos]
lemma ea_ex (i d) : ea i * ex i d = eb i d := mul_div_cancel₀ _ (ea_pos i).ne'
def pg (i : ℕ) : Space → ℝ := gs (ea i) (ex i)
def PV (i : ℕ) : 𝓑 := Gv (ea i) (ex i)
def PM (i : ℕ) : 𝓑 := Mg (ea i) (ex i)
def PG (i : ℕ) : H1 := GH (ea i) (ex i)
lemma PG1 (i) : (PG i).1 = PV i := rfl
lemma PG_mem (i) : PG i ∈ HD := GH_mem (ea_pos i) _
lemma PV_fn (i x) : fn (PV i) x = pg i x := Gv_fn (ea_pos i) _ _
lemma PM_ap (i x) : PM i x = pg i x := Mg_ap (ea_pos i) _ _
lemma So_eq (i j) : ip μw (PV i) (PV j) = So i j := ip_Gv (ea_pos i) (ea_pos j) _ _
lemma So_symm (i j) : So i j = So j i := by rw [← So_eq, (ipB _).symm, So_eq]
lemma Ki_eq (i j) : KK (PG i) (PG j) = 2 * Ki i j := KK_GH (ea_pos i) (ea_pos j) _ _
lemma kp_eq (i j) : kp i j = kf (ea i) (ea j) (r2 (ex i) (ex j)) := rfl
lemma kp_pos (i j) : 0 < kp i j := exp_pos _
lemma kp_symm (i j) : kp i j = kp j i := by simp only [kp_eq, kf, r2_symm (ex i), mul_comm (ea i), add_comm (ea i)]
lemma isp_pg {i j k} (h : isp i j k = 1) (x) : pg i x * pg j x = kp i j * pg k x := by
  obtain ⟨a, b0, b1, b2⟩ : _ ∧ _ ∧ _ ∧ _ := by simpa [isp] using h
  --> a : ea k = ea i + ea j;  b0 : eb k 0 = eb i 0 + eb j 0;  b1 : eb k 1 = eb i 1 + eb j 1
  --> b2 : eb k 2 = eb i 2 + eb j 2
  rw [pg, pg, gs_mul (add_pos (ea_pos i) (ea_pos j)).ne', kp_eq]; congr 1
  --> ⊢ gs (ea i + ea j) (mid (ea i) (ex i) (ea j) (ex j)) x = pg k x
  simp only [pg, gs, r2, mid, ea_ex]; /-> ⊢ rexp (-(ea i + ea j) * ((co x 0 - (eb i 0 + eb j 0) / (ea i + ea j)) ^ 2 + (co x 1 - (eb i 1 + eb j 1) / (ea i + ea j)) ^ 2 + (co x 2 - (eb i 2 + eb j 2) / (ea i + ea j)) ^ 2)) = rexp (-ea k * ((co x 0 - ex k 0) ^ 2 + (co x 1 - ex k 1) ^ 2 + (co x 2 - ex k 2) ^ 2)) -/ simp only [ex, a, b0, b1, b2]
lemma isp_PV {i j k} (h : isp i j k = 1) : PM i * PV j = kp i j • PV k :=
  fn_ext fun x => by simp only [fn_mul, fn_smul, PV_fn, PM_ap, isp_pg h]
lemma isp_ap {i j k} (h : isp i j k = 1) (x) : PM i x * PV j x = kp i j * PV k x := congrArg (· x) (isp_PV h)
lemma Wn_eq {v s} (h : 0 < v) (k : 0 ≤ s) : Wn v s = W v s := by
  have p := sqrt_pos.2 h
  --> p : 0 < √v
  unfold Wn W PI; split_ifs with c
  --> c : s < 1e-6  ⊢ 2 / √π / √v * boys 0 (s / v) = 2 / √π * ∫ (t : ℝ) in 0..(√v)⁻¹, rexp (-s * t ^ 2)
  · have := intervalIntegral.mul_integral_comp_mul_left (f := fun t => exp (-s * t ^ 2)) (a := 0) (b := 1) (c := (√v)⁻¹)
    --> this : (√v)⁻¹ * ∫ (x : ℝ) in 0..1, rexp (-s * ((√v)⁻¹ * x) ^ 2) = ∫ (x : ℝ) in (√v)⁻¹ * 0..(√v)⁻¹ * 1, rexp (-s * x ^ 2)
    rw [mul_zero, mul_one] at this; rw [← this, div_eq_mul_inv _ √v, mul_assoc, boys]; congr 3; ext t
    --> this : (√v)⁻¹ * ∫ (x : ℝ) in 0..1, rexp (-s * ((√v)⁻¹ * x) ^ 2) = ∫ (x : ℝ) in 0..(√v)⁻¹, rexp (-s * x ^ 2)
    --> t : ℝ  ⊢ t ^ (2 * 0) * rexp (-(s / v) * t ^ 2) = rexp (-s * ((√v)⁻¹ * t) ^ 2)
    simp [mul_pow, sq_sqrt h.le]; /-> ⊢ s / v * t ^ 2 = s * (v⁻¹ * t ^ 2) -/ ring
  --> c : ¬s < 1e-6  ⊢ erf √(s / v) / √s = 2 / √π * ∫ (t : ℝ) in 0..(√v)⁻¹, rexp (-s * t ^ 2)
  · have q : 0 < √s := sqrt_pos.2 (lt_of_lt_of_le (by norm_num) (not_lt.1 c))
    have := intervalIntegral.mul_integral_comp_mul_left (f := fun t => exp (-t ^ 2)) (a := 0) (b := (√v)⁻¹) (c := √s)
    --> this : √s * ∫ (x : ℝ) in 0..(√v)⁻¹, rexp (-(√s * x) ^ 2) = ∫ (x : ℝ) in √s * 0..√s * (√v)⁻¹, rexp (-x ^ 2)
    rw [mul_zero] at this; rw [Numerics.erf, sqrt_div k, div_eq_mul_inv √s, ← this]; simp only [mul_pow, sq_sqrt k, neg_mul]
    --> this : √s * ∫ (x : ℝ) in 0..(√v)⁻¹, rexp (-(√s * x) ^ 2) = ∫ (x : ℝ) in 0..√s * (√v)⁻¹, rexp (-x ^ 2)
    --> ⊢ 2 / √π * (√s * ∫ (x : ℝ) in 0..(√v)⁻¹, rexp (-(s * x ^ 2))) / √s = 2 / √π * ∫ (t : ℝ) in 0..(√v)⁻¹, rexp (-(s * t ^ 2))
    rw [mul_div_assoc, mul_div_cancel_left₀ _ q.ne']
lemma W_r2 {v} (h : 0 < v) (R S) : W v (r2 R S) = Wn v (r2 R S) := (Wn_eq h (r2_pos _ _)).symm
lemma sum_dl {n a} (h : a < n) (f : ℕ → ℝ) : ∑ k ∈ range n, dl a k * f k = f a := by simp [dl, h]
lemma lc_dl {V} [AddCommGroup V] [Module ℝ V] {n a} (h : a < n) (f : ℕ → V) : lc n (dl a) f = f a := by simp [lc, dl, h]
lemma lc_lc {V} [AddCommGroup V] [Module ℝ V] (n m a) (b : ℕ → ℕ → ℝ) (f : ℕ → V) :
    lc m (fun i => ∑ k ∈ range n, a k * b k i) f = lc n a fun k => lc m (b k) f := by
  simp only [lc, sum_smul, smul_sum, mul_smul]; exact sum_comm
lemma sum_tri (n) (f : ℕ → ℕ → ℝ) (h : ∀ i j, f i j = f j i) :
    ∑ i ∈ range n, ∑ j ∈ range (i + 1), tw i j * f i j = ∑ i ∈ range n, ∑ j ∈ range n, f i j := …  -- left out, as it's much like another proof
lemma QF_tri (n) (M : ℕ → ℕ → ℝ) (h : ∀ i j, M i j = M j i) (x) : QF n (fun i j => if j ≤ i then tw i j * M i j else 0) x = QF n M x := by
  rw [QF, QF, ← sum_tri n (fun i j => x i * M i j * x j) fun i j => by rw [h i j]; /-> i j : ℕ  ⊢ x i * M j i * x j = x j * M j i * x i -/ ring]
  --> ⊢ ∑ i ∈ range n, ∑ j ∈ range n, (x i * if j ≤ i then tw i j * M i j else 0) * x j = ∑ i ∈ range n, ∑ j ∈ range (i + 1), tw i j * (x i * M i j * x j)
  refine sr fun i k => ?_
  --> i : ℕ;  k : i < n
  --> ⊢ ∑ j ∈ range n, (x i * if j ≤ i then tw i j * M i j else 0) * x j = ∑ j ∈ range (i + 1), tw i j * (x i * M i j * x j)
  rw [sum_cut (m := i + 1) k fun j _ c => by simp [show ¬ j ≤ i by omega]]
  --> ⊢ ∑ a ∈ range (i + 1), (x i * if a ≤ i then tw i a * M i a else 0) * x a = …
  exact sr fun j c => by simp only [Nat.le_of_lt_succ c, if_true]; /-> j : ℕ;  c : j < i + 1  ⊢ x i * (tw i j * M i j) * x j = tw i j * (x i * M i j * x j) -/ ring
lemma QF_add (n A B x) : QF n (fun i j => A i j + B i j) x = QF n A x + QF n B x := by simp only [QF, mul_add, add_mul, sum_add_distrib]
lemma QF_sub (n A B x) : QF n (fun i j => A i j - B i j) x = QF n A x - QF n B x := by simp only [QF, mul_sub, sub_mul, sum_sub_distrib]
lemma QF_mul (n) (c : ℝ) (B x) : QF n (fun i j => c * B i j) x = c * QF n B x := by unfold QF; sums
lemma QF_sum (n m) (B : ℕ → ℕ → ℕ → ℝ) (x) : QF n (fun i j => ∑ k ∈ range m, B k i j) x = ∑ k ∈ range m, QF n (B k) x := by unfold QF; sums
lemma QF_dl (n x) : QF n (fun i j => dl i j) x = ∑ i ∈ range n, x i * x i := sr fun i h => by simp [dl, h]
lemma scat {n k} (h : k < n) (c : ℝ) (f : ℕ → ℝ) : ∑ i ∈ range n, (if k = i then c else 0) * f i = c * f k := by simp [h]
lemma scat1 {n m} {k : ℕ → ℕ} (h : ∀ s < m, k s < n) (c f : ℕ → ℝ) :
    ∑ i ∈ range n, (∑ s ∈ range m, if k s = i then c s else 0) * f i = ∑ s ∈ range m, c s * f (k s) := by
  simp only [sum_mul]; rw [sum_comm]; exact sr fun s a => scat (h s a) ..
lemma scat2 {n m} {l : ℕ → ℕ} {k : ℕ → ℕ → ℕ} (h : ∀ j < m, ∀ s < l j, k j s < n) (c : ℕ → ℕ → ℝ) (f : ℕ → ℝ) :
    ∑ i ∈ range n, (∑ j ∈ range m, ∑ s ∈ range (l j), if k j s = i then c j s else 0) * f i = ∑ j ∈ range m, ∑ s ∈ range (l j), c j s * f (k j s) := by
  rw [sc fun _ => sum_mul .., sum_comm]; exact sr fun s a => scat1 (h s a) ..
lemma gram (F : Facts) {p} (hp : p < 11) (f : ℕ → 𝓑) (hf : ∀ i < gl p, ∀ j < gl p, ip μw (f i) (f j) = Sg p i j) :
    ∀ a < gn p, ∀ b < gn p, ip μw (lc (gl p) (GC p a) f) (lc (gl p) (GC p b) f) = if a = b then 1 else 0 := by
  have B := ipB μw
  --> B : Bil (ip μw)
  let v (k) := lc (gl p) (gv p k) f
  have vv (a b) : ip μw (v a) (v b) = GO p a b := (B.ss ..).trans (sr fun i x => sr fun j y => by rw [hf i x j y])
  let w (a) := lc (gn p) (GW p a) v
  have vw (a b) : ∑ l ∈ range (gn p), GW p b l * GO p a l = ip μw (v a) (w b) := by simp only [w, B.lcr, vv]
  have rc (a) (h : a < gn p) : w a = v a - lc a (fun b => ip μw (v a) (w b) / ip μw (v b) (w b)) w := by
    rw [← lc_lc, ← lc_dl h v]; simp only [← vw, lc_dl h]; rw [← lc_dl h v]; simp only [w, lc, ← sum_sub_distrib, ← sub_smul]
    --> ⊢ ∑ i ∈ range (gn p), GW p a i • v i = ∑ x ∈ range (gn p), (dl a x - ∑ x_1 ∈ range a, ((∑ l ∈ range (gn p), GW p x_1 l * GO p a l) / ∑ l ∈ range (gn p), GW p x_1 l * GO p x_1 l) * GW p x_1 x) • v x
    exact sc fun k => by rw [GW]
  have gc (a) : lc (gl p) (GC p a) f = (√(GN p a))⁻¹ • w a := by
    refine (lc_lc ..).trans ?_; simp only [w, lc, smul_sum (s := range (gn p)), smul_smul, inv_mul_eq_div]; /-> ⊢ ∑ i ∈ range (gn p), (GW p a i / √(GN p a)) • ∑ i_1 ∈ range (gl p), gv p i i_1 • f i_1 = ∑ x ∈ range (gn p), (GW p a x / √(GN p a)) • v x -/ rfl
  have gN (a) : ip μw (v a) (w a) = GN p a := (vw a a).symm
  clear_value w v
  have ww (a) (h : a < gn p) (o : ∀ b < a, ip μw (w a) (w b) = 0) : ip μw (w a) (w a) = GN p a := by
    nth_rw 1 [rc a h]; /-> ⊢ ip μw (v a - lc a (fun b => ip μw (v a) (w b) / ip μw (v b) (w b)) w) (w a) = GN p a -/ rw [B.subl, B.lcl, gN, sum_eq_zero fun b k => by rw [B.symm (w b), o b (mem_range.1 k), mul_zero], sub_zero]
  have o (a) : a < gn p → ∀ b < a, ip μw (w a) (w b) = 0 := by
    induction a using Nat.strong_induction_on with | _ a ih =>
    --> ih : ∀ m < a, m < gn p → ∀ b < m, ip μw (w m) (w b) = 0
    intro h b k
    --> h : a < gn p;  b : ℕ;  k : b < a
    rw [rc a h, B.subl, B.lcl, sum_eq_single_of_mem b (mem_range.2 k), ww b (k.trans h) (ih b k (k.trans h)), gN,
      div_mul_cancel₀ _ (F.gs p hp b (k.trans h)).ne', sub_self]
    --> ⊢ ∀ b_1 ∈ range a, b_1 ≠ b → ip μw (v a) (w b_1) / ip μw (v b_1) (w b_1) * ip μw (w b_1) (w b) = 0
    intro c x n; have x := mem_range.1 x
    --> c : ℕ;  x✝ : c ∈ range a;  n : c ≠ b;  x : c < a
    --> ⊢ ip μw (v a) (w c) / ip μw (v c) (w c) * ip μw (w c) (w b) = 0
    rcases n.lt_or_gt with y | y
    --> y : c < b
    · rw [B.symm (w c), ih b k (k.trans h) c y, mul_zero]
    --> y : b < c
    · rw [ih c x (x.trans h) b y, mul_zero]
  intro a x b y; rw [gc, gc, B.smull, B.smulr]
  --> a : ℕ;  x : a < gn p;  b : ℕ;  y : b < gn p
  --> ⊢ (√(GN p a))⁻¹ * ((√(GN p b))⁻¹ * ip μw (w a) (w b)) = if a = b then 1 else 0
  rcases lt_trichotomy a b with h | rfl | h
  --> h : a < b
  · rw [B.symm, o b y a h]; /-> ⊢ (√(GN p a))⁻¹ * ((√(GN p b))⁻¹ * 0) = if a = b then 1 else 0 -/ simp [h.ne]
  --> y : a < gn p  ⊢ (√(GN p a))⁻¹ * ((√(GN p a))⁻¹ * ip μw (w a) (w a)) = if a = a then 1 else 0
  · have := F.gs p hp a x
    --> this : 0 < GN p a
    rw [ww a x (o a x), ← mul_assoc, ← mul_inv, mul_self_sqrt this.le]; /-> ⊢ (GN p a)⁻¹ * GN p a = if a = a then 1 else 0 -/ simp [this.ne']
  --> h : b < a
  · rw [o a x b h]; simp [h.ne']
def ho (m : ℕ) : 𝓑 := lc nH (GC 0 m) fun i => PV (oH + i)
lemma ho_on (F : Facts) : ∀ a < 21, ∀ b < 21, ip μw (ho a) (ho b) = if a = b then 1 else 0 := by
  have := gram F (p := 0) (by simp) (fun i => PV (oH + i)) fun i x j y => by simp [Sg, x, y, So_eq]
  --> this : ∀ a < gn 0, ∀ b < gn 0, ip μw (lc (gl 0) (GC 0 a) fun i => PV (oH + i)) (lc (gl 0) (GC 0 b) fun i => PV (oH + i)) = if a = b then 1 else 0
  rwa [F.hf.1, F.hf.2] at this
def Fu (a : ℕ) : 𝓑 := lc (fL a) (fc a) fun i => PV (fo a + i)
lemma isf_eq {a p j o l} (h : isf a p j o l = 1) :
    Fu a = lc l (fun i => if p = 12 then zc j i else if p = 11 then 1 else GC p j i) fun i => PV (o + i) := by
  obtain ⟨rfl, rfl, rfl, rfl⟩ : fp a = p ∧ fj a = j ∧ fo a = o ∧ fL a = l := by simpa [isf] using h
  --> ⊢ Fu a = lc (fL a) (fun i => if fp a = 12 then zc (fj a) i else if fp a = 11 then 1 else GC (fp a) (fj a) i) fun i => PV (fo a + i)
  rfl
def tg (i : ℕ) : Space → ℝ := ga (ta i) (ex i)
lemma ta_pos (F : Facts) (i) {d} (h : d < 3) : 0 ≤ ta i d := by
  unfold ta; split_ifs; /-> h✝ : i = 0  ⊢ 0 ≤ wa d -/ exacts [(F.wa d h).le, le_rfl, (ea_pos _).le]
lemma tg_pos (i x) : 0 < tg i x := exp_pos _
lemma tg_pg {i} (h : 2 ≤ i) : tg i = pg i := by
  rw [pg, gs_ga, tg]; congr 1; ext d; /-> d : ℕ  ⊢ ta i d = ea i -/ rw [ta, if_neg (by omega), if_neg (by omega)]
def Vw (j : ℕ) (x : Space) : ℝ := ∑ s ∈ range (wn j), vc j s * tg (vi j s) x
lemma tv_eq (F : Facts) (x) : ∑ i ∈ range nT, tv i * tg i x = ∑ j ∈ range nW, Vw j x :=
  scat2 (fun j a s b => ((F.widx j a).2.2 s b).1) _ _
lemma Zn_pos (A) : 0 ≤ Zn A := by unfold Zn; /-> ⊢ 0 ≤ ↑(if A = 3 then 8 else if A < 5 then 6 else 1) -/ positivity
lemma nuclei_eq : nuclei = nuc 15 Zn Rn := by simp [nuclei, nuc, List.range_succ, Zn, Rn, pt]
lemma Enn_eq : nuclearRepulsion (nuc 15 Zn Rn) = Enn := nuc_rep ..
end Sol

namespace Sol

open Real Numerics
lemma sum42 (f : Bool → ℕ → ℝ) : ∑ k : Fin 42, f (decide (k.1 < 21)) (k.1 % 21) = ∑ m ∈ range 21, (f true m + f false m) := by
  rw [← sum_range (n := 42) fun k => f (decide (k < 21)) (k % 21), sum_range_add _ 21 21, ← sum_add_distrib]
  --> ⊢ ∑ x ∈ range 21, (f (decide (x < 21)) (x % 21) + f (decide (21 + x < 21)) ((21 + x) % 21)) = …
  exact sr fun m h => by simp [h, Nat.mod_eq_of_lt h]
def cc (i j k l : ℕ) : ℝ := 4 * PH i j * PH k l - PH i k * PH j l - PH i l * PH j k
lemma HV_pos (i j) : 0 < HV i j := one_div_pos.2 (add_pos (ea_pos _) (ea_pos _))
lemma eri_le : ∑ i ∈ range nH, ∑ j ∈ range nH, ∑ k ∈ range nH, ∑ l ∈ range nH,
    cc i j k l * (So (oH + i) (oH + j) * So (oH + k) (oH + l) * W (HV i j + HV k l) (r2 (HX i j) (HX k l)))
    ≤ ∑ i ∈ range nH, ∑ k ∈ range (i + 1), tw i k * ∑ j ∈ range (i + 1), ∑ l ∈ range (k + 1), eri i j k l := by
  obtain ⟨f, hf⟩ : ∃ f : ℕ → ℕ → ℕ → ℕ → ℝ, ∀ i j k l, cc i j k l * (So (oH + i) (oH + j) * So (oH + k) (oH + l) * W (HV i j + HV k l) (r2 (HX i j) (HX k l))) = f i j k l := ⟨_, fun _ _ _ _ => rfl⟩
  have p (i j) : PH i j = PH j i := sc fun _ => mul_comm _ _
  have s1 (i j k l) : f i j k l = f k l i j := by
    rw [← hf, ← hf, add_comm (HV i j), r2_symm, cc, cc, p k i, p l j, p k j, p l i]; /-> ⊢ (4 * PH i j * PH k l - PH i k * PH j l - PH i l * PH j k) * (So (oH + i) (oH + j) * So (oH + k) (oH + l) * W (HV k l + HV i j) (r2 (HX k l) (HX i j))) = (4 * PH k l * PH i j - PH i k * PH j l - PH j k * PH i l) * (So (oH + k) (oH + l) * So (oH + i) (oH + j) * W (HV k l + HV i j) (r2 (HX k l) (HX i j))) -/ ring
  have s2 (i j k l) : f i j k l = f j i k l := by
    have a : HV i j = HV j i := by unfold HV vv; /-> ⊢ 1 / (ea (oH + i) + ea (oH + j)) = 1 / (ea (oH + j) + ea (oH + i)) -/ ring
    have b : HX i j = HX j i := by ext d; unfold HX md; /-> d : ℕ  ⊢ (ea (oH + i) * ex (oH + i) d + ea (oH + j) * ex (oH + j) d) / (ea (oH + i) + ea (oH + j)) = (ea (oH + j) * ex (oH + j) d + ea (oH + i) * ex (oH + i) d) / (ea (oH + j) + ea (oH + i)) -/ ring
    rw [← hf, ← hf, a, b, So_symm, cc, cc, p i j]; /-> ⊢ (4 * PH j i * PH k l - PH i k * PH j l - PH i l * PH j k) * (So (oH + j) (oH + i) * So (oH + k) (oH + l) * W (HV j i + HV k l) (r2 (HX j i) (HX k l))) = (4 * PH j i * PH k l - PH j k * PH i l - PH j l * PH i k) * (So (oH + j) (oH + i) * So (oH + k) (oH + l) * W (HV j i + HV k l) (r2 (HX j i) (HX k l))) -/ ring
  have t (i j) : 0 ≤ tw i j := by unfold tw; /-> ⊢ 0 ≤ ↑(if i = j then 1 else 2) -/ positivity
  trans ∑ i ∈ range nH, ∑ k ∈ range (i + 1), tw i k * ∑ j ∈ range (i + 1), ∑ l ∈ range (k + 1), tw i j * tw k l * f i j k l
  --> ⊢ … ≤ ∑ i ∈ range nH, ∑ k ∈ range (i + 1), tw i k * ∑ j ∈ range (i + 1), ∑ l ∈ range (k + 1), tw i j * tw k l * f i j k l
  · simp only [hf]; apply le_of_eq
    --> ⊢ ∑ x ∈ range nH, ∑ x_1 ∈ range nH, ∑ x_2 ∈ range nH, ∑ x_3 ∈ range nH, f x x_1 x_2 x_3 = …
    rw [← sum_tri nH (fun i j => ∑ k ∈ range nH, ∑ l ∈ range nH, f i j k l) fun i j => by simp only [s2 i j]]
    --> ⊢ ∑ i ∈ range nH, ∑ j ∈ range (i + 1), tw i j * ∑ k ∈ range nH, ∑ l ∈ range nH, f i j k l = …
    simp only [← fun i j => sum_tri nH (f i j) fun k l => by rw [s1, s2, s1]]
    --> ⊢ ∑ x ∈ range nH, ∑ x_1 ∈ range (x + 1), tw x x_1 * ∑ i ∈ range nH, ∑ j ∈ range (i + 1), tw i j * f x x_1 i j = …
    symm; rw [sum_tri]
    --> ⊢ ∑ i ∈ range nH, ∑ j ∈ range nH, ∑ j_1 ∈ range (i + 1), ∑ l ∈ range (j + 1), tw i j_1 * tw j l * f i j_1 j l = …
    · refine sc fun i => ?_; rw [sum_comm]; /-> i : ℕ  ⊢ ∑ y ∈ range (i + 1), ∑ x ∈ range nH, ∑ l ∈ range (x + 1), tw i y * tw x l * f i y x l = ∑ x ∈ range (i + 1), tw i x * ∑ i_1 ∈ range nH, ∑ j ∈ range (i_1 + 1), tw i_1 j * f i x i_1 j -/ sums
    --> ⊢ ∀ (i j : ℕ), ∑ j_1 ∈ range (i + 1), ∑ l ∈ range (j + 1), tw i j_1 * tw j l * f i j_1 j l = ∑ j_1 ∈ range (j + 1), ∑ l ∈ range (i + 1), tw j j_1 * tw i l * f j j_1 i l
    · intro i k; rw [sum_comm]; simp only [s1 i _ k]; /-> i k : ℕ  ⊢ ∑ x ∈ range (k + 1), ∑ x_1 ∈ range (i + 1), tw i x_1 * tw k x * f k x i x_1 = ∑ j ∈ range (k + 1), ∑ l ∈ range (i + 1), tw k j * tw i l * f k j i l -/ sums
  --> ⊢ ∑ i ∈ range nH, ∑ k ∈ range (i + 1), tw i k * ∑ j ∈ range (i + 1), ∑ l ∈ range (k + 1), tw i j * tw k l * f i j k l ≤ …
  gcongr with i _ k _ j _ l _; /-> i : ℕ;  a✝¹ : i ∈ range nH;  k : ℕ;  a✝ : k ∈ range (i + 1)  ⊢ 0 ≤ tw i k -/ · exact t _ _
  --> i : ℕ;  a✝³ : i ∈ range nH;  k : ℕ;  a✝² : k ∈ range (i + 1);  j : ℕ;  a✝¹ : j ∈ range (i + 1);  l : ℕ
  --> a✝ : l ∈ range (k + 1)  ⊢ tw i j * tw k l * f i j k l ≤ eri i j k l
  have e : tw i j * tw k l * f i j k l = cc i j k l * HS i j * HS k l * W (HV i j + HV k l) (r2 (HX i j) (HX k l)) := by rw [← hf, HS, HS]; /-> ⊢ tw i j * tw k l * (cc i j k l * (So (oH + i) (oH + j) * So (oH + k) (oH + l) * …)) = cc i j k l * (tw i j * So (oH + i) (oH + j)) * (tw k l * So (oH + k) (oH + l)) * W (HV i j + HV k l) (r2 (HX i j) (HX k l)) -/ ring
  rw [e]; have a := HV_pos i j; have b := HV_pos k l
  --> a : 0 < HV i j;  b : 0 < HV k l
  --> ⊢ cc i j k l * HS i j * HS k l * W (HV i j + HV k l) (r2 (HX i j) (HX k l)) ≤ eri i j k l
  simp only [eri]; split_ifs
  --> h✝ : |(4 * PH i j * PH k l - PH i k * PH j l - PH i l * PH j k) * HS i j * HS k l| < 1e-9
  --> ⊢ … ≤ max ((4 * PH i j * PH k l - PH i k * PH j l - PH i l * PH j k) * HS i j * HS k l) 0 * HW i j
  · refine mul_le_mul (le_max_left _ _) ((W_anti _ (r2_pos _ _)).trans ?_) (W_pos _ _) (le_max_right _ _)
    --> ⊢ W (HV i j + HV k l) 0 ≤ HW i j
    rw [HW, Wn_eq a le_rfl, W_zero, W_zero]; gcongr; /-> ⊢ HV i j ≤ HV i j + HV k l -/ linarith
  --> h✝ : ¬|(4 * PH i j * PH k l - PH i k * PH j l - PH i l * PH j k) * HS i j * HS k l| < 1e-9
  --> ⊢ … ≤ (4 * PH i j * PH k l - PH i k * PH j l - PH i l * PH j k) * HS i j * HS k l * Wn (HV i j + HV k l) ((HX i j 0 - HX k l 0) ^ 2 + (HX i j 1 - HX k l 1) ^ 2 + (HX i j 2 - HX k l 2) ^ 2)
  · rw [W_r2 (add_pos a b)]; /-> ⊢ cc i j k l * HS i j * HS k l * Wn (HV i j + HV k l) (r2 (HX i j) (HX k l)) ≤ … -/ exact le_rfl
lemma mulB {Ω : Type} [TopologicalSpace Ω] [MeasurableSpace Ω] [BorelSpace Ω] [SecondCountableTopology Ω] (ν : Measure Ω) [IsProbabilityMeasure ν] (m : Ω →ᵇ ℝ) :
    Bil fun a b => ip ν (m * a) b :=
  ⟨fun a b => by unfold ip; rw [mul_right_comm], fun a b c => by rw [mul_add, (ipB _).addl], fun r a c => by rw [mul_smul_comm, (ipB _).smull]⟩
theorem upper (F : Facts) {U} (hU : EU < U) : ∃ φ, (molecule 42 21 nuclei).IsState φ ∧ (molecule 42 21 nuclei).energy φ < U := by
  obtain ⟨D, ds, dφ⟩ : ∃ D : Det 42, (∀ k, D.sp k = decide (k.1 < 21)) ∧ ∀ k, D.φ k = ho (k.1 % 21) :=
    ⟨⟨fun k => decide (k.1 < 21), fun k => ho (k.1 % 21), fun a b h => by
      --> a b : Fin 42;  h : decide (↑a < 21) = decide (↑b < 21)
      --> ⊢ ip μw (ho (↑a % 21)) (ho (↑b % 21)) = if a = b then 1 else 0
      rw [ho_on F _ (by omega) _ (by omega)]; refine if_congr ?_ rfl rfl; simp at h; omega⟩, fun _ => rfl, fun _ => rfl⟩
  let u (m) : H1 := lc nH (GC 0 m) fun i => PG (oH + i)
  have sm : ContDiff ℝ (⊤ : ℕ∞) (FN D.Ψ) := by
    rw [funext D.Ψ_ap]; simp only [dφ, ho, fn_lc, PV_fn]
    --> ⊢ ContDiff ℝ ↑⊤ fun x => ∑ x_1 ∈ D.G, Det.sg x_1 * ∏ x_2, ∑ x_3 ∈ range nH, GC 0 (↑(x_1 x_2) % 21) x_3 * pg (oH + x_3) (x x_2)
    refine ContDiff.sum fun σ _ => contDiff_const.mul (contDiff_prod fun k _ => ContDiff.sum fun i _ => ?_)
    --> σ : Equiv.Perm (Fin 42);  x✝² : σ ∈ D.G;  k : Fin 42;  x✝¹ : k ∈ univ;  i : ℕ;  x✝ : i ∈ range nH
    --> ⊢ ContDiff ℝ ↑⊤ fun x => GC 0 (↑(σ k) % 21) i * pg (oH + i) (x k)
    unfold pg gs r2 co; /-> ⊢ ContDiff ℝ ↑⊤ fun x => GC 0 (↑(σ k) % 21) i * rexp (-ea (oH + i) * (((x k).ofLp (if 0 = 0 then 0 else if 0 = 1 then 1 else 2) - ex (oH + i) 0) ^ 2 + ((x k).ofLp (if 1 = 0 then 0 else if 1 = 1 then 1 else 2) - ex (oH + i) 1) ^ 2 + ((x k).ofLp (if 2 = 0 then 0 else if 2 = 1 then 1 else 2) - ex (oH + i) 2) ^ 2)) -/ fun_prop
  have d (k d X) := ((sm.differentiable (by simp) X).hasFDerivAt.hasLineDerivAt _).unique (D.der (fun a => (u (a.1 % 21)).2) (fun a => by
    --> k : Fin 42;  d : Fin 3;  X : Fin 42 → Space;  a : Fin 42  ⊢ (D.φ a, (u (↑a % 21)).2) ∈ HD
    rw [dφ, show ho _ = (u (a.1 % 21)).1 from (lc_fst _ _ fun i => PG (oH + i)).symm]; exact lc_mem _ _ fun _ _ => PG_mem _) k d X)
  --> d : ∀ (k : Fin 42) (d : Fin 3) (X : Fin 42 → Space), (fderiv ℝ (FN D.Ψ) X) (Pi.single k (EuclideanSpace.single d 1)) = FN (D.Ψk k fun x => (u (↑x % 21)).2 d) X
  have h0 : HasI volume (fun X => FN D.Ψ X ^ 2) D.c := (hasJ D.Ψ D.Ψ).of (fun _ => (sq _).symm) (by
    --> ⊢ ip (pm μw 42) D.Ψ D.Ψ = D.c
    have := D.one D.φ D.φ; simp [D.Ψk_φ, D.orth] at this; /-> this : 42 * ip (pm μw 42) D.Ψ D.Ψ = D.c * 42 -/ linarith)
  have one {V : Type} [AddCommGroup V] [Module ℝ V] {q : V → V → ℝ} (H : Bil q) (f) :
      ∑ k : Fin 42, q (lc nH (GC 0 (k.1 % 21)) f) (lc nH (GC 0 (k.1 % 21)) f) = 2 * TR nH PH fun i j => q (f i) (f j) := by
    rw [sum42 fun _ m => q (lc nH (GC 0 m) f) (lc nH (GC 0 m) f), sum_add_distrib, H.tr1, two_mul]; /-> ⊢ ((TR nH (fun i j => ∑ t ∈ range 21, GC 0 t i * GC 0 t j) fun i j => q (f i) (f j)) + TR nH (fun i j => ∑ t ∈ range 21, GC 0 t i * GC 0 t j) fun i j => q (f i) (f j)) = (TR nH PH fun i j => q (f i) (f j)) + TR nH PH fun i j => q (f i) (f j) -/ rfl
  have hT : HasI volume (kinetic (fun _ => 1) (FN D.Ψ)) (D.c * (2 * ∑ i ∈ range nH, ∑ j ∈ range nH, PH i j * Ki (oH + i) (oH + j))) := by
    refine ((HasI.sum univ fun e _ => HasI.sum univ fun k _ => hasJ (D.Ψk k fun a => (u (a.1 % 21)).2 e) (D.Ψk k fun a => (u (a.1 % 21)).2 e)).mul (1 / 2)).of
      (fun X => by simp only [kinetic, d]; sums) ?_
    --> ⊢ 1 / 2 * ∑ i, ∑ i_1, ip (pm μw 42) (D.Ψk i_1 fun a => (u (↑a % 21)).2 i) (D.Ψk i_1 fun a => (u (↑a % 21)).2 i) = D.c * …
    simp only [D.one]; rw [← mul_sum, sum_comm]; erw [one KB]; simp only [TR, Ki_eq]; /-> ⊢ 1 / 2 * (D.c * (2 * ∑ x ∈ range nH, ∑ x_1 ∈ range nH, PH x x_1 * (2 * Ki (oH + x) (oH + x_1)))) = … -/ sums
  --> hT : HasI volume (kinetic (fun x => 1) (FN D.Ψ)) (D.c * (2 * ∑ i ∈ range nH, ∑ j ∈ range nH, PH i j * Ki (oH + i) (oH + j)))
  have hN (A) : HasI volume (fun X => (∑ k, 1 / √(r2 (co (X k)) (Rn A))) * FN D.Ψ X ^ 2)
      (D.c * (2 * ∑ i ∈ range nH, ∑ j ∈ range nH, PH i j * So (oH + i) (oH + j) * Wn (HV i j) (r2 (HX i j) (Rn A)))) := by
    refine coul_sum univ h0.1 (fun _ => sq_nonneg _) (fun k => Continuous.measurable (by unfold r2; fun_prop)) (fun _ _ => r2_pos _ _)
      ((((HasI.sum (range nH) fun i _ => HasI.sum (range nH) fun j _ => ((tk_int (HV_pos i j) (r2 (HX i j) (Rn A))).mul (So (oH + i) (oH + j))).mul (PH i j)).mul 2).mul D.c).of
        (fun _ => rfl) (by simp only [W_r2 (HV_pos _ _)]; sums)) fun t ht => ?_
    --> t : ℝ;  ht : 0 < t
    --> ⊢ ∑ i, ∫ (x : Fin 42 → Space), rexp (-r2 (co (x i)) (Rn A) * t ^ 2) * FN D.Ψ x ^ 2 = D.c * (2 * ∑ i ∈ range nH, ∑ i_1 ∈ range nH, PH i i_1 * (So (oH + i) (oH + i_1) * tkk (HV i i_1) (r2 (HX i i_1) (Rn A)) (t ^ 2)))
    have t2 := pow_pos ht 2
    --> t2 : 0 < t ^ 2
    rw [sc fun k => ((hasJm (At k (Mg (t ^ 2) (Rn A))) D.Ψ).of (g := fun X => exp (-r2 (co (X k)) (Rn A) * t ^ 2) * FN D.Ψ X ^ 2)
      (fun X => by rw [At_apply, Mg_ap t2, gs]; congr 2; ring) rfl).2, D.pot]
    --> ⊢ D.c * ∑ k, ip μw (Mg (t ^ 2) (Rn A) * D.φ k) (D.φ k) = …
    simp only [dφ, ho]; rw [one (mulB μw _)]; congr 2; refine sc fun i => sc fun j => ?_; congr 1
    --> i j : ℕ
    --> ⊢ (fun i j => ip μw (Mg (t ^ 2) (Rn A) * PV (oH + i)) (PV (oH + j))) i j = So (oH + i) (oH + j) * tkk (HV i j) (r2 (HX i j) (Rn A)) (t ^ 2)
    refine Eq.trans ?_ (conv1 (ea_pos _) (ea_pos _) t2.le _ _ _)
    --> ⊢ … = ∫ (x : Space), (Gv (ea (oH + i)) (ex (oH + i))) x * (Gv (ea (oH + j)) (ex (oH + j))) x * gs (t ^ 2) (Rn A) x ∂μw
    simp only [ip, In_eq, BoundedContinuousFunction.mul_apply, Mg_ap t2, PV]; congr 1; ext; /-> x✝ : Space  ⊢ gs (t ^ 2) (Rn A) x✝ * (Gv (ea (oH + i)) (ex (oH + i))) x✝ * (Gv (ea (oH + j)) (ex (oH + j))) x✝ = (Gv (ea (oH + i)) (ex (oH + i))) x✝ * (Gv (ea (oH + j)) (ex (oH + j))) x✝ * gs (t ^ 2) (Rn A) x✝ -/ ring
  have hE := coul_sum (μ := volume) ((univ : Finset (Fin 42)).sigma fun k => univ.erase k) (s := fun p X => r2 (co (X p.1)) (co (X p.2)))
    (r := D.c * ∑ i ∈ range nH, ∑ j ∈ range nH, ∑ k ∈ range nH, ∑ l ∈ range nH, cc i j k l * (So (oH + i) (oH + j) * So (oH + k) (oH + l) * W (HV i j + HV k l) (r2 (HX i j) (HX k l))))
    h0.1 (fun _ => sq_nonneg _) (fun k => Continuous.measurable (by fun_prop)) (fun _ _ => r2_pos _ _)
    (((HasI.sum (range nH) fun i _ => HasI.sum (range nH) fun j _ => HasI.sum (range nH) fun k _ => HasI.sum (range nH) fun l _ =>
      ((tk_int (add_pos (HV_pos i j) (HV_pos k l)) (r2 (HX i j) (HX k l))).mul (So (oH + i) (oH + j) * So (oH + k) (oH + l))).mul (cc i j k l)).mul D.c).of (fun _ => rfl) (by sums))
    fun t _ => by
      --> t : ℝ;  x✝ : 0 < t
      --> ⊢ ∑ i ∈ univ.sigma fun k => univ.erase k, ∫ (x : Fin 42 → Space), rexp (-r2 (co (x i.fst)) (co (x i.snd)) * t ^ 2) * FN D.Ψ x ^ 2 = D.c * ∑ i ∈ range nH, ∑ i_1 ∈ range nH, ∑ i_2 ∈ range nH, ∑ i_3 ∈ range nH, cc i i_1 i_2 i_3 * (So (oH + i) (oH + i_1) * So (oH + i_2) (oH + i_3) * tkk (HV i i_1 + HV i_2 i_3) (r2 (HX i i_1) (HX i_2 i_3)) (t ^ 2))
      have t2 := sq_nonneg t
      --> t2 : 0 ≤ t ^ 2
      have e (k l) := ((hasJm (At2 k l (Kg (t ^ 2))) D.Ψ).of (g := fun X => exp (-r2 (co (X k)) (co (X l)) * t ^ 2) * FN D.Ψ X ^ 2)
        (fun X => by rw [At2_apply, Kg_ap t2]; congr 2; ring) rfl).2
      --> e : ∀ (k l : Fin 42), ∫ (x : Fin 42 → Space), (fun X => rexp (-r2 (co (X k)) (co (X l)) * t ^ 2) * FN D.Ψ X ^ 2) x = ip (pm μw 42) ((At2 k l) (Kg (t ^ 2)) * D.Ψ) D.Ψ
      simp only [sum_sigma, e]; rw [D.pair]; congr 1; simp only [dφ, ds]
      --> ⊢ ∑ x, ∑ x_1, ((In (μw.prod μw)) (Kg (t ^ 2) * tp (ho (↑x % 21) * ho (↑x % 21)) (ho (↑x_1 % 21) * ho (↑x_1 % 21))) - if decide (↑x < 21) = decide (↑x_1 < 21) then (In (μw.prod μw)) (Kg (t ^ 2) * tp (ho (↑x % 21) * ho (↑x_1 % 21)) (ho (↑x_1 % 21) * ho (↑x % 21))) else 0) = …
      have s2 (f : Bool → ℕ → Bool → ℕ → ℝ) := (sc (s := univ) fun k : Fin 42 => sum42 (f (decide (k.1 < 21)) (k.1 % 21))).trans
        (sum42 fun a m => ∑ n ∈ range 21, (f a m true n + f a m false n))
      --> s2 : ∀ (f : Bool → ℕ → Bool → ℕ → ℝ), ∑ a, ∑ k, f (decide (↑a < 21)) (↑a % 21) (decide (↑k < 21)) (↑k % 21) = ∑ m ∈ range 21, (∑ n ∈ range 21, (f true m true n + f true m false n) + ∑ n ∈ range 21, (f false m true n + f false m false n))
      rw [s2 fun a m b n => In (μw.prod μw) (Kg (t ^ 2) * tp (ho m * ho m) (ho n * ho n)) - if a = b then In (μw.prod μw) (Kg (t ^ 2) * tp (ho m * ho n) (ho n * ho m)) else 0]
      have c (i j k l) : So (oH + i) (oH + j) * So (oH + k) (oH + l) * tkk (HV i j + HV k l) (r2 (HX i j) (HX k l)) (t ^ 2)
          = In (μw.prod μw) (Kg (t ^ 2) * tp (PV (oH + i) * PV (oH + j)) (PV (oH + k) * PV (oH + l))) :=
        (conv2 (ea_pos _) (ea_pos _) (ea_pos _) (ea_pos _) t2 _ _ _ _).symm
      simp only [c, if_true, Bool.true_eq_false, Bool.false_eq_true, if_false, sub_zero, ← smul_eq_mul (cc _ _ _ _)]
      simp only [← map_sub, ← map_add, ← map_smul, ← map_sum]; congr 1; ext ⟨x, y⟩
      --> x y : Space  ⊢ (long)
      simp only [BoundedContinuousFunction.coe_add, BoundedContinuousFunction.coe_sub, BoundedContinuousFunction.coe_smul, BoundedContinuousFunction.mul_apply,
        BoundedContinuousFunction.sum_apply, Pi.add_apply, Pi.sub_apply, smul_eq_mul, tp_apply]
      generalize Kg _ _ = K
      --> K : ℝ  ⊢ (long)
      obtain ⟨ρ, r1, r2⟩ : ∃ ρ : Space → Space → ℝ, (∀ x y, ρ x y = ∑ m ∈ range 21, ho m x * ho m y) ∧
        ∀ x y, ρ x y = ∑ i ∈ range nH, ∑ j ∈ range nH, PH i j * PV (oH + i) x * PV (oH + j) y := ⟨_, fun _ _ => rfl, fun x y => by simp only [ho, lc_ap, PH]; /-> ⊢ ∑ x_1 ∈ range 21, (∑ i ∈ range nH, GC 0 x_1 i * (PV (oH + i)) x) * ∑ i ∈ range nH, GC 0 x_1 i * (PV (oH + i)) y = ∑ i ∈ range nH, ∑ j ∈ range nH, (∑ m ∈ range 21, GC 0 m i * GC 0 m j) * (PV (oH + i)) x * (PV (oH + j)) y -/ sums⟩
      trans K * 4 * ρ x x * ρ y y - K * ρ x y * ρ x y - K * ρ x y * ρ x y
      · simp only [r1, mul_sum, sum_mul]; simp only [← sum_add_distrib, ← sum_sub_distrib]; srot
      --> ⊢ K * 4 * ρ x x * ρ y y - K * ρ x y * ρ x y - K * ρ x y * ρ x y = ∑ x_1 ∈ range nH, ∑ x_2 ∈ range nH, ∑ i ∈ range nH, ∑ i_1 ∈ range nH, cc x_1 x_2 i i_1 * (K * ((PV (oH + x_1)) x * (PV (oH + x_2)) x * ((PV (oH + i)) y * (PV (oH + i_1)) y)))
      · have p (K : ℝ) (a b : ℕ → ℕ → ℝ) : K * (∑ i ∈ range nH, ∑ j ∈ range nH, a i j) * (∑ k ∈ range nH, ∑ l ∈ range nH, b k l)
            = ∑ i ∈ range nH, ∑ j ∈ range nH, ∑ k ∈ range nH, ∑ l ∈ range nH, K * a i j * b k l := by simp only [← mul_sum, ← sum_mul]
        simp only [cc, sub_mul, sum_sub_distrib, r2, p]
        exact congrArg₂ _ (congrArg₂ _ (sc fun _ => sc fun _ => sc fun _ => sc fun _ => by ring) (sc fun _ => sum_comm.trans (sc fun _ => sc fun _ => sc fun _ => by ring)))
          (sc fun _ => Eq.trans (sc fun _ => sc fun _ => sc fun _ => by ring) rot3.symm)
  --> hE : HasI volume (fun x => (∑ i ∈ univ.sigma fun k => univ.erase k, 1 / √(r2 (co (x i.fst)) (co (x i.snd)))) * FN D.Ψ x ^ 2) (D.c * ∑ i ∈ range nH, ∑ j ∈ range nH, ∑ k ∈ range nH, ∑ l ∈ range nH, cc i j k l * (So (oH + i) (oH + j) * So (oH + k) (oH + l) * W (HV i j + HV k l) (r2 (HX i j) (HX k l))))
  rw [nuclei_eq]
  --> ⊢ ∃ φ, (molecule 42 21 (nuc 15 Zn Rn)).IsState φ ∧ (molecule 42 21 (nuc 15 Zn Rn)).energy φ < U
  refine cutoff 21 _ sm (fun i j n h => D.anti n (by simp [ds, h])) D.c_pos h0 (fun k e => by simp only [d]; /-> k : Fin 42;  e : Fin 3  ⊢ Integrable (fun X => FN D.Ψ X * FN (D.Ψk k fun x => (u (↑x % 21)).2 e) X) volume -/ exact (hasJ _ _).1)
    (fun k e => by simp only [d, sq]; exact (hasJ _ _).1) hT
    ((((hE.mul (1 / 2)).sub (HasI.sum (range 15) fun A _ => (hN A).mul (Zn A))).add (h0.mul Enn)).of (fun X => by
      --> X : Fin 42 → Space
      --> ⊢ 1 / 2 * ((∑ i ∈ univ.sigma fun k => univ.erase k, 1 / √(r2 (co (X i.fst)) (co (X i.snd)))) * FN D.Ψ X ^ 2) - ∑ i ∈ range 15, Zn i * ((∑ k, 1 / √(r2 (co (X k)) (Rn i))) * FN D.Ψ X ^ 2) + Enn * FN D.Ψ X ^ 2 = (molecule 42 21 (nuc 15 Zn Rn)).potential X * FN D.Ψ X ^ 2
      rw [pot_eq, Enn_eq, sum_sigma]; simp only [← mul_assoc, ← sum_mul]; ring) rfl) ?_
  refine lt_of_le_of_lt ?_ (mul_lt_mul_of_pos_right hU D.c_pos)
  have := mul_le_mul_of_nonneg_left eri_le D.c_pos.le
  --> this : D.c * ∑ i ∈ range nH, ∑ j ∈ range nH, ∑ k ∈ range nH, ∑ l ∈ range nH, cc i j k l * (So (oH + i) (oH + j) * So (oH + k) (oH + l) * W (HV i j + HV k l) (r2 (HX i j) (HX k l))) ≤ D.c * ∑ i ∈ range nH, ∑ k ∈ range (i + 1), tw i k * ∑ j ∈ range (i + 1), ∑ l ∈ range (k + 1), eri i j k l
  --> ⊢ (long)
  simp only [mul_left_comm (Zn _) D.c, ← mul_sum (a := D.c), EU]; simp only [r2] at this ⊢; /-> this : D.c * ∑ i ∈ range nH, ∑ j ∈ range nH, ∑ k ∈ range nH, ∑ l ∈ range nH, cc i j k l * (… * W (HV i j + HV k l) ((HX i j 0 - HX k l 0) ^ 2 + (HX i j 1 - HX k l 1) ^ 2 + (HX i j 2 - HX k l 2) ^ 2)) ≤ …  ⊢ (long) -/ linarith
end Sol

namespace Sol

open Real Numerics
lemma cover (g : ℕ → ℝ) {s} (h : g 0 ≤ s) (n) : g n ≤ s ∨ ∃ i < n, g i ≤ s ∧ s ≤ g (i + 1) := by
  induction n with
  | zero => exact .inl h
  | succ n ih =>
    rcases ih with a | ⟨i, a, b⟩
    exacts [(le_total _ _).imp id fun b => ⟨n, by simp, a, b⟩, .inr ⟨i, by omega, b⟩]
lemma W_diff {v w s t} (a : 0 < v) (b : v ≤ w) (c : s ≤ t) : 0 ≤ W v t - W w t ∧ W v t - W w t ≤ W v s - W w s := by
  have i (s a b : ℝ) : IntervalIntegrable (fun t => exp (-s * t ^ 2)) volume a b := Continuous.intervalIntegrable (by fun_prop) _ _
  have l : (√w)⁻¹ ≤ (√v)⁻¹ := by gcongr
  simp only [W, ← mul_sub, intervalIntegral.integral_interval_sub_left (i _ _ _) (i _ _ _)]
  --> ⊢ 0 ≤ 2 / √π * ∫ (t_1 : ℝ) in (√w)⁻¹..(√v)⁻¹, rexp (-t * t_1 ^ 2) ∧ 2 / √π * ∫ (t_1 : ℝ) in (√w)⁻¹..(√v)⁻¹, rexp (-t * t_1 ^ 2) ≤ 2 / √π * ∫ (t : ℝ) in (√w)⁻¹..(√v)⁻¹, rexp (-s * t ^ 2)
  exact ⟨mul_nonneg (by positivity) (intervalIntegral.integral_nonneg l fun _ _ => (exp_pos _).le),
    mul_le_mul_of_nonneg_left (intervalIntegral.integral_mono l (i _ _ _) (i _ _ _) fun x => by simp only; gcongr) (by positivity)⟩
lemma sg_pos (n i) : 0 ≤ sg n i := by unfold sg; /-> ⊢ 0 ≤ 81 * (↑i / ↑n) ^ 8 -/ positivity
lemma rad1 (F : Facts) {t} (ht : t < 2) {s} (h : 0 ≤ s) : W vt s - W (v0 + vA) s ≤ epsN + RAD t s := by
  obtain ⟨p0, pA, pt, le, -⟩ := F.pos
  --> p0 : 0 < v0;  pA : 0 < vA;  pt : 0 < vt;  le : vt ≤ v0
  have l : vt ≤ v0 + vA := by linarith
  have p := F.radpos.1 t ht
  --> p : ∀ k < nN t, 0 ≤ na t k ∧ 0 ≤ nc t k
  rcases cover (sg nR1) (s := s) (by simpa [sg]) nR1 with a | ⟨i, x, a, b⟩
  --> a : sg nR1 nR1 ≤ s
  · have := F.rad1e; rw [Wn_eq pt (sg_pos _ _), Wn_eq (add_pos p0 pA) (sg_pos _ _)] at this
    --> this : W vt (sg nR1 nR1) - W (v0 + vA) (sg nR1 nR1) ≤ epsN
    have z : 0 ≤ RAD t s := sum_nonneg fun k y => mul_nonneg (p k (mem_range.1 y)).2 (exp_pos _).le
    linarith [(W_diff pt l a).2]
  --> i : ℕ;  x : i < nR1;  a : sg nR1 i ≤ s;  b : s ≤ sg nR1 (i + 1)
  · have := F.rad1 t ht i x; rw [Wn_eq pt (sg_pos _ _), Wn_eq (add_pos p0 pA) (sg_pos _ _)] at this
    --> this : W vt (sg nR1 i) - W (v0 + vA) (sg nR1 i) ≤ epsN + RAD t (sg nR1 (i + 1))
    have z : RAD t (sg nR1 (i + 1)) ≤ RAD t s := sum_le_sum fun k y =>
      mul_le_mul_of_nonneg_left (exp_le_exp.2 (by nlinarith [(p k (mem_range.1 y)).1])) (p k (mem_range.1 y)).2
    linarith [(W_diff pt l a).2]
lemma rad2 (F : Facts) {s} (h : 0 ≤ s) : 0 < W vt s - W (v0 + v0) s + epsS ∧
    exp (-(2 * g0) * s) ≤ (∑ r ∈ range nM, mc r * exp (-me r * s)) * (W vt s - W (v0 + v0) s + epsS) := by
  obtain ⟨p0, pA, pt, le, pe, -, -, pg, -⟩ := F.pos
  --> p0 : 0 < v0;  pA : 0 < vA;  pt : 0 < vt;  le : vt ≤ v0;  pe : 0 < epsS;  pg : 0 < g0
  have l : vt ≤ v0 + v0 := by linarith
  have z (s) := (W_diff pt l (le_refl s)).1
  --> z : ∀ (s : ℝ), 0 ≤ W vt s - W (v0 + v0) s
  have p (r) (y : r ∈ range nM) {a b : ℝ} (k : a ≤ b) : exp (-me r * b) ≤ exp (-me r * a) := exp_le_exp.2 (by nlinarith [F.radpos.2 r (mem_range.1 y)])
  have k {a m d M D : ℝ} (x : a ≤ s) (y : exp (-(2 * g0) * a) ≤ m * d) (u : 0 < d) (v : d ≤ D) (w : m ≤ M) : exp (-(2 * g0) * s) ≤ M * D := by
    have : 0 < m := pos_of_mul_pos_left ((exp_pos _).trans_le y) u.le
    exact (exp_le_exp.2 (by nlinarith)).trans (y.trans (by nlinarith))
  refine ⟨by linarith [z s], ?_⟩
  --> ⊢ rexp (-(2 * g0) * s) ≤ (∑ r ∈ range nM, mc r * rexp (-me r * s)) * (W vt s - W (v0 + v0) s + epsS)
  rcases cover (sg nR2) (s := s) (by simpa [sg]) nR2 with a | ⟨i, x, a, b⟩
  --> a : sg nR2 nR2 ≤ s
  · refine k a F.rad2e pe (by linarith [z s]) (sum_le_sum fun r y => ?_)
    --> r : ℕ;  y : r ∈ range nM
    --> ⊢ (if me r = 0 then mc r else min (mc r) 0 * rexp (-me r * sg nR2 nR2)) ≤ mc r * rexp (-me r * s)
    split_ifs with c; /-> c : me r = 0  ⊢ mc r ≤ mc r * rexp (-me r * s) -/ · simp [c]
    --> c : ¬me r = 0  ⊢ min (mc r) 0 * rexp (-me r * sg nR2 nR2) ≤ mc r * rexp (-me r * s)
    exact (mul_le_mul_of_nonpos_left (p r y a) (min_le_right _ _)).trans (mul_le_mul_of_nonneg_right (min_le_left _ _) (exp_pos _).le)
  --> i : ℕ;  x : i < nR2;  a : sg nR2 i ≤ s;  b : s ≤ sg nR2 (i + 1)
  · have := F.rad2 i x; rw [Wn_eq pt (sg_pos _ _), Wn_eq (add_pos p0 p0) (sg_pos _ _)] at this
    --> this : rexp (-(2 * g0) * sg nR2 i) ≤ mlo (sg nR2 i) (sg nR2 (i + 1)) * (W vt (sg nR2 (i + 1)) - W (v0 + v0) (sg nR2 (i + 1)) + epsS)
    refine k a this (by linarith [z (sg nR2 (i + 1))]) (by linarith [(W_diff pt l b).2]) (sum_le_sum fun r y => ?_)
    --> r : ℕ;  y : r ∈ range nM
    --> ⊢ mc r * rexp (-me r * if 0 ≤ mc r then sg nR2 (i + 1) else sg nR2 i) ≤ mc r * rexp (-me r * s)
    split_ifs with c; /-> c : 0 ≤ mc r  ⊢ mc r * rexp (-me r * sg nR2 (i + 1)) ≤ mc r * rexp (-me r * s) -/ exacts [mul_le_mul_of_nonneg_left (p r y b) c, mul_le_mul_of_nonpos_left (p r y a) (not_le.1 c).le]
def Cb (p : Space) (x y z h : ℝ) : Prop := |co p 0 - x| ≤ h ∧ |co p 1 - y| ≤ h ∧ |co p 2 - z| ≤ h
lemma ax {a t m : ℝ} (h : 0 ≤ a) (k : m ≤ |t|) : a * max m 0 ^ 2 ≤ a * t ^ 2 := by
  rw [← sq_abs t]; gcongr; /-> ⊢ max m 0 ≤ |t| -/ exact max_le k (abs_nonneg _)
lemma far_le (F : Facts) (q i) {p x y z h} (c : Cb p x y z h) : far q i x y z h ≤ oc q i * tg i p := by
  unfold far; split_ifs with s; /-> s : 0 ≤ oc q i  ⊢ 0 ≤ oc q i * tg i p -/ · exact mul_nonneg s (tg_pos _ _).le
  --> s : ¬0 ≤ oc q i
  --> ⊢ oc q i * rexp (-(ta i 0 * max (|x - ex i 0| - h) 0 ^ 2 + ta i 1 * max (|y - ex i 1| - h) 0 ^ 2 + ta i 2 * max (|z - ex i 2| - h) 0 ^ 2)) ≤ oc q i * tg i p
  refine mul_le_mul_of_nonpos_left (exp_le_exp.2 (neg_le_neg ?_)) (not_le.1 s).le
  --> ⊢ … + … ≤ ta i 0 * (co p 0 - ex i 0) ^ 2 + ta i 1 * (co p 1 - ex i 1) ^ 2 + ta i 2 * (co p 2 - ex i 2) ^ 2
  have k (d) (hd : d < 3) {x} (c : |co p d - x| ≤ h) := ax (ta_pos F i hd) (t := co p d - ex i d) (m := |x - ex i d| - h)
    (by linarith [abs_sub_le x (co p d) (ex i d), abs_sub_comm x (co p d)])
  --> k : ∀ d < 3, ∀ {x : ℝ}, |co p d - x| ≤ h → ta i d * max (|x - ex i d| - h) 0 ^ 2 ≤ ta i d * (co p d - ex i d) ^ 2
  linarith [k 0 (by simp) c.1, k 1 (by simp) c.2.1, k 2 (by simp) c.2.2]
lemma hoeff {t : ℝ} (h0 : 0 ≤ t) (h1 : t ≤ 1) (D : ℝ) : 1 - t + t * exp D ≤ exp (t * D + D ^ 2 / 8) := by
  have p (x) : 0 < 1 - t + t * exp x := by rcases h0.eq_or_lt with rfl | h; /-> h0 : 0 ≤ 0;  h1 : 0 ≤ 1  ⊢ 0 < 1 - 0 + 0 * rexp x -/ exacts [by simp, by linarith [mul_pos h (exp_pos x)]]
  have e (x) := (hasDerivAt_exp x).const_mul t
  --> e : ∀ (x : ℝ), HasDerivAt (fun y => t * rexp y) (t * rexp x) x
  have a : Antitone fun x => t * exp x / (1 - t + t * exp x) - x / 4 :=
    antitone_of_hasDerivAt_nonpos (fun x => ((e x).fun_div ((e x).const_add _) (p x).ne').fun_sub ((hasDerivAt_id' x).div_const 4)) fun x => by
      --> x : ℝ
      --> ⊢ (t * rexp x * (1 - t + t * rexp x) - t * rexp x * (t * rexp x)) / (1 - t + t * rexp x) ^ 2 - 1 / 4 ≤ 0 x
      simp only [Pi.zero_apply, sub_nonpos]; rw [div_le_iff₀ (pow_pos (p x) 2)]; /-> ⊢ t * rexp x * (1 - t + t * rexp x) - t * rexp x * (t * rexp x) ≤ 1 / 4 * (1 - t + t * rexp x) ^ 2 -/ nlinarith [sq_nonneg (1 - t - t * exp x)]
  have d (x) : HasDerivAt (fun x => log (1 - t + t * exp x) - x ^ 2 / 8) (t * exp x / (1 - t + t * exp x) - x / 4) x :=
    ((((e x).const_add _).log (p x).ne').fun_sub ((hasDerivAt_pow 2 x).div_const 8)).congr_deriv (by simp; /-> x : ℝ  ⊢ 2 * x / 8 = x / 4 -/ ring)
  have m {u v} (l : u < v) := exists_hasDerivAt_eq_slope _ _ l (fun x _ => (d x).continuousAt.continuousWithinAt) fun x _ => d x
  --> m : ∀ {u v : ℝ}, u < v → ∃ c ∈ Set.Ioo u v, t * rexp c / (1 - t + t * rexp c) - c / 4 = (log (1 - t + t * rexp v) - v ^ 2 / 8 - (log (1 - t + t * rexp u) - u ^ 2 / 8)) / (v - u)
  rw [← log_le_iff_le_exp (p D)]
  --> ⊢ log (1 - t + t * rexp D) ≤ t * D + D ^ 2 / 8
  rcases lt_trichotomy D 0 with l | rfl | l
  --> l : D < 0
  · obtain ⟨c, k, q⟩ := m l; have := a k.2.le; simp only [q] at this; rw [le_div_iff₀ (sub_pos.2 l)] at this; simp at this; /-> c : ℝ;  k : c ∈ Set.Ioo D 0;  q : t * rexp c / (1 - t + t * rexp c) - c / 4 = (log (1 - t + t * rexp 0) - 0 ^ 2 / 8 - (log (1 - t + t * rexp D) - D ^ 2 / 8)) / (0 - D);  this : log (1 - t + t * rexp D) ≤ D ^ 2 / 8 + t * D -/ linarith
  --> ⊢ log (1 - t + t * rexp 0) ≤ t * 0 + 0 ^ 2 / 8
  · simp
  --> l : 0 < D
  · obtain ⟨c, k, q⟩ := m l; have := a k.1.le; simp only [q] at this; rw [div_le_iff₀ (sub_pos.2 l)] at this; simp at this; /-> c : ℝ;  k : c ∈ Set.Ioo 0 D;  q : t * rexp c / (1 - t + t * rexp c) - c / 4 = (log (1 - t + t * rexp D) - D ^ 2 / 8 - (log (1 - t + t * rexp 0) - 0 ^ 2 / 8)) / (D - 0);  this : log (1 - t + t * rexp D) ≤ t * D + D ^ 2 / 8 -/ linarith
lemma env_le (c) {a H t : ℝ} (pa : 0 ≤ a) (pH : 0 ≤ H) (h0 : 0 ≤ t) (h1 : t ≤ 1) (e f g) (hf : f = e + H) (hg : g = e + t * H) :
    0 ≤ (1 - t) * env c a H e + t * env c a H f ∧ if 0 ≤ c then (1 - t) * env c a H e + t * env c a H f ≤ exp (-(a * g ^ 2))
      else exp (-(a * g ^ 2)) ≤ (1 - t) * env c a H e + t * env c a H f := by
  have h2 := sub_nonneg.2 h1
  --> h2 : 0 ≤ 1 - t
  unfold env; split_ifs <;> refine ⟨by positivity, ?_⟩
  --> h✝ : 0 ≤ c
  --> ⊢ (1 - t) * rexp (-(a * e * e) - (a * H * (2 * |e| + H)) ^ 2 * 0.125) + t * rexp (-(a * f * f) - (a * H * (2 * |f| + H)) ^ 2 * 0.125) ≤ rexp (-(a * g ^ 2))
  · have k (u : ℝ) (l : |e + f| ≤ 2 * |u| + H) : (a * H * (e + f)) ^ 2 ≤ (a * H * (2 * |u| + H)) ^ 2 := by
      rw [mul_pow, mul_pow (a * H), ← sq_abs (e + f)]; /-> ⊢ (a * H) ^ 2 * |e + f| ^ 2 ≤ (a * H) ^ 2 * (2 * |u| + H) ^ 2 -/ gcongr
    have k1 := k e (abs_le.2 ⟨by linarith [neg_abs_le e], by linarith [le_abs_self e]⟩)
    --> k1 : (a * H * (e + f)) ^ 2 ≤ (a * H * (2 * |e| + H)) ^ 2
    have k2 := k f (abs_le.2 ⟨by linarith [neg_abs_le f], by linarith [le_abs_self f]⟩)
    --> k2 : (a * H * (e + f)) ^ 2 ≤ (a * H * (2 * |f| + H)) ^ 2
    have := mul_le_mul_of_nonneg_right (hoeff h0 h1 (-(a * H * (e + f)))) (exp_pos (-(a * e * e) - (a * H * (e + f)) ^ 2 / 8)).le
    --> this : (1 - t + t * rexp (-(a * H * (e + f)))) * rexp (-(a * e * e) - (a * H * (e + f)) ^ 2 / 8) ≤ rexp (t * -(a * H * (e + f)) + (-(a * H * (e + f))) ^ 2 / 8) * rexp (-(a * e * e) - (a * H * (e + f)) ^ 2 / 8)
    rw [add_mul, mul_assoc t, ← exp_add, ← exp_add] at this
    --> this : (1 - t) * … + t * rexp (-(a * H * (e + f)) + …) ≤ rexp (t * -(a * H * (e + f)) + (-(a * H * (e + f))) ^ 2 / 8 + (-(a * e * e) - (a * H * (e + f)) ^ 2 / 8))
    have z : 0 ≤ a * t * (1 - t) * H ^ 2 := by positivity
    subst hf hg
    --> k : ∀ (u : ℝ), |e + (e + H)| ≤ 2 * |u| + H → (a * H * (e + (e + H))) ^ 2 ≤ (a * H * (2 * |u| + H)) ^ 2
    --> k1 : (a * H * (e + (e + H))) ^ 2 ≤ (a * H * (2 * |e| + H)) ^ 2
    --> k2 : (a * H * (e + (e + H))) ^ 2 ≤ (a * H * (2 * |e + H| + H)) ^ 2
    --> this : (1 - t) * rexp (-(a * e * e) - (a * H * (e + (e + H))) ^ 2 / 8) + t * rexp (-(a * H * (e + (e + H))) + (-(a * e * e) - (a * H * (e + (e + H))) ^ 2 / 8)) ≤ rexp (t * -(a * H * (e + (e + H))) + (-(a * H * (e + (e + H)))) ^ 2 / 8 + (-(a * e * e) - (a * H * (e + (e + H))) ^ 2 / 8))
    --> ⊢ … + t * rexp (-(a * (e + H) * (e + H)) - (a * H * (2 * |e + H| + H)) ^ 2 * 0.125) ≤ rexp (-(a * (e + t * H) ^ 2))
    exact le_trans (add_le_add (mul_le_mul_of_nonneg_left (exp_le_exp.2 (by linarith)) h2) (mul_le_mul_of_nonneg_left (exp_le_exp.2 (by linarith)) h0))
      (this.trans (exp_le_exp.2 (by linarith)))
  --> h✝ : ¬0 ≤ c
  --> ⊢ rexp (-(a * g ^ 2)) ≤ (1 - t) * rexp (a * (H * H * 0.25 - e * e)) + t * rexp (a * (H * H * 0.25 - f * f))
  · refine le_trans (exp_le_exp.2 ?_) (convexOn_exp.2 (Set.mem_univ _) (Set.mem_univ _) h2 h0 (by ring))
    --> ⊢ -(a * g ^ 2) ≤ (1 - t) • (a * (H * H * 0.25 - e * e)) + t • (a * (H * H * 0.25 - f * f))
    subst hf hg; simp only [smul_eq_mul]; /-> ⊢ -(a * (e + t * H) ^ 2) ≤ (1 - t) * (a * (H * H * 0.25 - e * e)) + t * (a * (H * H * 0.25 - (e + H) * (e + H))) -/ linarith [mul_nonneg pa (sq_nonneg (H * (t - 1 / 2)))]
lemma subcell {p x h : ℝ} (l : |p - x| ≤ h) (n : ℕ) : ∃ k < n + 1, ∃ t : ℝ, 0 ≤ t ∧ t ≤ 1 ∧ p = x - h + k * (2 * h / (n + 1 : ℕ)) + t * (2 * h / (n + 1 : ℕ)) := by
  have l := abs_le.1 l
  --> l : -h ≤ p - x ∧ p - x ≤ h
  have e : (n + 1 : ℕ) * (2 * h / (n + 1 : ℕ)) = 2 * h := by field_simp
  generalize 2 * h / (n + 1 : ℕ) = H at *; push_cast at e
  --> H : ℝ;  e : (↑n + 1) * H = 2 * h  ⊢ ∃ k < n + 1, ∃ t, 0 ≤ t ∧ t ≤ 1 ∧ p = x - h + ↑k * H + t * H
  have : ∃ k < n + 1, x - h + k * H ≤ p ∧ p ≤ x - h + (k + 1 : ℕ) * H := by
    rcases cover (fun k => x - h + k * H) (s := p) (by simp; linarith) n with a | ⟨k, a, b⟩
    --> a : x - h + ↑n * H ≤ p
    exacts [⟨n, by simp, a, by push_cast; linarith⟩, ⟨k, by omega, b⟩]
  obtain ⟨k, a, b⟩ := this; obtain ⟨u, t, pu, pt, s, r⟩ := Icc_subset_segment (𝕜 := ℝ) b
  --> k : ℕ;  a : k < n + 1;  b : x - h + ↑k * H ≤ p ∧ p ≤ x - h + ↑(k + 1) * H;  u t : ℝ;  pu : 0 ≤ u
  --> pt : 0 ≤ t;  s : u + t = 1;  r : u • (x - h + ↑k * H) + t • (x - h + ↑(k + 1) * H) = p
  exact ⟨k, a, t, pt, by linarith, by rw [← r, eq_sub_of_add_eq s]; simp; /-> ⊢ (1 - t) * (x - h + ↑k * H) + t * (x - h + (↑k + 1) * H) = x - h + ↑k * H + t * H -/ ring⟩
lemma low_le (F : Facts) (q) {a b c} (ha : a < cn 0) (hb : b < cn 1) (hc : c < cn 2) {p x y z h} (C : Cb p (cz 0 a) (cz 1 b) (cz 2 c) cell) (D : Cb p x y z h)
    (L : low q a b c x y z h = 0) : 0 ≤ ok q + ∑ i ∈ range nT, oc q i * tg i p := by
  trans rst q a b c + ∑ s ∈ range (bn a b c), 1 * (oc q (bi a b c s) * tg (bi a b c s) p)
  --> ⊢ 0 ≤ rst q a b c + ∑ s ∈ range (bn a b c), 1 * (oc q (bi a b c s) * tg (bi a b c s) p)
  · obtain ⟨k, hk, t, t0, t1, et⟩ := subcell D.1 nG; obtain ⟨l, hl, u, u0, u1, eu⟩ := subcell D.2.1 nG; obtain ⟨m, hm, v, v0, v1, ev⟩ := subcell D.2.2 nG
    --> k : ℕ;  hk : k < nG + 1;  t : ℝ;  t0 : 0 ≤ t;  t1 : t ≤ 1
    --> et : co p 0 = x - h + ↑k * (2 * h / ↑(nG + 1)) + t * (2 * h / ↑(nG + 1));  l : ℕ;  hl : l < nG + 1
    --> u : ℝ;  u0 : 0 ≤ u;  u1 : u ≤ 1
    --> eu : co p 1 = y - h + ↑l * (2 * h / ↑(nG + 1)) + u * (2 * h / ↑(nG + 1));  m : ℕ;  hm : m < nG + 1
    --> v : ℝ;  v0 : 0 ≤ v;  v1 : v ≤ 1
    --> ev : co p 2 = z - h + ↑m * (2 * h / ↑(nG + 1)) + v * (2 * h / ↑(nG + 1))
    have pH : 0 ≤ 2 * h / (nG + 1 : ℕ) := by have := (abs_nonneg _).trans D.1; /-> this : 0 ≤ h -/ positivity
    have K (r n) (f g : ℕ → ℝ) (A B C : ℕ → ℕ → ℝ) (H : ∀ k ∈ range (nG + 2), ∀ l ∈ range (nG + 2), ∀ m ∈ range (nG + 2), 0 ≤ r + ∑ s ∈ range n, f s + ∑ s ∈ range n, A k s * B l s * C m s)
        (G : ∀ s, f s + ((1 - t) * A k s + t * A (k + 1) s) * ((1 - u) * B l s + u * B (l + 1) s) * ((1 - v) * C m s + v * C (m + 1) s) ≤ g s) : 0 ≤ r + ∑ s ∈ range n, g s := by
      have cv {t : ℝ} (a : 0 ≤ t) (b : t ≤ 1) {k} (c : k < nG + 1) {w : ℕ → ℕ → ℝ} (h : ∀ k ∈ range (nG + 2), 0 ≤ r + ∑ s ∈ range n, f s + ∑ s ∈ range n, w k s) :
          0 ≤ r + ∑ s ∈ range n, f s + ∑ s ∈ range n, ((1 - t) * w k s + t * w (k + 1) s) := by
        simp only [sum_add_distrib, ← mul_sum]; /-> ⊢ 0 ≤ r + ∑ s ∈ range n, f s + ((1 - t) * ∑ i ∈ range n, w k i + t * ∑ i ∈ range n, w (k + 1) i) -/ linarith [mul_nonneg a (h (k + 1) (by simp; omega)), mul_nonneg (sub_nonneg.2 b) (h k (by simp; /-> ⊢ k < nG + 2 -/ omega))]
      refine (cv t0 t1 hk fun k x => cv u0 u1 hl fun l y => cv v0 v1 hm (H k x l y)).trans ?_
      rw [add_assoc, ← sum_add_distrib]; exact add_le_add_right (sum_le_sum fun s _ => by linarith [G s]) _
    have io (c : Prop) [Decidable c] : (if c then 0 else 1 : ℕ) = 0 ↔ c := by simp
    simp only [low, sum_eq_zero_iff, io] at L
    refine K _ _ _ _ _ _ _ L fun s => ?_; clear L K
    --> s : ℕ  ⊢ (long)
    by_cases w : ta (bi a b c s) 0 * (2 * h / (nG + 1 : ℕ)) * (2 * h / (nG + 1 : ℕ)) < 1.23456789 <;> simp only [w, if_true, if_false, zero_ne_one]
    swap; /-> w : ¬ta (bi a b c s) 0 * (2 * h / ↑(nG + 1)) * (2 * h / ↑(nG + 1)) < 1.23456789  ⊢ far q (bi a b c s) x y z h + ((1 - t) * 0 + t * 0) * ((1 - u) * 0 + u * 0) * ((1 - v) * 0 + v * 0) ≤ … -/ · linarith [far_le F q (bi a b c s) D]
    --> w : ta (bi a b c s) 0 * (2 * h / ↑(nG + 1)) * (2 * h / ↑(nG + 1)) < 1.23456789  ⊢ (long)
    clear w; generalize bi a b c s = i; generalize 2 * h / (nG + 1 : ℕ) = H at *
    --> i : ℕ;  H : ℝ;  et : co p 0 = x - h + ↑k * H + t * H;  eu : co p 1 = y - h + ↑l * H + u * H
    --> ev : co p 2 = z - h + ↑m * H + v * H;  pH : 0 ≤ H  ⊢ (long)
    have E (d) (hd : d < 3) {t x : ℝ} {k : ℕ} (t0 : 0 ≤ t) (t1 : t ≤ 1) (e : co p d = x - h + k * H + t * H) :=
      env_le (oc q i) (ta_pos F i hd) pH t0 t1 (x - h + k * H - ex i d) (x - h + (k + 1 : ℕ) * H - ex i d) (co p d - ex i d) (by push_cast; ring) (by linarith)
    obtain ⟨a0, a1⟩ := E 0 (by simp) t0 t1 et; obtain ⟨b0, b1⟩ := E 1 (by simp) u0 u1 eu; obtain ⟨c0, c1⟩ := E 2 (by simp) v0 v1 ev
    --> a0 : 0 ≤ (1 - t) * env (oc q i) (ta i 0) H (x - h + ↑k * H - ex i 0) + t * env (oc q i) (ta i 0) H (x - h + ↑(k + 1) * H - ex i 0)
    --> a1 : if 0 ≤ oc q i then (1 - t) * env (oc q i) (ta i 0) H (x - h + ↑k * H - ex i 0) + t * env (oc q i) (ta i 0) H (x - h + ↑(k + 1) * H - ex i 0) ≤ rexp (-(ta i 0 * (co p 0 - ex i 0) ^ 2)) else rexp (-(ta i 0 * (co p 0 - ex i 0) ^ 2)) ≤ (1 - t) * env (oc q i) (ta i 0) H (x - h + ↑k * H - ex i 0) + t * env (oc q i) (ta i 0) H (x - h + ↑(k + 1) * H - ex i 0)
    --> b0 : 0 ≤ (1 - u) * env (oc q i) (ta i 1) H (y - h + ↑l * H - ex i 1) + u * env (oc q i) (ta i 1) H (y - h + ↑(l + 1) * H - ex i 1)
    --> b1 : if 0 ≤ oc q i then (1 - u) * env (oc q i) (ta i 1) H (y - h + ↑l * H - ex i 1) + u * env (oc q i) (ta i 1) H (y - h + ↑(l + 1) * H - ex i 1) ≤ rexp (-(ta i 1 * (co p 1 - ex i 1) ^ 2)) else rexp (-(ta i 1 * (co p 1 - ex i 1) ^ 2)) ≤ (1 - u) * env (oc q i) (ta i 1) H (y - h + ↑l * H - ex i 1) + u * env (oc q i) (ta i 1) H (y - h + ↑(l + 1) * H - ex i 1)
    --> c0 : 0 ≤ (1 - v) * env (oc q i) (ta i 2) H (z - h + ↑m * H - ex i 2) + v * env (oc q i) (ta i 2) H (z - h + ↑(m + 1) * H - ex i 2)
    --> c1 : if 0 ≤ oc q i then (1 - v) * env (oc q i) (ta i 2) H (z - h + ↑m * H - ex i 2) + v * env (oc q i) (ta i 2) H (z - h + ↑(m + 1) * H - ex i 2) ≤ rexp (-(ta i 2 * (co p 2 - ex i 2) ^ 2)) else rexp (-(ta i 2 * (co p 2 - ex i 2) ^ 2)) ≤ (1 - v) * env (oc q i) (ta i 2) H (z - h + ↑m * H - ex i 2) + v * env (oc q i) (ta i 2) H (z - h + ↑(m + 1) * H - ex i 2)
    --> ⊢ (long)
    rw [mul_left_comm (1 - t), mul_left_comm t, ← mul_add, zero_add, one_mul, mul_assoc (oc q i), mul_assoc (oc q i), tg, ga, neg_add, neg_add, exp_add, exp_add]
    split_ifs at a1 b1 c1 with s
    --> s : 0 ≤ oc q i
    --> a1 : (1 - t) * env (oc q i) (ta i 0) H (x - h + ↑k * H - ex i 0) + t * env (oc q i) (ta i 0) H (x - h + ↑(k + 1) * H - ex i 0) ≤ rexp (-(ta i 0 * (co p 0 - ex i 0) ^ 2))
    --> b1 : (1 - u) * env (oc q i) (ta i 1) H (y - h + ↑l * H - ex i 1) + u * env (oc q i) (ta i 1) H (y - h + ↑(l + 1) * H - ex i 1) ≤ rexp (-(ta i 1 * (co p 1 - ex i 1) ^ 2))
    --> c1 : (1 - v) * env (oc q i) (ta i 2) H (z - h + ↑m * H - ex i 2) + v * env (oc q i) (ta i 2) H (z - h + ↑(m + 1) * H - ex i 2) ≤ rexp (-(ta i 2 * (co p 2 - ex i 2) ^ 2))
    --> ⊢ (long)
    · exact mul_le_mul_of_nonneg_left (mul_le_mul (mul_le_mul a1 b1 b0 (exp_pos _).le) c1 c0 (by positivity)) s
    --> s : ¬0 ≤ oc q i
    --> a1 : rexp (-(ta i 0 * (co p 0 - ex i 0) ^ 2)) ≤ (1 - t) * env (oc q i) (ta i 0) H (x - h + ↑k * H - ex i 0) + t * env (oc q i) (ta i 0) H (x - h + ↑(k + 1) * H - ex i 0)
    --> b1 : rexp (-(ta i 1 * (co p 1 - ex i 1) ^ 2)) ≤ (1 - u) * env (oc q i) (ta i 1) H (y - h + ↑l * H - ex i 1) + u * env (oc q i) (ta i 1) H (y - h + ↑(l + 1) * H - ex i 1)
    --> c1 : rexp (-(ta i 2 * (co p 2 - ex i 2) ^ 2)) ≤ (1 - v) * env (oc q i) (ta i 2) H (z - h + ↑m * H - ex i 2) + v * env (oc q i) (ta i 2) H (z - h + ↑(m + 1) * H - ex i 2)
    --> ⊢ (long)
    · exact mul_le_mul_of_nonpos_left (mul_le_mul (mul_le_mul a1 b1 (exp_pos _).le a0) c1 (exp_pos _).le (mul_nonneg a0 b0)) (not_le.1 s).le
  --> ⊢ rst q a b c + ∑ s ∈ range (bn a b c), 1 * (oc q (bi a b c s) * tg (bi a b c s) p) ≤ …
  rw [← scat1 (F.bi a ha b hb c hc) _ fun i => oc q i * tg i p, rst, add_assoc, ← sum_add_distrib]
  --> ⊢ ok q + ∑ x ∈ range nT, ((if mult a b c x = 0 then if 0 ≤ oc q x then 0 else oc q x * (fx 0 a x * fx 1 b x * fx 2 c x) else 0) + (∑ s ∈ range (bn a b c), if bi a b c s = x then 1 else 0) * (oc q x * tg x p)) ≤ …
  refine add_le_add_right (sum_le_sum fun i k => ?_) _
  --> i : ℕ;  k : i ∈ range nT
  --> ⊢ (if mult a b c i = 0 then if 0 ≤ oc q i then 0 else oc q i * (fx 0 a i * fx 1 b i * fx 2 c i) else 0) + (∑ s ∈ range (bn a b c), if bi a b c s = i then 1 else 0) * (oc q i * tg i p) ≤ oc q i * tg i p
  rw [show (∑ s ∈ range (bn a b c), if bi a b c s = i then (1:ℝ) else 0) = mult a b c i by simp [mult]]
  --> ⊢ … + ↑(mult a b c i) * (oc q i * tg i p) ≤ oc q i * tg i p
  rcases Nat.le_one_iff_eq_zero_or_eq_one.1 (F.mult a ha b hb c hc i (mem_range.1 k)) with e | e; swap; /-> e : mult a b c i = 1 -/ · simp [e]
  --> e : mult a b c i = 0
  simpa only [e, if_true, Nat.cast_zero, zero_mul, add_zero, far, fx, neg_add, exp_add] using far_le F q i C
lemma oct (F : Facts) {q} (hq : q < 2) (p) : 0 ≤ ok q + ∑ i ∈ range nT, oc q i * tg i p := by
  by_cases! o : ∃ d < 3, cn d * cell ≤ |co p d|
  --> o : ∃ d < 3, ↑(cn d) * cell ≤ |co p d|
  · obtain ⟨d, hd, o⟩ := o
    --> d : ℕ;  hd : d < 3;  o : ↑(cn d) * cell ≤ |co p d|
    refine (F.out q hq d hd).trans (add_le_add_right (sum_le_sum fun i _ => ?_) _)
    --> i : ℕ;  x✝ : i ∈ range nT
    --> ⊢ min (oc q i) 0 * rexp (-(ta i d * max (↑(cn d) * cell - |ex i d|) 0 ^ 2)) ≤ oc q i * tg i p
    refine le_trans (mul_le_mul_of_nonpos_left (exp_le_exp.2 (neg_le_neg ?_)) (min_le_right _ _)) (mul_le_mul_of_nonneg_right (min_le_left _ 0) (tg_pos _ _).le)
    --> ⊢ ta i d * … ≤ ta i 0 * (co p 0 - ex i 0) ^ 2 + ta i 1 * (co p 1 - ex i 1) ^ 2 + ta i 2 * (co p 2 - ex i 2) ^ 2
    refine (ax (ta_pos F i hd) (t := co p d - ex i d) (by linarith [abs_sub_abs_le_abs_sub (co p d) (ex i d)])).trans ?_
    --> ⊢ ta i d * (co p d - ex i d) ^ 2 ≤ …
    simpa only [sum_range_succ, sum_range_zero, zero_add] using single_le_sum (f := fun d => ta i d * (co p d - ex i d) ^ 2)
      (fun d h => mul_nonneg (ta_pos F i (mem_range.1 h)) (sq_nonneg _)) (mem_range.2 hd)
  --> o : ∀ d < 3, |co p d| < ↑(cn d) * cell
  have k (d) (hd : d < 3) : ∃ a < cn d, |co p d - cz d a| ≤ cell := by
    have o := abs_lt.1 (o d hd)
    --> o : -(↑(cn d) * cell) < co p d ∧ co p d < ↑(cn d) * cell
    rcases cover (fun a => (2 * a - cn d) * cell) (s := co p d) (by simp; linarith) (cn d) with a | ⟨i, x, a, b⟩; /-> a : (2 * ↑(cn d) - ↑(cn d)) * cell ≤ co p d -/ · linarith
    --> i : ℕ;  x : i < cn d;  a : (2 * ↑i - ↑(cn d)) * cell ≤ co p d
    --> b : co p d ≤ (2 * ↑(i + 1) - ↑(cn d)) * cell
    exact ⟨i, x, by push_cast at b; rw [cz, abs_le]; /-> b : co p d ≤ (2 * (↑i + 1) - ↑(cn d)) * cell  ⊢ -cell ≤ co p d - (2 * ↑i + 1 - ↑(cn d)) * cell ∧ co p d - (2 * ↑i + 1 - ↑(cn d)) * cell ≤ cell -/ constructor <;> linarith⟩
  obtain ⟨a, ha, x⟩ := k 0 (by simp); obtain ⟨b, hb, y⟩ := k 1 (by simp); obtain ⟨c, hc, z⟩ := k 2 (by simp)
  --> a : ℕ;  ha : a < cn 0;  x : |co p 0 - cz 0 a| ≤ cell;  b : ℕ;  hb : b < cn 1
  --> y : |co p 1 - cz 1 b| ≤ cell;  c : ℕ;  hc : c < cn 2;  z : |co p 2 - cz 2 c| ≤ cell
  have C : Cb _ _ _ _ _ := ⟨x, y, z⟩
  --> C : Cb p (cz 0 a) (cz 1 b) (cz 2 c) cell
  have sp {t x h : ℝ} (l : |t - x| ≤ h) : ∃ i ∈ range 2, |t - (x + ((i : ℕ) - 0.5) * h)| ≤ h / 2 := by
    have l := abs_le.1 l
    --> l : -h ≤ t - x ∧ t - x ≤ h
    rcases le_total t x with e | e; use 0; swap; use 1
    --> e : x ≤ t  ⊢ 1 ∈ range 2 ∧ |t - (x + (↑1 - 0.5) * h)| ≤ h / 2
    all_goals exact ⟨by simp, by rw [abs_le]; constructor <;> norm_num <;> linarith⟩
  suffices ∀ k x y z h, Cb p x y z h → Numerics.box q a b c k x y z h = 0 → 0 ≤ ok q + ∑ i ∈ range nT, oc q i * tg i p from
    this _ _ _ _ _ C (F.box q hq a ha b hb c hc)
  --> ⊢ ∀ (k : ℕ) (x y z h : ℝ), Cb p x y z h → Numerics.box q a b c k x y z h = 0 → …
  intro k; induction k using Nat.strong_induction_on with | _ k ih =>
  --> k : ℕ
  --> ih : ∀ m < k, ∀ (x y z h : ℝ), Cb p x y z h → Numerics.box q a b c m x y z h = 0 → 0 ≤ ok q + ∑ i ∈ range nT, oc q i * tg i p
  --> ⊢ ∀ (x y z h : ℝ), …
  intro x y z h D e; rw [Numerics.box] at e; split_ifs at e with u v
  --> x y z h : ℝ;  D : Cb p x y z h;  u : low q a b c x y z h = 0;  e : 0 = 0
  · exact low_le F q ha hb hc C D u
  --> x y z h : ℝ;  D : Cb p x y z h;  u : ¬low q a b c x y z h = 0;  v : ¬k = 0
  --> e : ∑ i ∈ range 2, ∑ j ∈ range 2, ∑ l ∈ range 2, Numerics.box q a b c (k - 1) (x + (↑i - 0.5) * h) (y + (↑j - 0.5) * h) (z + (↑l - 0.5) * h) (h / 2) = 0
  obtain ⟨i, hi, x⟩ := sp D.1; obtain ⟨j, hj, y⟩ := sp D.2.1; obtain ⟨l, hl, z⟩ := sp D.2.2
  --> D : Cb p x✝ y✝ z✝ h;  u : ¬low q a b c x✝ y✝ z✝ h = 0
  --> e : ∑ i ∈ range 2, ∑ j ∈ range 2, ∑ l ∈ range 2, Numerics.box q a b c (k - 1) (x✝ + (↑i - 0.5) * h) (y✝ + (↑j - 0.5) * h) (z✝ + (↑l - 0.5) * h) (h / 2) = 0
  --> i : ℕ;  hi : i ∈ range 2;  x : |co p 0 - (x✝ + (↑i - 0.5) * h)| ≤ h / 2;  j : ℕ;  hj : j ∈ range 2
  --> y : |co p 1 - (y✝ + (↑j - 0.5) * h)| ≤ h / 2;  l : ℕ;  hl : l ∈ range 2
  --> z : |co p 2 - (z✝ + (↑l - 0.5) * h)| ≤ h / 2
  simp only [sum_eq_zero_iff] at e
  --> e : ∀ i ∈ range 2, ∀ i_1 ∈ range 2, ∀ i_2 ∈ range 2, Numerics.box q a b c (k - 1) (x✝ + (↑i - 0.5) * h) (y✝ + (↑i_1 - 0.5) * h) (z✝ + (↑i_2 - 0.5) * h) (h / 2) = 0
  exact ih _ (by omega) _ _ _ _ ⟨x, y, z⟩ (e i hi j hj l hl)
end Sol

namespace Sol

open Real Numerics
def qM (n : ℕ) (M : ℕ → ℕ → ℝ) (a b : ℕ → ℝ) : ℝ := ∑ i ∈ range n, ∑ j ∈ range n, a i * M i j * b j
lemma qMB (n) {M : ℕ → ℕ → ℝ} (h : ∀ i j, M i j = M j i) : Bil (qM n M) :=
  ⟨fun a b => sum_comm.trans (sc fun i => sc fun j => by rw [h]; /-> ⊢ a j * M i j * b i = b i * M i j * a j -/ ring),
   fun a b c => by simp only [qM, Pi.add_apply, add_mul, sum_add_distrib], fun r a c => by simp only [qM, Pi.smul_apply, smul_eq_mul]; /-> ⊢ ∑ x ∈ range n, ∑ x_1 ∈ range n, r * a x * M x x_1 * c x_1 = r * ∑ i ∈ range n, ∑ j ∈ range n, a i * M i j * c j -/ sums⟩
lemma lc_fun (n c) (f : ℕ → ℕ → ℝ) (k) : lc n c f k = ∑ i ∈ range n, c i * f i k := by simp [lc]
lemma rv_pos (i) : 0 < rv i := by unfold rv; split_ifs with h; /-> h : v0 < ev i  ⊢ 0 < ev i - v0 -/ exacts [sub_pos.2 h, one_pos]
def RU (i : ℕ) : H1 := eo i • NH (rv i) (ex i)
lemma RU_ip {v} (h : 0 < v) (R i) : ip μw (NH v R).1 (RU i).1 = eo i * nn (v + rv i) (r2 R (ex i)) := by
  rw [RU, Prod.smul_fst, (ipB _).smulr, ip_NH h (rv_pos i)]
lemma RU_rp (F : Facts) {i} (h : v0 < ev i) : Rp v0 (PM i) (RU i) :=
  ⟨HD.smul_mem _ (HD.smul_mem _ (GH_mem (inv_pos.2 (rv_pos i)) _)), fun x => by
    --> ⊢ ip μw (NH v0 (co x)).1 (RU i).1 = (PM i) x
    rw [RU_ip F.pos.1, rv, if_pos h, add_sub_cancel, ev, nn, one_div, inv_inv, PM_ap, pg, gs, show eo i = vol (ea i) from rfl,
      mul_inv_cancel_left₀ (vol_pos (ea_pos i)).ne', div_inv_eq_mul]; congr 1; /-> ⊢ -(r2 (co x) (ex i) * ea i) = -ea i * r2 (co x) (ex i) -/ ring⟩
lemma RK_eq (i j) : KK (RU i) (RU j) / (4 * π) = RK i j := by
  simp only [RU, NH, KB.smull, KB.smulr, KK_GH (inv_pos.2 (rv_pos i)) (inv_pos.2 (rv_pos j))]
  --> ⊢ eo i * ((vol (rv i)⁻¹)⁻¹ * (eo j * ((vol (rv j)⁻¹)⁻¹ * (2 * kin (rv i)⁻¹ (rv j)⁻¹ (r2 (ex i) (ex j)))))) / (4 * π) = RK i j
  change _ = eo i / vol (1 / rv i) * (eo j / vol (1 / rv j)) * kin (1 / rv i) (1 / rv j) (r2 (ex i) (ex j)) / (2 * π)
  --> ⊢ … = eo i / vol (1 / rv i) * (eo j / vol (1 / rv j)) * kin (1 / rv i) (1 / rv j) (r2 (ex i) (ex j)) / (2 * π)
  simp only [one_div]; /-> ⊢ … = eo i / vol (rv i)⁻¹ * (eo j / vol (rv j)⁻¹) * kin (rv i)⁻¹ (rv j)⁻¹ (r2 (ex i) (ex j)) / (2 * π) -/ ring
lemma RK_lc (n c) (k : ℕ → ℕ) : KK (lc n c fun i => RU (k i)) (lc n c fun i => RU (k i)) / (4 * π) = QF n (fun i j => RK (k i) (k j)) c := by
  simp only [KB.qf, QF, ← RK_eq]; /-> ⊢ (∑ x ∈ range n, ∑ x_1 ∈ range n, c x * KK (RU (k x)) (RU (k x_1)) * c x_1) / (4 * π) = ∑ x ∈ range n, ∑ x_1 ∈ range n, c x * (KK (RU (k x)) (RU (k x_1)) / (4 * π)) * c x_1 -/ sums
lemma Ga_symm (k l) : Ga k l = Ga l k := by rw [Ga, Ga, max_comm, min_comm]
lemma Ga_psd (F : Facts) : PSD nK fun k l => Ga k l - 2 * ∑ m ∈ range 21, ∑ s ∈ range (rk m), yz m s k * yz m s l - RK (au k) (au l) := fun x => by
  --> ⊢ 0 ≤ QF nK (fun k l => Ga k l - 2 * ∑ m ∈ range 21, ∑ s ∈ range (rk m), yz m s k * yz m s l - RK (au k) (au l)) x
  rw [← QF_tri]; /-> ⊢ 0 ≤ QF nK (fun i j => if j ≤ i then tw i j * (Ga i j - 2 * ∑ m ∈ range 21, ∑ s ∈ range (rk m), yz m s i * yz m s j - RK (au i) (au j)) else 0) x -/ · exact F.y2 x
  --> ⊢ ∀ (i j : ℕ), Ga i j - 2 * ∑ m ∈ range 21, ∑ s ∈ range (rk m), yz m s i * yz m s j - RK (au i) (au j) = Ga j i - 2 * ∑ m ∈ range 21, ∑ s ∈ range (rk m), yz m s j * yz m s i - RK (au j) (au i)
  intro k l; /-> k l : ℕ  ⊢ Ga k l - 2 * ∑ m ∈ range 21, ∑ s ∈ range (rk m), yz m s k * yz m s l - RK (au k) (au l) = Ga l k - 2 * ∑ m ∈ range 21, ∑ s ∈ range (rk m), yz m s l * yz m s k - RK (au l) (au k) -/ simp only [Ga_symm k, ← RK_eq, KB.symm (RU (au k)), mul_comm (yz _ _ k)]
def pv (m s : ℕ) : 𝓑 := lc nU (yp m s) fun i => PV (oT + i)
def fm (m s : ℕ) : 𝓑 := lc nK (yx m s) fun k => PM (au k)
lemma zeta (F : Facts) {m} (h : m < 21) : Fu (nB + 21 + m) = ∑ s ∈ range (rk m), fm m s * pv m s := by
  rw [isf_eq (F.fH m h).2]; ext x
  --> x : Space
  --> ⊢ (lc nZ (fun i => if 12 = 12 then zc m i else if 12 = 11 then 1 else GC 12 m i) fun i => PV (oZ + i)) x = (∑ s ∈ range (rk m), fm m s * pv m s) x
  simp only [if_true, lc_ap, zc, BoundedContinuousFunction.sum_apply, BoundedContinuousFunction.mul_apply, fm, pv]
  --> ⊢ ∑ i ∈ range nZ, (∑ k ∈ range nK, if iv i k < nU then yy m k (iv i k) * yk k (iv i k) else 0) * (PV (oZ + i)) x = ∑ x_1 ∈ range (rk m), (∑ i ∈ range nK, yx m x_1 i * (PM (au i)) x) * ∑ i ∈ range nU, yp m x_1 i * (PV (oT + i)) x
  trans ∑ k ∈ range nK, ∑ i ∈ range nU, yy m k i * (PM (au k) x * PV (oT + i) x); swap; /-> ⊢ ∑ k ∈ range nK, ∑ i ∈ range nU, yy m k i * ((PM (au k)) x * (PV (oT + i)) x) = … -/ · unfold yy; /-> ⊢ ∑ k ∈ range nK, ∑ i ∈ range nU, (∑ s ∈ range (rk m), yx m s k * yp m s i) * ((PM (au k)) x * (PV (oT + i)) x) = … -/ sums
  --> ⊢ … = ∑ k ∈ range nK, ∑ i ∈ range nU, yy m k i * ((PM (au k)) x * (PV (oT + i)) x)
  simp only [sum_mul]; rw [sum_comm]; refine sr fun k hk => ?_
  --> k : ℕ;  hk : k < nK
  --> ⊢ ∑ x_1 ∈ range nZ, (if iv x_1 k < nU then yy m k (iv x_1 k) * yk k (iv x_1 k) else 0) * (PV (oZ + x_1)) x = …
  obtain ⟨-, a, b⟩ := F.y1 k hk
  --> a : ∀ i < nU, ix k i < nZ ∧ iv (ix k i) k = i ∧ isp (au k) (oT + i) (oZ + ix k i) = 1
  --> b : ∀ p < nZ, nU ≤ iv p k ∨ ix k (iv p k) = p
  simp only [ite_mul, zero_mul]; rw [← sum_filter]; symm
  --> ⊢ … = ∑ a ∈ range nZ with iv a k < nU, yy m k (iv a k) * yk k (iv a k) * (PV (oZ + a)) x
  refine sum_nbij' (ix k) (iv · k) (fun i y => ?_) (by simp) (fun i y => (a i (mem_range.1 y)).2.1) (fun p y => ?_) fun i y => ?_
  --> i : ℕ;  y : i ∈ range nU  ⊢ ix k i ∈ {a ∈ range nZ | iv a k < nU}
  · have := a i (mem_range.1 y); /-> this : ix k i < nZ ∧ iv (ix k i) k = i ∧ isp (au k) (oT + i) (oZ + ix k i) = 1 -/ simpa [this] using y
  --> p : ℕ;  y : p ∈ {a ∈ range nZ | iv a k < nU}  ⊢ ix k (iv p k) = p
  · simp at y; /-> y : p < nZ ∧ iv p k < nU -/ exact (b p y.1).resolve_left (by omega)
  --> i : ℕ;  y : i ∈ range nU  ⊢ … = yy m k (iv (ix k i) k) * yk k (iv (ix k i) k) * (PV (oZ + ix k i)) x
  · have := a i (mem_range.1 y); rw [this.2.1, isp_ap this.2.2, yk]; /-> this : ix k i < nZ ∧ iv (ix k i) k = i ∧ isp (au k) (oT + i) (oZ + ix k i) = 1  ⊢ yy m k i * (kp (au k) (oT + i) * (PV (oZ + ix k i)) x) = yy m k i * kp (au k) (oT + i) * (PV (oZ + ix k i)) x -/ ring
def ΦY (q : 𝓑 → 𝓑 → ℝ) : ℝ := ∑ m ∈ range 21, q (ho m) (Fu (nB + 21 + m)) - ∑ m ∈ range 21, ∑ s ∈ range (rk m), q (fm m s * ho m) (pv m s)
  - 1 / 2 * (∑ a ∈ range 21, ∑ b ∈ range 21, yA a b * q (ho a) (ho b)
    - ∑ m ∈ range 21, ∑ s ∈ range (rk m), ∑ t ∈ range (rk m), yg m s t * q (pv m s) (pv m t) + ∑ m ∈ range 21, ∑ s ∈ range (rk m), q (pv m s) (pv m s))
lemma longr (F : Facts) (s : St μw 42) : s.Pot (lc nHa hc fun k => PM (hi k)) + ∑ A ∈ range 15, Zn A * s.Pot (WN (v0 + vA) (Rn A)) - cG + ΦY s.γ
    ≤ 1 / 2 * s.Pair (WB (v0 + v0)) := by
  have B := ipB (pm μw 42)
  --> B : Bil (ip (pm μw 42))
  obtain ⟨T, hT⟩ : ∃ T, T = (range 21).sigma fun m => range (rk m) := ⟨_, rfl⟩
  have sT (f : ℕ → ℕ → ℝ) : ∑ m ∈ range 21, ∑ s ∈ range (rk m), f m s = ∑ t ∈ T, f t.1 t.2 := by rw [hT, sum_sigma]
  obtain ⟨Y, hY⟩ : ∃ Y : ℕ → 𝓡 42, ∀ k, Y k = ∑ t ∈ T, yx t.1 t.2 k • s.Y (ho t.1) (pv t.1 t.2) := ⟨_, fun _ => rfl⟩
  have g := gsq s 15 Zn Rn F.pos.1 F.pos.2.1 (Rp.lc (fun k h => RU_rp F (F.hidx k h).2.2) hc) (fun k h => RU_rp F (F.y1 k h).1) Y
    (fun k => by simp only [hY, B.sumr, B.smulr, St.Y_orth, mul_zero, sum_const_zero])
  have y := s.Ylem T (fun t => ho t.1) (fun t => pv t.1 t.2) (fun t u => ∑ k ∈ range nK, yz t.1 t.2 k * yx u.1 u.2 k)
    (fun t u => by simp only [yz, sum_mul]; /-> t u : (_ : ℕ) × ℕ  ⊢ ∑ k ∈ range nK, ∑ i ∈ range nK, yx t.fst t.snd i * Ga k i * yx u.fst u.snd k = ∑ k ∈ range nK, ∑ i ∈ range nK, yx u.fst u.snd i * Ga k i * yx t.fst t.snd k -/ exact sum_comm.trans (sc fun i => sc fun j => by rw [Ga_symm]; /-> i j : ℕ  ⊢ yx t.fst t.snd i * Ga i j * yx u.fst u.snd j = yx u.fst u.snd j * Ga i j * yx t.fst t.snd i -/ ring))
    (fun t h => by simp [hT] at h; /-> t : (_ : ℕ) × ℕ;  h : t.fst < 21 ∧ t.snd < rk t.fst  ⊢ ip μw (ho t.fst) (ho t.fst) = 1 -/ simp [ho_on F _ h.1 _ h.1])
  have e1 (t : Σ _ : ℕ, ℕ) : ∑ u ∈ T, (∑ k ∈ range nK, yz t.1 t.2 k * yx u.1 u.2 k) • s.Y (ho u.1) (pv u.1 u.2) = lc nK (yz t.1 t.2) Y := by
    simp only [lc, hY, sum_smul, smul_sum, mul_smul]; /-> ⊢ ∑ x ∈ T, ∑ x_1 ∈ range nK, yz t.fst t.snd x_1 • yx x.fst x.snd x_1 • s.Y (ho x.fst) (pv x.fst x.snd) = ∑ x ∈ range nK, ∑ x_1 ∈ T, yz t.fst t.snd x • yx x_1.fst x_1.snd x • s.Y (ho x_1.fst) (pv x_1.fst x_1.snd) -/ exact sum_comm
  have e2 : ∑ t ∈ T, ip (pm μw 42) (lc nK (yz t.1 t.2) Y) (s.Y (ho t.1) (pv t.1 t.2)) = TR nK Ga fun i j => ip (pm μw 42) (Y i) (Y j) := by
    have this (i j) : ip (pm μw 42) (Y i) (Y j) = ∑ t ∈ T, yx t.1 t.2 j * ip (pm μw 42) (Y i) (s.Y (ho t.1) (pv t.1 t.2)) := by rw [hY j]; /-> ⊢ ip (pm μw 42) (Y i) (∑ t ∈ T, yx t.fst t.snd j • s.Y (ho t.fst) (pv t.fst t.snd)) = … -/ simp only [B.sumr, B.smulr]
    simp only [B.lcl, yz, TR, this]; /-> ⊢ ∑ t ∈ T, ∑ i ∈ range nK, (∑ k ∈ range nK, yx t.fst t.snd k * Ga i k) * ip (pm μw 42) (Y i) (s.Y (ho t.fst) (pv t.fst t.snd)) = ∑ x ∈ range nK, ∑ x_1 ∈ range nK, Ga x x_1 * ∑ t ∈ T, yx t.fst t.snd x_1 * ip (pm μw 42) (Y x) (s.Y (ho t.fst) (pv t.fst t.snd)) -/ sums
  simp only [e1, mul_sub, sum_sub_distrib] at y; rw [e2, ← mul_sum, B.tr1] at y
  have p := B.psd (ipP _) (Ga_psd F) Y
  --> p : 0 ≤ TR nK (fun k l => Ga k l - 2 * ∑ m ∈ range 21, ∑ s ∈ range (rk m), yz m s k * yz m s l - RK (au k) (au l)) fun i j => ip (pm μw 42) (Y i) (Y j)
  simp only [TR, sub_mul, sum_sub_distrib, sT, mul_assoc (2:ℝ), ← mul_sum (a := (2:ℝ))] at p
  --> p : 0 ≤ ∑ x ∈ range nK, ∑ x_1 ∈ range nK, Ga x x_1 * ip (pm μw 42) (Y x) (Y x_1) - 2 * ∑ i ∈ range nK, ∑ i_1 ∈ range nK, (∑ t ∈ T, yz t.fst t.snd i * yz t.fst t.snd i_1) * ip (pm μw 42) (Y i) (Y i_1) - ∑ x ∈ range nK, ∑ x_1 ∈ range nK, RK (au x) (au x_1) * ip (pm μw 42) (Y x) (Y x_1)
  have e3 : ∑ k ∈ range nK, ip (pm μw 42) (∑ l, At l (PM (au k)) * s.Ψ) (Y k) =
      ∑ m ∈ range 21, ∑ t ∈ range (rk m), s.γ (fm m t * ho m) (pv m t) - ∑ m ∈ range 21, s.γ (ho m) (Fu (nB + 21 + m)) := by
    rw [sr (n := 21) (f := fun m => s.γ (ho m) (Fu (nB + 21 + m))) fun m h => by rw [zeta F h, s.γB.sumr]]
    --> ⊢ … = … - ∑ a ∈ range 21, ∑ i ∈ range (rk a), s.γ (ho a) (fm a i * pv a i)
    simp only [hY, B.sumr, B.smulr, St.Y_comm, sT]
    --> ⊢ ∑ x ∈ range nK, ∑ x_1 ∈ T, yx x_1.fst x_1.snd x * (s.γ (PM (au x) * ho x_1.fst) (pv x_1.fst x_1.snd) - s.γ (ho x_1.fst) (PM (au x) * pv x_1.fst x_1.snd)) = ∑ t ∈ T, s.γ (fm t.fst t.snd * ho t.fst) (pv t.fst t.snd) - ∑ t ∈ T, s.γ (ho t.fst) (fm t.fst t.snd * pv t.fst t.snd)
    simp only [fm, lc, sum_mul, smul_mul_assoc, s.γB.sumr, s.γB.suml, s.γB.smulr, s.γB.smull, mul_sub, sum_sub_distrib]; /-> ⊢ ∑ x ∈ range nK, ∑ x_1 ∈ T, yx x_1.fst x_1.snd x * … - ∑ x ∈ range nK, ∑ x_1 ∈ T, yx x_1.fst x_1.snd x * … = ∑ x ∈ T, ∑ x_1 ∈ range nK, yx x.fst x.snd x_1 * s.γ (PM (au x_1) * ho x.fst) (pv x.fst x.snd) - ∑ x ∈ T, ∑ x_1 ∈ range nK, yx x.fst x.snd x_1 * s.γ (ho x.fst) (PM (au x_1) * pv x.fst x.snd) -/ congr 1 <;> exact sum_comm
  have e4 : ∑ t ∈ T, ∑ u ∈ T, (∑ k ∈ range nK, yz t.1 t.2 k * yx u.1 u.2 k) * (ip μw (pv t.1 t.2) (pv u.1 u.2) * s.γ (ho t.1) (ho u.1))
      = ∑ a ∈ range 21, ∑ b ∈ range 21, yA a b * s.γ (ho a) (ho b) := by
    have this (a s b t) : ip μw (pv a s) (pv b t) = ∑ j ∈ range nU, yp b t j * yq a s j := by
      rw [(ipB _).symm, pv, (ipB _).lcl]; simp only [pv, (ipB _).lcr, So_eq]; /-> ⊢ ∑ x ∈ range nU, yp b t x * ∑ x_1 ∈ range nU, yp a s x_1 * So (oT + x) (oT + x_1) = ∑ j ∈ range nU, yp b t j * yq a s j -/ rfl
    simp only [hT, sum_sigma, this]; refine sc fun a => ?_; rw [sum_comm]; refine sc fun b => ?_
    --> a b : ℕ
    --> ⊢ ∑ x ∈ range (rk a), ∑ x_1 ∈ range (rk b), (∑ x_2 ∈ range nK, yz a x x_2 * yx b x_1 x_2) * ((∑ x_2 ∈ range nU, yp b x_1 x_2 * yq a x x_2) * s.γ (ho a) (ho b)) = yA a b * s.γ (ho a) (ho b)
    simp only [yA, yy, yw]; /-> ⊢ … = (∑ k ∈ range nK, ∑ j ∈ range nU, (∑ s ∈ range (rk b), yx b s k * yp b s j) * ∑ s ∈ range (rk a), yz a s k * yq a s j) * s.γ (ho a) (ho b) -/ sums
  have e5 : ∑ t ∈ T, ∑ u ∈ T, (∑ k ∈ range nK, yz t.1 t.2 k * yx u.1 u.2 k) * (ip μw (ho t.1) (ho u.1) * s.γ (pv t.1 t.2) (pv u.1 u.2))
      = ∑ m ∈ range 21, ∑ r ∈ range (rk m), ∑ t ∈ range (rk m), yg m r t * s.γ (pv m r) (pv m t) := by
    simp only [hT, sum_sigma]; refine sr fun a h => sc fun r => ?_
    --> a : ℕ;  h : a < 21;  r : ℕ
    --> ⊢ ∑ x ∈ range 21, ∑ x_1 ∈ range (rk x), (∑ x_2 ∈ range nK, yz a r x_2 * yx x x_1 x_2) * (ip μw (ho a) (ho x) * s.γ (pv a r) (pv x x_1)) = ∑ t ∈ range (rk a), yg a r t * s.γ (pv a r) (pv a t)
    rw [sum_eq_single_of_mem a (mem_range.2 h) fun b k n => by simp [ho_on F a h b (mem_range.1 k), n.symm]]; /-> ⊢ ∑ x ∈ range (rk a), (∑ x_1 ∈ range nK, yz a r x_1 * yx a x x_1) * (ip μw (ho a) (ho a) * s.γ (pv a r) (pv a x)) = … -/ simp [ho_on F a h a h, yg]
  have e6 : ∑ A ∈ range 15, Zn A * ip μw (NH vA (Rn A)).1 (lc nHa hc fun k => RU (hi k)).1 = ∑ k ∈ range nHa, hc k * xH (hi k) := by
    have this (i) : xH i = ∑ A ∈ range 15, Zn A * (eo i * nn (vA + rv i) (r2 (Rn A) (ex i))) := by simp only [xH, one_div]; /-> ⊢ ∑ x ∈ range 15, Zn x * (eo i * ((nvol (vA + rv i)⁻¹)⁻¹ * rexp (-(((Rn x 0 - ex i 0) ^ 2 + (Rn x 1 - ex i 1) ^ 2 + (Rn x 2 - ex i 2) ^ 2) / (vA + rv i))))) = … -/ rfl
    simp only [lc_fst, (ipB _).lcr, RU_ip F.pos.2.1, this]; /-> ⊢ ∑ x ∈ range 15, Zn x * ∑ x_1 ∈ range nHa, hc x_1 * (eo (hi x_1) * nn (vA + rv (hi x_1)) (r2 (Rn x) (ex (hi x_1)))) = ∑ x ∈ range nHa, hc x * ∑ A ∈ range 15, Zn A * (eo (hi x) * nn (vA + rv (hi x)) (r2 (Rn A) (ex (hi x)))) -/ sums
  rw [e4, e5] at y; rw [e3, e6, RK_lc] at g
  --> y : ((TR nK Ga fun i j => ip (pm μw 42) (Y i) (Y j)) - 2 * TR nK (fun i j => ∑ t ∈ T, yz t.fst t.snd i * yz t.fst t.snd j) fun i j => ip (pm μw 42) (Y i) (Y j)) ≤ ∑ a ∈ range 21, ∑ b ∈ range 21, yA a b * s.γ (ho a) (ho b) - ∑ m ∈ range 21, ∑ r ∈ range (rk m), ∑ t ∈ range (rk m), yg m r t * s.γ (pv m r) (pv m t) + ∑ t ∈ T, s.γ (pv t.fst t.snd) (pv t.fst t.snd)
  simp only [RK_eq, W_r2 (add_pos F.pos.2.1 F.pos.2.1), QF, TR, Nat.cast_ofNat] at g y; simp only [r2] at g
  --> y : ∑ x ∈ range nK, ∑ x_1 ∈ range nK, Ga x x_1 * ip (pm μw 42) (Y x) (Y x_1) - 2 * ∑ x ∈ range nK, ∑ x_1 ∈ range nK, (∑ t ∈ T, yz t.fst t.snd x * yz t.fst t.snd x_1) * ip (pm μw 42) (Y x) (Y x_1) ≤ …
  rw [cG, ΦY, Wn_eq (add_pos F.pos.1 F.pos.1) le_rfl]; linear_combination 1 / 2 * g + 1 / 2 * y + 1 / 2 * p - 1 / 2 * sT fun m t => s.γ (pv m t) (pv m t)
def TG (i : ℕ) : 𝓑 := bc (tg i)
lemma TG_ap (F : Facts) (i x) : TG i x = tg i x := bc_apply (M := 1) (by unfold tg ga; fun_prop) (fun x => by
  --> ⊢ |tg i x| ≤ 1
  have := ta_pos F i (d := 0) (by simp); have := ta_pos F i (d := 1) (by simp); have := ta_pos F i (d := 2) (by simp)
  --> this✝¹ : 0 ≤ ta i 0;  this✝ : 0 ≤ ta i 1;  this : 0 ≤ ta i 2
  rw [tg, ga, abs_exp, exp_le_one_iff, neg_nonpos]; positivity) x
lemma hasM (m f g : 𝓑) : HasI volume (fun x => m x * fn f x * fn g x) (ip μw (m * f) g) := by simpa only [fn_mul] using hasIp (m * f) g
lemma bessel (F : Facts) (r : 𝓑) (b : ℕ → ℕ → ℝ) : ∑ m ∈ range 21, ∑ s ∈ range (rk m), ip μw (fm m s * ho m) r * b m s
    ≤ lB * ip μw (TG 0 * r) r + Wn (v0 + v0) 0 / (4 * lB) * ∑ m ∈ range 21, yD m * ∑ s ∈ range (rk m), ∑ t ∈ range (rk m), yg m s t * (b m s * b m t) := by
  obtain ⟨p0, -, -, -, -, -, pl, -⟩ := F.pos
  --> p0 : 0 < v0;  pl : 0 < lB
  have B := qMB nK Ga_symm
  --> B : Bil (qM nK Ga)
  have le (v) : QF nK (fun i j => RK (au i) (au j)) v ≤ qM nK Ga v v := by
    have := Ga_psd F v; simp only [QF_sub, QF_mul, QF_sum] at this
    --> this : 0 ≤ QF nK Ga v - 2 * ∑ x ∈ range 21, ∑ k ∈ range (rk x), QF nK (fun i j => yz x k i * yz x k j) v - QF nK (fun i j => RK (au i) (au j)) v
    have z : 0 ≤ ∑ m ∈ range 21, ∑ s ∈ range (rk m), QF nK (fun k l => yz m s k * yz m s l) v :=
      sum_nonneg fun m _ => sum_nonneg fun s _ => (mul_self_nonneg (∑ k ∈ range nK, yz m s k * v k)).trans (le_of_eq (by unfold QF; /-> m : ℕ;  x✝¹ : m ∈ range 21;  s : ℕ;  x✝ : s ∈ range (rk m)  ⊢ (∑ k ∈ range nK, yz m s k * v k) * ∑ k ∈ range nK, yz m s k * v k = ∑ i ∈ range nK, ∑ j ∈ range nK, v i * (fun k l => yz m s k * yz m s l) i j * v j -/ sums))
    change _ ≤ QF _ _ _; /-> ⊢ QF nK (fun i j => RK (au i) (au j)) v ≤ QF nK Ga v -/ linarith
  have P (v) : 0 ≤ qM nK Ga v v := le_trans (by rw [← RK_lc]; exact div_nonneg (KP _) (by positivity)) (le v)
  let β (m) := lc (rk m) (b m) (yx m)
  have H (a c) := HasI.bil (μ := volume) nH nH (GC 0 a) (GC 0 c) (f := fun i => pg (oH + i)) (g := fun i => pg (oH + i)) (w := fun x => (tg 0 x)⁻¹) (E := hw) fun i x j y => by
    --> a c i : ℕ;  x : i < nH;  j : ℕ;  y : j < nH
    --> ⊢ HasI volume (fun x => pg (oH + i) x * pg (oH + j) x * (tg 0 x)⁻¹) (hw i j)
    simp only [← div_eq_mul_inv, pg, tg, gs_ga, ga_gq, gq_mul, gq_div]
    --> ⊢ HasI volume (fun x => gq (fun d => ea (oH + i) + ea (oH + j) - ta 0 d) (fun d => ea (oH + i) * ex (oH + i) d + ea (oH + j) * ex (oH + j) d - ta 0 d * ex 0 d) (fun d => ea (oH + i) * ex (oH + i) d * ex (oH + i) d + ea (oH + j) * ex (oH + j) d * ex (oH + j) d - ta 0 d * ex 0 d * ex 0 d) x) (hw i j)
    exact hasGq (fun d h => by linarith [F.y3.1 i x d h, F.y3.1 j y d h]) _ _
  --> H : ∀ (a c : ℕ), HasI volume (fun x => ((∑ i ∈ range nH, GC 0 a i * pg (oH + i) x) * ∑ k ∈ range nH, GC 0 c k * pg (oH + k) x) * (tg 0 x)⁻¹) (∑ i ∈ range nH, ∑ k ∈ range nH, GC 0 a i * hw i k * GC 0 c k)
  have w0 : 0 < W (v0 + v0) 0 := by rw [W_zero]; /-> ⊢ 0 < 2 / √π * (√(v0 + v0))⁻¹ -/ positivity
  rw [Wn_eq (add_pos p0 p0) le_rfl]
  --> ⊢ … ≤ lB * ip μw (TG 0 * r) r + W (v0 + v0) 0 / (4 * lB) * …
  refine ((HasI.sum (range 21) fun m _ => HasI.sum (range (rk m)) fun s _ => ((hasM (fm m s) (ho m) r).mul (b m s)).of (fun _ => rfl) (mul_comm _ _)).le
    (((hasM (TG 0) r r).mul lB).add ((HasI.sum (range 21) fun a _ => HasI.sum (range 21) fun c _ => (H a c).mul (qM nK Ga (β a) (β c))).mul (W (v0 + v0) 0 / (4 * lB)))) fun x => ?_).trans ?_
  --> x : Space
  --> ⊢ ∑ i ∈ range 21, ∑ i_1 ∈ range (rk i), b i i_1 * ((fm i i_1) x * fn (ho i) x * fn r x) ≤ lB * ((TG 0) x * fn r x * fn r x) + W (v0 + v0) 0 / (4 * lB) * ∑ i ∈ range 21, ∑ i_1 ∈ range 21, qM nK Ga (β i) (β i_1) * (((∑ i_2 ∈ range nH, GC 0 i i_2 * pg (oH + i_2) x) * ∑ k ∈ range nH, GC 0 i_1 k * pg (oH + k) x) * (tg 0 x)⁻¹)
  · have e (a) : ∑ i ∈ range nH, GC 0 a i * pg (oH + i) x = fn (ho a) x := by simp only [ho, fn_lc, PV_fn]
    obtain ⟨v, hv⟩ : ∃ v, v = lc 21 (fun m => fn (ho m) x) β := ⟨_, rfl⟩
    have k := (Rp.lc (fun k h => RU_rp F (F.y1 k h).1) v).pt p0 x (2 * lB * tg 0 x * fn r x / W (v0 + v0) 0)
    --> k : 2 * (2 * lB * tg 0 x * fn r x / W (v0 + v0) 0 * (lc nK v fun k => PM (au k)) x) ≤ 2 * lB * tg 0 x * fn r x / W (v0 + v0) 0 * W (v0 + v0) 0 * (2 * lB * tg 0 x * fn r x / W (v0 + v0) 0) + KK (lc nK v fun k => RU (au k)) (lc nK v fun k => RU (au k)) / (4 * π)
    rw [RK_lc] at k; grw [le] at k
    --> k : … ≤ … + qM nK Ga v v
    have o := tg_pos 0 x
    --> o : 0 < tg 0 x
    have k := mul_le_mul_of_nonneg_left k (show 0 ≤ W (v0 + v0) 0 / (4 * lB * tg 0 x) by positivity)
    --> k : W (v0 + v0) 0 / (4 * lB * tg 0 x) * (2 * …) ≤ W (v0 + v0) 0 / (4 * lB * tg 0 x) * (… + qM nK Ga v v)
    simp only [e, TG_ap F]
    --> ⊢ … ≤ lB * (tg 0 x * fn r x * fn r x) + W (v0 + v0) 0 / (4 * lB) * ∑ x_1 ∈ range 21, ∑ x_2 ∈ range 21, qM nK Ga (β x_1) (β x_2) * (fn (ho x_1) x * fn (ho x_2) x * (tg 0 x)⁻¹)
    rw [show ∑ a ∈ range 21, ∑ c ∈ range 21, qM nK Ga (β a) (β c) * (fn (ho a) x * fn (ho c) x * (tg 0 x)⁻¹) = qM nK Ga v v / tg 0 x by rw [hv, B.qf, QF]; /-> ⊢ … = (∑ i ∈ range 21, ∑ j ∈ range 21, fn (ho i) x * qM nK Ga (β i) (β j) * fn (ho j) x) / tg 0 x -/ sums]
    --> ⊢ … ≤ lB * (tg 0 x * fn r x * fn r x) + W (v0 + v0) 0 / (4 * lB) * (qM nK Ga v v / tg 0 x)
    trans lc nK v (fun k => PM (au k)) x * fn r x
    --> ⊢ … ≤ (lc nK v fun k => PM (au k)) x * fn r x
    · apply le_of_eq; simp only [hv, fm, lc_ap, lc_fun, β]; /-> ⊢ ∑ x_1 ∈ range 21, ∑ x_2 ∈ range (rk x_1), b x_1 x_2 * ((∑ i ∈ range nK, yx x_1 x_2 i * (PM (au i)) x) * fn (ho x_1) x * fn r x) = (∑ x_1 ∈ range nK, (∑ x_2 ∈ range 21, fn (ho x_2) x * ∑ i ∈ range (rk x_2), b x_2 i * yx x_2 i x_1) * (PM (au x_1)) x) * fn r x -/ sums
    --> ⊢ (lc nK v fun k => PM (au k)) x * fn r x ≤ …
    · generalize W (v0 + v0) 0 = z at *; refine le_trans (le_of_eq ?_) (k.trans (le_of_eq ?_)) <;> field_simp <;> ring
  --> ⊢ lB * ip μw (TG 0 * r) r + W (v0 + v0) 0 / (4 * lB) * ∑ i ∈ range 21, ∑ i_1 ∈ range 21, qM nK Ga (β i) (β i_1) * ∑ i_2 ∈ range nH, ∑ k ∈ range nH, GC 0 i i_2 * hw i_2 k * GC 0 i_1 k ≤ …
  refine add_le_add_right (mul_le_mul_of_nonneg_left ?_ (by positivity)) _
  --> ⊢ ∑ i ∈ range 21, ∑ i_1 ∈ range 21, qM nK Ga (β i) (β i_1) * ∑ i_2 ∈ range nH, ∑ k ∈ range nH, GC 0 i i_2 * hw i_2 k * GC 0 i_1 k ≤ ∑ m ∈ range 21, yD m * ∑ s ∈ range (rk m), ∑ t ∈ range (rk m), yg m s t * (b m s * b m t)
  have := B.psd P F.y4 β
  --> this : 0 ≤ TR 21 (fun a b => dl a b * yD a - ∑ i ∈ range nH, ∑ j ∈ range nH, GC 0 a i * hw i j * GC 0 b j) fun i j => qM nK Ga (β i) (β j)
  simp only [TR, sub_mul, sum_sub_distrib, sub_nonneg] at this
  --> this : ∑ x ∈ range 21, ∑ x_1 ∈ range 21, (∑ i ∈ range nH, ∑ j ∈ range nH, GC 0 x i * hw i j * GC 0 x_1 j) * qM nK Ga (β x) (β x_1) ≤ ∑ x ∈ range 21, ∑ x_1 ∈ range 21, dl x x_1 * yD x * qM nK Ga (β x) (β x_1)
  simp only [mul_comm (qM _ _ _ _)]; refine this.trans (le_of_eq (sr fun a h => ?_))
  --> a : ℕ;  h : a < 21
  --> ⊢ ∑ x ∈ range 21, dl a x * yD a * qM nK Ga (β a) (β x) = yD a * ∑ s ∈ range (rk a), ∑ t ∈ range (rk a), yg a s t * (b a s * b a t)
  simp only [mul_assoc]; rw [sum_dl h]; congr 1
  --> ⊢ qM nK Ga (β a) (β a) = ∑ s ∈ range (rk a), ∑ t ∈ range (rk a), yg a s t * (b a s * b a t)
  simp only [β, B.qf, QF]; refine sc fun s => sc fun t => ?_
  --> s t : ℕ  ⊢ b a s * qM nK Ga (yx a s) (yx a t) * b a t = yg a s t * (b a s * b a t)
  rw [B.symm]; simp only [qM, yg, yz]; /-> ⊢ (b a s * ∑ i ∈ range nK, ∑ j ∈ range nK, yx a t i * Ga i j * yx a s j) * b a t = (∑ k ∈ range nK, (∑ k_1 ∈ range nK, yx a s k_1 * Ga k k_1) * yx a t k) * (b a s * b a t) -/ sums
end Sol

namespace Sol

open Real Numerics
lemma proj {V} [AddCommGroup V] [Module ℝ V] {q : V → V → ℝ} (H : Bil q) (P : ∀ a, 0 ≤ q a a) (f : ℕ → V) (n) :
    ∀ u, ∃ c, ∀ i < n, q (f i) (u - lc n c f) = 0 := by
  induction n with
  --> ⊢ ∀ (u : V), ∃ c, ∀ i < 0, q (f i) (u - lc 0 c f) = 0
  | zero => exact fun _ => ⟨0, by simp⟩
  | succ n ih =>
    --> ih : ∀ (u : V), ∃ c, ∀ i < n, q (f i) (u - lc n c f) = 0
    --> ⊢ ∀ (u : V), ∃ c, ∀ i < n + 1, q (f i) (u - lc (n + 1) c f) = 0
    intro u; obtain ⟨a, ha⟩ := ih u; obtain ⟨b, hb⟩ := ih (f n)
    --> u : V;  a : ℕ → ℝ;  ha : ∀ i < n, q (f i) (u - lc n a f) = 0;  b : ℕ → ℝ
    --> hb : ∀ i < n, q (f i) (f n - lc n b f) = 0
    generalize hx : u - lc n a f = x at ha; generalize hy : f n - lc n b f = y at hb
    --> x : V;  hx : u - lc n a f = x;  ha : ∀ i < n, q (f i) x = 0;  y : V;  hy : f n - lc n b f = y
    --> hb : ∀ i < n, q (f i) y = 0
    obtain ⟨t, ht⟩ : ∃ t, q y x = t * q y y := by
      by_cases z : q y y = 0
      --> z : q y y = 0
      · exact ⟨0, by simpa [z] using H.cs P y x⟩
      --> z : ¬q y y = 0
      · exact ⟨_, (div_mul_cancel₀ _ z).symm⟩
    refine ⟨fun i => if i < n then a i - t * b i else t, fun i h => ?_⟩
    --> i : ℕ;  h : i < n + 1  ⊢ q (f i) (u - lc (n + 1) (fun i => if i < n then a i - t * b i else t) f) = 0
    rw [show u - lc (n + 1) _ f = x - t • y by
      rw [lc, sum_range_succ, sr fun i h => by rw [if_pos h], ← hx, ← hy]; simp only [lt_irrefl, if_false, sub_smul, mul_smul, sum_sub_distrib, ← smul_sum, lc]; /-> ⊢ u - (∑ x ∈ range n, a x • f x - t • ∑ x ∈ range n, b x • f x + t • f n) = u - ∑ i ∈ range n, a i • f i - t • (f n - ∑ i ∈ range n, b i • f i) -/ module]
    --> ⊢ q (f i) (x - t • y) = 0
    have o (i) (h : i < n) : q (f i) (x - t • y) = 0 := by simp [H.subr, H.smulr, ha i h, hb i h]
    rcases Nat.lt_succ_iff_lt_or_eq.1 h with h | rfl; /-> h : i < n -/ · exact o i h
    --> ih : ∀ (u : V), ∃ c, ∀ i_1 < i, q (f i_1) (u - lc i c f) = 0;  hx : u - lc i a f = x
    --> ha : ∀ i_1 < i, q (f i_1) x = 0;  hy : f i - lc i b f = y;  hb : ∀ i_1 < i, q (f i_1) y = 0
    --> h : i < i + 1;  o : ∀ i_1 < i, q (f i_1) (x - t • y) = 0
    rw [eq_add_of_sub_eq hy, H.addl, H.lcl, sr fun j k => by rw [o j k]]; /-> ⊢ q y (x - t • y) + ∑ a ∈ range i, b a * 0 = 0 -/ simp [H.subr, H.smulr, ht]
lemma J0_eq (i j) : J0 i j = vol (ea i) * W ((ea i)⁻¹ + (ea j)⁻¹) (r2 (ex i) (ex j)) * vol (ea j) := by
  rw [W_r2 (add_pos (inv_pos.2 (ea_pos i)) (inv_pos.2 (ea_pos j))), ← one_div, ← one_div]; /-> ⊢ J0 i j = vol (ea i) * Wn (1 / ea i + 1 / ea j) (r2 (ex i) (ex j)) * vol (ea j) -/ rfl
lemma JU_eq (b) {i} (h : i < nJ) : JU b i = ∑ l ∈ range (fL b), fc b l * if fo b + l ≤ i then Jh i (fo b + l) else 0 := by
  have a : JU b i = JF i b := by unfold JU JT; split_ifs with c; /-> c : nB ≤ b ∧ b < n1  ⊢ JF i (nB + (b - nB)) = JF i b -/ exacts [by rw [Nat.add_sub_cancel' c.1], rfl]
  have e (f : ℕ → ℝ) (n) : (if fp b = 12 then ∑ j ∈ range n, zc (fj b) j * f j else ∑ j ∈ range n, fc b j * f j) = ∑ j ∈ range n, fc b j * f j := by
    split_ifs with c <;> simp [fc, c]
  rw [a, sum_cut (min_le_left (fL b) (i + 1 - fo b)) fun l _ _ => by rw [if_neg (by omega), mul_zero]]
  --> ⊢ JF i b = ∑ a ∈ range (min (fL b) (i + 1 - fo b)), fc b a * if fo b + a ≤ i then Jh i (fo b + a) else 0
  simp only [JF, e]; refine sr fun l k => ?_; congr 1
  --> l : ℕ;  k : l < min (fL b) (i + 1 - fo b)
  --> ⊢ JS (if 2 * i ≤ nJ then i else nJ - i) ((if 2 * i ≤ nJ then fo b else fo b + (nJ - i + 1)) + l) = if fo b + l ≤ i then Jh i (fo b + l) else 0
  rw [if_pos (show fo b + l ≤ i by omega)]; split_ifs
  --> h✝ : 2 * i ≤ nJ  ⊢ JS i (fo b + l) = Jh i (fo b + l)
  · rw [JS, if_pos (by omega)]
  --> h✝ : ¬2 * i ≤ nJ  ⊢ JS (nJ - i) (fo b + (nJ - i + 1) + l) = Jh i (fo b + l)
  · rw [JS, if_neg (by omega)]; /-> ⊢ Jh (nJ - (nJ - i)) (fo b + (nJ - i + 1) + l - (nJ - i + 1)) = Jh i (fo b + l) -/ congr 1 <;> omega
lemma dualF (F : Facts) (c) : Dual (lc nF c Fu) (QF nF (fun a b => JH b a + JH a b) c) := fun u hu => by
  --> ⊢ 2 * ip μw (lc nF c Fu) u.1 ≤ QF nF (fun a b => JH b a + JH a b) c + KK u u / (4 * π)
  have := dual ((range nF).sigma fun a => range (fL a)) (fun p => c p.1 * fc p.1 p.2 * vol (ea (fo p.1 + p.2))) (fun p => (ea (fo p.1 + p.2))⁻¹)
    (fun p => ex (fo p.1 + p.2)) (fun _ => inv_pos.2 (ea_pos _)) hu
  simp only [sum_sigma] at this
  --> this : 2 * ∑ x ∈ range nF, ∑ x_1 ∈ range (fL x), c x * fc x x_1 * vol (ea (fo x + x_1)) * ip μw (NH (ea (fo x + x_1))⁻¹ (ex (fo x + x_1))).1 u.1 ≤ ∑ x ∈ range nF, ∑ x_1 ∈ range (fL x), ∑ x_2 ∈ range nF, ∑ x_3 ∈ range (fL x_2), c x * fc x x_1 * vol (ea (fo x + x_1)) * W ((ea (fo x + x_1))⁻¹ + (ea (fo x_2 + x_3))⁻¹) (r2 (ex (fo x + x_1)) (ex (fo x_2 + x_3))) * (c x_2 * fc x_2 x_3 * vol (ea (fo x_2 + x_3))) + KK u u / (4 * π)
  refine le_trans (le_of_eq ?_) (this.trans (le_of_eq ?_))
  --> ⊢ 2 * ip μw (lc nF c Fu) u.1 = 2 * ∑ x ∈ range nF, ∑ x_1 ∈ range (fL x), c x * fc x x_1 * vol (ea (fo x + x_1)) * ip μw (NH (ea (fo x + x_1))⁻¹ (ex (fo x + x_1))).1 u.1
  · have e (i) : PV i = vol (ea i) • (NH (ea i)⁻¹ (ex i)).1 := congrArg Prod.fst (GH_NH (ea_pos i) (ex i))
    simp only [(ipB _).lcl, Fu, e, (ipB _).smull]; /-> ⊢ 2 * ∑ x ∈ range nF, c x * ∑ x_1 ∈ range (fL x), fc x x_1 * (vol (ea (fo x + x_1)) * …) = 2 * ∑ x ∈ range nF, ∑ x_1 ∈ range (fL x), c x * fc x x_1 * vol (ea (fo x + x_1)) * ip μw (NH (ea (fo x + x_1))⁻¹ (ex (fo x + x_1))).1 u.1 -/ sums
  --> ⊢ ∑ x ∈ range nF, ∑ x_1 ∈ range (fL x), ∑ x_2 ∈ range nF, ∑ x_3 ∈ range (fL x_2), c x * fc x x_1 * vol (ea (fo x + x_1)) * W ((ea (fo x + x_1))⁻¹ + (ea (fo x_2 + x_3))⁻¹) (r2 (ex (fo x + x_1)) (ex (fo x_2 + x_3))) * (c x_2 * fc x_2 x_3 * vol (ea (fo x_2 + x_3))) + KK u u / (4 * π) = …
  congr 1; refine sr fun a x => ?_; rw [sum_comm]; refine sr fun b y => ?_
  --> a : ℕ;  x : a < nF;  b : ℕ;  y : b < nF
  --> ⊢ ∑ x ∈ range (fL a), ∑ x_1 ∈ range (fL b), c a * fc a x * vol (ea (fo a + x)) * W ((ea (fo a + x))⁻¹ + (ea (fo b + x_1))⁻¹) (r2 (ex (fo a + x)) (ex (fo b + x_1))) * (c b * fc b x_1 * vol (ea (fo b + x_1))) = c a * (fun a b => JH b a + JH a b) a b * c b
  have e (b a) (x : a < nF) : JH b a = ∑ k ∈ range (fL a), ∑ l ∈ range (fL b), fc a k * (fc b l * if fo b + l ≤ fo a + k then Jh (fo a + k) (fo b + l) else 0) := by
    trans ∑ k ∈ range (fL a), fc a k * JU b (fo a + k)
    --> ⊢ JH b a = ∑ k ∈ range (fL a), fc a k * JU b (fo a + k)
    · simp only [JH]; /-> ⊢ (if fp a = 12 then ∑ i ∈ range (fL a), zc (fj a) i * JU b (fo a + i) else ∑ i ∈ range (fL a), fc a i * JU b (fo a + i)) = ∑ i ∈ range (fL a), fc a i * JU b (fo a + i) -/ split_ifs with c <;> simp [fc, c]
    --> ⊢ ∑ k ∈ range (fL a), fc a k * JU b (fo a + k) = …
    · exact sr fun k _ => by rw [JU_eq b (by have := F.j1 a x; omega), mul_sum]
  simp only; rw [e b a x, e a b y, sum_comm (s := range (fL b))]; simp only [← sum_add_distrib, mul_sum, sum_mul]
  --> ⊢ … = ∑ x ∈ range (fL a), ∑ i ∈ range (fL b), c a * (fc a x * (fc b i * if fo b + i ≤ fo a + x then Jh (fo a + x) (fo b + i) else 0) + fc b i * (fc a x * if fo a + x ≤ fo b + i then Jh (fo b + i) (fo a + x) else 0)) * c b
  refine sc fun k => sc fun l => ?_; generalize fo a + k = i; generalize fo b + l = j
  --> k l i j : ℕ
  --> ⊢ c a * fc a k * vol (ea i) * W ((ea i)⁻¹ + (ea j)⁻¹) (r2 (ex i) (ex j)) * (c b * fc b l * vol (ea j)) = c a * (fc a k * (fc b l * if j ≤ i then Jh i j else 0) + fc b l * (fc a k * if i ≤ j then Jh j i else 0)) * c b
  simp only [Jh, J0_eq, r2_symm (ex j), add_comm (ea j)⁻¹]; split_ifs <;> first | omega | ring1
lemma BB_eq (a i) : ip μw (Fu a) (PV (oT + i)) = BB a i := by simp only [Fu, (ipB _).lcl, So_eq]; /-> ⊢ ∑ x ∈ range (fL a), fc a x * So (fo a + x) (oT + i) = BB a i -/ rfl
lemma dl_symm (a b) : dl a b = dl b a := by simp only [dl, eq_comm]
lemma dualG2 (F : Facts) {r} (hr : r ∈ HD) (o : ∀ i < nB, KK (PG (oT + i)) r = 0) (c : ℕ → ℝ) :
    2 * ∑ a ∈ range nF, c a * ip μw (Fu a) r.1 ≤ qM nF G2 c c + KK r r / 2 := by
  let w (b) := lc (b + 1) (OO b) fun i => PG (oT + i)
  let β (b) := ∑ a ∈ range nF, c a * BO a b
  have d := dualF F c _ (HD.smul_mem (2 * π) (HD.add_mem hr (lc_mem nB β (u := w) fun b _ => lc_mem _ _ fun _ _ => PG_mem _)))
  --> d : 2 * ip μw (lc nF c Fu) ((2 * π) • (r + lc nB β w)).1 ≤ QF nF (fun a b => JH b a + JH a b) c + KK ((2 * π) • (r + lc nB β w)) ((2 * π) • (r + lc nB β w)) / (4 * π)
  have e1 : KK (lc nB β w) r = 0 := by
    rw [KB.lcl]; refine sum_eq_zero fun b x => ?_; rw [KB.lcl, sr fun i y => by rw [o i (by simp at x; omega)]]; /-> b : ℕ;  x : b ∈ range nB  ⊢ β b * ∑ a ∈ range (b + 1), OO b a * 0 = 0 -/ simp
  have e2 : ip μw (lc nF c Fu) (lc nB β w).1 = ∑ b ∈ range nB, β b * β b := by
    rw [lc_fst, (ipB _).lcr]; refine sc fun b => ?_; rw [(ipB _).lcl]; simp only [w, lc_fst, (ipB _).lcr, PG1, BB_eq]; /-> b : ℕ  ⊢ β b * ∑ x ∈ range nF, c x * ∑ x_1 ∈ range (b + 1), OO b x_1 * BB x x_1 = β b * β b -/ rfl
  have e3 : KK (lc nB β w) (lc nB β w) ≤ 2 * ∑ b ∈ range nB, β b * β b := by
    have e (a b) : ∑ i ∈ range (b + 1), OO b i * KO a i = 1 / 2 * KK (w a) (w b) := by
      rw [KB.symm, KB.lcl]; simp only [w, KB.lcr, Ki_eq, KO, KM]; /-> ⊢ ∑ i ∈ range (b + 1), OO b i * ∑ j ∈ range (a + 1), OO a j * Ki (oT + i) (oT + j) = 1 / 2 * ∑ x ∈ range (b + 1), OO b x * ∑ x_1 ∈ range (a + 1), OO a x_1 * (2 * Ki (oT + x) (oT + x_1)) -/ sums
    have : 0 ≤ QF _ _ _ := F.k1 β
    --> this : 0 ≤ QF nB (fun a b => if b ≤ a then tw a b * (dl a b - ∑ i ∈ range (b + 1), OO b i * KO a i) else 0) β
    simp only [e] at this; rw [QF_tri _ _ fun a b => by rw [dl_symm, KB.symm], QF_sub, QF_mul, QF_dl] at this; rw [KB.qf]; /-> this : 0 ≤ ∑ i ∈ range nB, β i * β i - 1 / 2 * QF nB (fun a b => KK (w a) (w b)) β  ⊢ QF nB (fun i j => KK (w i) (w j)) β ≤ 2 * ∑ b ∈ range nB, β b * β b -/ linarith
  have e4 : qM nF G2 c c = QF nF (fun a b => JH b a + JH a b) c / (2 * π) - ∑ b ∈ range nB, β b * β b := by
    have this (a b) : G2 a b = (JH b a + JH a b) / (2 * π) - ∑ k ∈ range nB, BO a k * BO b k := by
      rcases le_total a b with h | h <;> simp [G2, G1, h, PI, add_comm, mul_comm]
    simp only [qM, this, mul_sub, sub_mul, sum_sub_distrib, QF, β]; /-> ⊢ ∑ x ∈ range nF, ∑ x_1 ∈ range nF, c x * ((JH x_1 x + JH x x_1) / (2 * π)) * c x_1 - ∑ x ∈ range nF, ∑ x_1 ∈ range nF, (c x * ∑ k ∈ range nB, BO x k * BO x_1 k) * c x_1 = (∑ x ∈ range nF, ∑ x_1 ∈ range nF, c x * (JH x_1 x + JH x x_1) * c x_1) / (2 * π) - ∑ x ∈ range nB, (∑ a ∈ range nF, c a * BO a x) * ∑ a ∈ range nF, c a * BO a x -/ congr 1 <;> sums
  simp only [Prod.smul_fst, Prod.fst_add, (ipB _).smulr, (ipB _).addr, KB.smull, KB.smulr, KB.addl, KB.addr, KB.symm r (lc _ _ _), e1, e2] at d
  --> d : 2 * (2 * π * (ip μw (lc nF c Fu) r.1 + ∑ b ∈ range nB, β b * β b)) ≤ … + 2 * π * (2 * π * (KK r r + 0 + (0 + KK (lc nB β w) (lc nB β w)))) / (4 * π)
  grw [e3] at d; rw [(ipB _).lcl] at d; rw [e4, ← sub_nonneg]
  --> d : 2 * (2 * π * (∑ i ∈ range nF, c i * ip μw (Fu i) r.1 + ∑ b ∈ range nB, β b * β b)) ≤ … + 2 * π * (2 * π * (KK r r + 0 + (0 + 2 * ∑ b ∈ range nB, β b * β b))) / (4 * π)
  --> ⊢ 0 ≤ QF nF (fun a b => JH b a + JH a b) c / (2 * π) - ∑ b ∈ range nB, β b * β b + KK r r / 2 - …
  refine (div_nonneg (sub_nonneg.2 d) (show 0 ≤ 2 * π by positivity)).trans (le_of_eq ?_)
  --> ⊢ (… + 2 * π * (2 * π * (KK r r + 0 + (0 + 2 * ∑ b ∈ range nB, β b * β b))) / (4 * π) - 2 * (2 * π * (∑ i ∈ range nF, c i * ip μw (Fu i) r.1 + ∑ b ∈ range nB, β b * β b))) / (2 * π) = QF nF (fun a b => JH b a + JH a b) c / (2 * π) - ∑ b ∈ range nB, β b * β b + KK r r / 2 - …
  generalize ∑ b ∈ range nB, β b * β b = x; field_simp; /-> x : ℝ  ⊢ … * 4 + 2 ^ 2 * π * (KK r r + 0 + (0 + 2 * x)) - 2 ^ 2 * π * 4 * (∑ x ∈ range nF, c x * ip μw (Fu x) r.1 + x) = 4 * (… - 2 * π * x + π * KK r r - 2 ^ 2 * π * ∑ x ∈ range nF, c x * ip μw (Fu x) r.1) -/ ring
lemma birman (F : Facts) {r} (hr : r ∈ HD) (o : ∀ i < nB, KK (PG (oT + i)) r = 0) :
    ∑ b ∈ range n1, (∑ i ∈ range (n1 - b), LL b i * ip μw (Fu (b + i)) r.1) ^ 2 + ∑ k ∈ range nP, tP k * (ip μw (PV (2 + k)) r.1 ^ 2 / vol (ea (2 + k)))
      ≤ thB / 2 * KK r r := by
  have p := F.pos.2.2.2.2.2.1
  --> p : 0 < thB
  have B := qMB nF (M := G2) fun a b => by rw [G2, G2, max_comm, min_comm]
  --> B : Bil (qM nF G2)
  obtain ⟨y, hy⟩ : ∃ y : ℕ → ℝ, ∀ b, y b = ∑ i ∈ range (ln b), lv b i * ip μw (Fu (b + i)) r.1 := ⟨_, fun _ => rfl⟩
  obtain ⟨L, hL⟩ : ∃ L : ℕ → ℕ → ℝ, ∀ b < nF, ∀ f : ℕ → ℝ, ∑ a ∈ range nF, L b a * f a = ∑ i ∈ range (ln b), lv b i * f (b + i) :=
    ⟨_, fun b h f => scat1 (k := (b + ·)) (fun i k => by have := F.sz.1; unfold ln at k; split_ifs at k <;> omega) (lv b) f⟩
  have d := dualG2 F hr o (thB⁻¹ • lc nF y L)
  --> d : 2 * ∑ a ∈ range nF, (thB⁻¹ • lc nF y L) a * ip μw (Fu a) r.1 ≤ qM nF G2 (thB⁻¹ • lc nF y L) (thB⁻¹ • lc nF y L) + KK r r / 2
  have e1 : ∑ a ∈ range nF, lc nF y L a * ip μw (Fu a) r.1 = ∑ b ∈ range nF, y b * y b := by
    simp only [lc_fun, sum_mul, mul_assoc]; rw [sum_comm]; /-> ⊢ ∑ y_1 ∈ range nF, ∑ x ∈ range nF, y y_1 * (L y_1 x * ip μw (Fu x) r.1) = ∑ b ∈ range nF, y b * y b -/ exact sr fun b h => by rw [← mul_sum, hL b h, ← hy]
  have e2 : qM nF G2 (lc nF y L) (lc nF y L) ≤ thB * ∑ b ∈ range nF, y b * y b := by
    rw [B.qf, ← QF_dl, ← QF_mul, ← sub_nonneg, ← QF_sub, ← QF_tri _ _ fun a b => by rw [dl_symm, B.symm]]
    --> ⊢ 0 ≤ QF nF (fun i j => if j ≤ i then tw i j * (thB * dl i j - qM nF G2 (L i) (L j)) else 0) y
    refine (F.k2 y).trans (le_of_eq (sr fun a x => sr fun b z => ?_))
    --> a : ℕ;  x : a < nF;  b : ℕ;  z : b < nF  ⊢ y a * (fun a b => G4 a b) a b * y b = y a * … a b * y b
    simp only [G4]; split_ifs with c; swap; /-> c : ¬b ≤ a  ⊢ y a * 0 * y b = y a * 0 * y b -/ · rfl
    --> c : b ≤ a
    --> ⊢ y a * (tw a b * (thB * dl a b - ∑ i ∈ range (ln a), lv a i * G3 b (a + i))) * y b = y a * (tw a b * (thB * dl a b - qM nF G2 (L a) (L b))) * y b
    congr 4; simp only [qM, mul_assoc, ← mul_sum, mul_comm (G2 _ _), hL a x, hL b z]
    --> ⊢ … = ∑ i ∈ range (ln a), lv a i * ∑ i_1 ∈ range (ln b), lv b i_1 * G2 (a + i) (b + i_1)
    exact sc fun i => by rw [G3, if_pos (by omega)]
  simp only [B.smull, B.smulr, Pi.smul_apply, smul_eq_mul, mul_assoc, ← mul_sum, e1] at d
  --> d : 2 * (thB⁻¹ * ∑ b ∈ range nF, y b * y b) ≤ thB⁻¹ * (thB⁻¹ * qM nF G2 (lc nF y L) (lc nF y L)) + KK r r / 2
  grw [e2] at d; rw [inv_mul_cancel_left₀ p.ne'] at d
  --> d : 2 * (thB⁻¹ * ∑ b ∈ range nF, y b * y b) ≤ thB⁻¹ * ∑ b ∈ range nF, y b * y b + KK r r / 2
  have := (inv_mul_le_iff₀ p).1 (show thB⁻¹ * ∑ b ∈ range nF, y b * y b ≤ KK r r / 2 by linarith)
  --> this : ∑ b ∈ range nF, y b * y b ≤ thB * (KK r r / 2)
  refine le_trans (le_of_eq ?_) (this.trans (le_of_eq (by ring)))
  --> ⊢ … = ∑ b ∈ range nF, y b * y b
  rw [F.sz.1, sum_range_add]; congr 1
  --> ⊢ ∑ b ∈ range n1, (∑ i ∈ range (n1 - b), LL b i * ip μw (Fu (b + i)) r.1) ^ 2 = ∑ x ∈ range n1, y x * y x
  · exact sr fun b h => by simp [hy, ln, lv, h, sq]
  --> ⊢ … = ∑ x ∈ range nP, y (n1 + x) * y (n1 + x)
  · refine sr fun k h => ?_
    --> k : ℕ;  h : k < nP
    --> ⊢ tP k * (ip μw (PV (2 + k)) r.1 ^ 2 / vol (ea (2 + k))) = y (n1 + k) * y (n1 + k)
    rw [← sq]; simp only [hy, ln, lv, show ¬ n1 + k < n1 by omega, if_false, sum_range_one, add_zero, isf_eq (F.fP k h), lc, Nat.add_sub_cancel_left]
    --> ⊢ … = (√(tP k / eo (2 + k)) * ip μw ((if 11 = 12 then zc 0 0 else if True then 1 else GC 11 0 0) • PV (2 + k)) r.1) ^ 2
    rw [show eo (2 + k) = vol (ea (2 + k)) from rfl, mul_pow, sq_sqrt (div_nonneg (F.tP.2 k h) (vol_pos (ea_pos _)).le)]; simp; /-> ⊢ tP k * (ip μw (PV (2 + k)) r.1 ^ 2 / vol (ea (2 + k))) = tP k / vol (ea (2 + k)) * ip μw (PV (2 + k)) r.1 ^ 2 -/ ring
def VB (j : ℕ) : 𝓑 := lc (wn j) (vc j) fun s => TG (vi j s)
lemma VB_ap (F : Facts) (j x) : VB j x = Vw j x := by simp only [VB, lc_ap, TG_ap F, Vw]
lemma rough (F : Facts) {r} (hr : r ∈ HD) : lB * ip μw (TG 0 * r.1) r.1 ≤ thP / 2 * KK r r + kap * ip μw r.1 r.1 +
    ∑ j ∈ range nW, (ip μw (VB j * r.1) r.1 - wl j * ip μw (TG (wi j) * r.1) r.1) + ∑ k ∈ range nP, tP k * (ip μw (PV (2 + k)) r.1 ^ 2 / vol (ea (2 + k))) := by
  have n := F.tP.1
  --> n : 2 + nP ≤ nT
  have a := sum_le_sum (s := range nP) fun k h => mul_le_mul_of_nonneg_left (poin (ea_pos (2 + k)) (ex (2 + k)) hr) (F.tP.2 k (mem_range.1 h))
  --> a : ∑ i ∈ range nP, tP i * ip μw (Mg (ea (2 + i)) (ex (2 + i)) * r.1) r.1 ≤ ∑ i ∈ range nP, tP i * (ip μw (Gv (ea (2 + i)) (ex (2 + i))) r.1 ^ 2 / vol (ea (2 + i)) + 1 / (2 * ea (2 + i)) * ∑ d, ip μw (Mg (ea (2 + i)) (ex (2 + i)) * r.2 d) (r.2 d))
  have s := scat1 (n := nT) (m := nP) (k := (2 + ·)) (by intros; /-> s✝ : ℕ;  a✝ : s✝ < nP  ⊢ 2 + s✝ < nT -/ omega)
  --> s : ∀ (c f : ℕ → ℝ), ∑ i ∈ range nT, (∑ s ∈ range nP, if 2 + s = i then c s else 0) * f i = ∑ s ∈ range nP, c s * f (2 + s)
  have b := ((hasM (TG 0) r.1 r.1).mul lB).le ((((hasIp r.1 r.1).mul kap).add (HasI.sum (range nW) fun j _ => (hasM (VB j) r.1 r.1).sub ((hasM (TG (wi j)) r.1 r.1).mul (wl j)))).add
    (HasI.sum (range nP) fun k _ => (hasM (PM (2 + k)) r.1 r.1).mul (tP k))) fun x => by
      --> x : Space
      --> ⊢ lB * ((TG 0) x * fn r.1 x * fn r.1 x) ≤ kap * (fn r.1 x * fn r.1 x) + ∑ i ∈ range nW, ((VB i) x * fn r.1 x * fn r.1 x - wl i * ((TG (wi i)) x * fn r.1 x * fn r.1 x)) + ∑ i ∈ range nP, tP i * ((PM (2 + i)) x * fn r.1 x * fn r.1 x)
      have := mul_nonneg (oct F (q := 0) (by simp) x) (mul_self_nonneg (fn r.1 x))
      --> this : 0 ≤ (ok 0 + ∑ i ∈ range nT, oc 0 i * tg i x) * (fn r.1 x * fn r.1 x)
      simp only [ok, oc, if_true, add_mul _ _ (tg _ _), sub_mul _ _ (tg _ _), sum_add_distrib, sum_sub_distrib, tv_eq F, s, scat1 fun j h => (F.widx j h).1,
        scat (show 0 < nT by omega), tg_pg (Nat.le_add_right 2 _)] at this
      --> this : 0 ≤ (kap + (∑ j ∈ range nW, Vw j x - ∑ s ∈ range nW, wl s * tg (wi s) x - lB * tg 0 x + ∑ x_1 ∈ range nP, tP x_1 * pg (2 + x_1) x)) * (fn r.1 x * fn r.1 x)
      simp only [TG_ap F, VB_ap F, PM_ap, ← mul_assoc, sum_sub_distrib, ← sum_mul]; /-> ⊢ lB * tg 0 x * fn r.1 x * fn r.1 x ≤ kap * fn r.1 x * fn r.1 x + ((∑ i ∈ range nW, Vw i x) * fn r.1 x * fn r.1 x - (∑ i ∈ range nW, wl i * tg (wi i) x) * fn r.1 x * fn r.1 x) + (∑ i ∈ range nP, tP i * pg (2 + i) x) * fn r.1 x * fn r.1 x -/ linarith
  --> b : lB * ip μw (TG 0 * r.1) r.1 ≤ kap * ip μw r.1 r.1 + ∑ i ∈ range nW, (ip μw (VB i * r.1) r.1 - wl i * ip μw (TG (wi i) * r.1) r.1) + ∑ i ∈ range nP, tP i * ip μw (PM (2 + i) * r.1) r.1
  have c := sum_le_sum (s := univ) fun d _ => (HasI.sum (range nP) fun k _ => (hasM (PM (2 + k)) (r.2 d) (r.2 d)).mul (tP k / ea (2 + k))).le ((hasIp (r.2 d) (r.2 d)).mul thP) fun x => by
    --> d : Fin 3;  x✝ : d ∈ univ;  x : Space
    --> ⊢ ∑ i ∈ range nP, tP i / ea (2 + i) * ((PM (2 + i)) x * fn (r.2 d) x * fn (r.2 d) x) ≤ thP * (fn (r.2 d) x * fn (r.2 d) x)
    have := mul_nonneg (oct F (q := 1) (by simp) x) (mul_self_nonneg (fn (r.2 d) x))
    --> this : 0 ≤ (ok 1 + ∑ i ∈ range nT, oc 1 i * tg i x) * (fn (r.2 d) x * fn (r.2 d) x)
    simp only [ok, oc, one_ne_zero, if_false, s, tg_pg (Nat.le_add_right 2 _), neg_mul, sum_neg_distrib] at this
    --> this : 0 ≤ (thP + -∑ x_1 ∈ range nP, tP x_1 / ea (2 + x_1) * pg (2 + x_1) x) * (fn (r.2 d) x * fn (r.2 d) x)
    simp only [PM_ap, ← mul_assoc, ← sum_mul]; /-> ⊢ (∑ i ∈ range nP, tP i / ea (2 + i) * pg (2 + i) x) * fn (r.2 d) x * fn (r.2 d) x ≤ thP * fn (r.2 d) x * fn (r.2 d) x -/ linarith
  --> c : ∑ i, ∑ i_1 ∈ range nP, tP i_1 / ea (2 + i_1) * ip μw (PM (2 + i_1) * r.2 i) (r.2 i) ≤ ∑ i, thP * ip μw (r.2 i) (r.2 i)
  rw [← mul_sum, ← KK] at c; simp only [mul_add, sum_add_distrib] at a
  --> c : ∑ i, ∑ i_1 ∈ range nP, tP i_1 / ea (2 + i_1) * ip μw (PM (2 + i_1) * r.2 i) (r.2 i) ≤ thP * KK r r
  --> a : ∑ x ∈ range nP, tP x * ip μw (Mg (ea (2 + x)) (ex (2 + x)) * r.1) r.1 ≤ ∑ x ∈ range nP, tP x * (ip μw (Gv (ea (2 + x)) (ex (2 + x))) r.1 ^ 2 / vol (ea (2 + x))) + ∑ x ∈ range nP, tP x * (1 / (2 * ea (2 + x)) * ∑ x_1, ip μw (Mg (ea (2 + x)) (ex (2 + x)) * r.2 x_1) (r.2 x_1))
  rw [show ∑ k ∈ range nP, tP k * (1 / (2 * ea (2 + k)) * ∑ d, ip μw (Mg (ea (2 + k)) (ex (2 + k)) * r.2 d) (r.2 d))
    = (∑ d, ∑ k ∈ range nP, tP k / ea (2 + k) * ip μw (PM (2 + k) * r.2 d) (r.2 d)) / 2 by unfold PM; sums] at a
  --> a : … ≤ … + (∑ d, ∑ k ∈ range nP, tP k / ea (2 + k) * ip μw (PM (2 + k) * r.2 d) (r.2 d)) / 2
  unfold PV PM at *; linarith
def E3 (i k t : ℕ) : ℝ := kp (oT + i) (oT + k) * X3 (pc i k 0) (pc i k 1) (pc i k 2) t
lemma hasE (F : Facts) {i k t a b c} (x : i < nB) (y : k < nB) (h : isq t a b c = 1) (p : ∀ d < 3, 0 < ea (oT + i) + ea (oT + k) + (ta a d + ta b d - ta c d)) :
    HasI volume (fun x => pg (oT + i) x * pg (oT + k) x * (tg a x * tg b x / tg c x)) (E3 i k t) := by
  obtain ⟨rfl, rfl, rfl⟩ : q1 t = a ∧ q2 t = b ∧ q3 t = c := by simpa [isq] using h
  --> ⊢ HasI volume (fun x => pg (oT + i) x * pg (oT + k) x * (tg (q1 t) x * tg (q2 t) x / tg (q3 t) x)) (E3 i k t)
  simp only [pg, tg, gs_ga, ga_gq, gq_mul, gq_div]
  refine (hasGq p _ _).of (fun _ => rfl) ?_
  have v (d) (h : d < 3) := F.v1 i x k y d h
  --> v : ∀ d < 3, dd (jc (pc i k d)) = d ∧ da (jc (pc i k d)) = ea (oT + i) + ea (oT + k) ∧ jb (pc i k d) = eb (oT + i) d + eb (oT + k) d
  --> ⊢ (long)
  have z := (add_pos (ea_pos (oT + i)) (ea_pos (oT + k))).ne'
  --> z : ea (oT + i) + ea (oT + k) ≠ 0  ⊢ (long)
  simp only [E3, X3, X1, XR, XI, QA, jq, QB, QC, v 0 (by simp), v 1 (by simp), v 2 (by simp), ← ea_ex, i1, kp_eq, kf, r2]
  have e (a b c u v w u' v' w' s : ℝ) (h : u + v + w - (u' + v' + w') = s) : a * exp u * (b * exp v) * (c * exp w) = exp s * (a * exp u' * (b * exp v') * (c * exp w')) := by
    rw [← h]; simp only [exp_sub, exp_add]; /-> ⊢ … = rexp u * rexp v * rexp w / (rexp u' * rexp v' * rexp w') * … -/ field_simp
  apply e
  have f (a b c u v w u' v' w' : ℝ) : a - u + (b - v) + (c - w) - (a - u' + (b - v') + (c - w')) = u' + v' + w' - u - v - w := by ring
  rw [f]; generalize ea (oT + i) = α at z ⊢; generalize ea (oT + k) = β at z ⊢; field_simp; /-> α β : ℝ;  z : α + β ≠ 0  ⊢ (long) -/ ring
def V1 (j i k : ℕ) : ℝ := ∑ s ∈ range (wn j), vc j s * E3 i k (tA j s)
def V2 (j i k : ℕ) : ℝ := ∑ s ∈ range (wn j), ∑ t ∈ range (s + 1), c2 j s t * E3 i k (tB j s t)
lemma window (F : Facts) {j} (hj : j < nW) (c : ℕ → ℝ) (r w : 𝓑) (hw : w = lc nB c fun i => PV (oT + i)) :
    QF nB (fun i k => V1 j i k - (wl j)⁻¹ * V2 j i k) c + (ip μw (VB j * r) r - wl j * ip μw (TG (wi j) * r) r) +
    ∑ s ∈ range (fN j), (∑ i ∈ range nB, c i * ff i (fO j + s)) * (∑ k ∈ range nB, FY k (fO j + s) * c k + 2 * ip μw (PV (oT + fi (fO j + s))) (w + r))
      ≤ ip μw (VB j * (w + r)) (w + r) := by
  obtain ⟨-, pl, wd⟩ := F.widx j hj
  --> pl : 0 < wl j;  wd : ∀ s < wn j, vi j s < nT ∧ ∀ d < 3, ta (wi j) d ≤ 2 * ta (vi j s) d
  obtain ⟨qD, qs⟩ := F.v2 j hj
  --> qD : isq (tD j) 1 1 (wi j) = 1
  --> qs : ∀ s < wn j, isq (tA j s) (vi j s) 1 1 = 1 ∧ isq (tC j s) 1 (vi j s) (wi j) = 1 ∧ ∀ t < s + 1, isq (tB j s t) (vi j s) (vi j t) (wi j) = 1
  have v3 := F.v3 j hj
  --> v3 : ∀ s < fN j, fi (fO j + s) < nB ∧ ∀ d < 3, ta (wi j) d < 2 * ea (oT + fi (fO j + s))
  have t1 (d) : ta 1 d = 0 := by simp [ta]
  have g1 (x) : tg 1 x = 1 := by simp [tg, ga, t1]
  obtain ⟨b, hb⟩ : ∃ b : ℕ → ℝ, ∀ s, ∑ i ∈ range nB, c i * ff i (fO j + s) = b s := ⟨_, fun _ => rfl⟩
  have fw (x) : ∑ i ∈ range nB, c i * pg (oT + i) x = fn w x := by simp only [hw, fn_lc, PV_fn]
  have I1 := HasI.bil (μ := volume) nB nB c c (f := fun i => pg (oT + i)) (g := fun i => pg (oT + i)) (w := Vw j) (E := V1 j) fun i x k y =>
    (HasI.sum (range (wn j)) fun s h => (hasE F x y (qs s (mem_range.1 h)).1 fun d hd => by linarith [ea_pos (oT + i), ea_pos (oT + k), ta_pos F (vi j s) hd]).mul (vc j s)).of
      (fun x => by simp only [g1, Vw]; sums) rfl
  --> I1 : HasI volume (fun x => ((∑ i ∈ range nB, c i * pg (oT + i) x) * ∑ k ∈ range nB, c k * pg (oT + k) x) * Vw j x) (∑ i ∈ range nB, ∑ k ∈ range nB, c i * V1 j i k * c k)
  have I2 := HasI.bil (μ := volume) nB nB c c (f := fun i => pg (oT + i)) (g := fun i => pg (oT + i)) (w := fun x => Vw j x * Vw j x / tg (wi j) x) (E := V2 j) fun i x k y =>
    (HasI.sum (range (wn j)) fun s h => HasI.sum (range (s + 1)) fun t l => (hasE F x y ((qs s (mem_range.1 h)).2.2 t (mem_range.1 l)) fun d hd => by
      --> i : ℕ;  x : i < nB;  k : ℕ;  y : k < nB;  s : ℕ;  h : s ∈ range (wn j);  t : ℕ;  l : t ∈ range (s + 1)
      --> d : ℕ;  hd : d < 3  ⊢ 0 < ea (oT + i) + ea (oT + k) + (ta (vi j s) d + ta (vi j t) d - ta (wi j) d)
      linarith [ea_pos (oT + i), ea_pos (oT + k), (wd s (mem_range.1 h)).2 d hd, (wd t (by simp at h l; omega)).2 d hd]).mul (c2 j s t)).of
      (fun x => by rw [Vw, sum_mul_sum, ← sum_tri (wn j) (fun s t => vc j s * tg (vi j s) x * (vc j t * tg (vi j t) x)) fun _ _ => mul_comm _ _]; simp only [c2]; sums) rfl
  --> I2 : HasI volume (fun x => ((∑ i ∈ range nB, c i * pg (oT + i) x) * ∑ k ∈ range nB, c k * pg (oT + k) x) * (Vw j x * Vw j x / tg (wi j) x)) (∑ i ∈ range nB, ∑ k ∈ range nB, c i * V2 j i k * c k)
  have I3 := HasI.bil (μ := volume) (fN j) nB b c (f := fun s => pg (oT + fi (fO j + s))) (g := fun i => pg (oT + i)) (w := fun x => Vw j x / tg (wi j) x) fun i x k y =>
    (HasI.sum (range (wn j)) fun s h => (hasE F (v3 i x).1 y (qs s (mem_range.1 h)).2.1 fun d hd => by
      --> i : ℕ;  x : i < fN j;  k : ℕ;  y : k < nB;  s : ℕ;  h : s ∈ range (wn j);  d : ℕ;  hd : d < 3
      --> ⊢ 0 < ea (oT + fi (fO j + i)) + ea (oT + k) + (ta 1 d + ta (vi j s) d - ta (wi j) d)
      linarith [(v3 i x).2 d hd, ea_pos (oT + k), (wd s (mem_range.1 h)).2 d hd, t1 d]).mul (vc j s)).of (fun x => by simp only [g1, Vw]; sums) rfl
  --> I3 : HasI volume (fun x => ((∑ i ∈ range (fN j), b i * pg (oT + fi (fO j + i)) x) * ∑ k ∈ range nB, c k * pg (oT + k) x) * (Vw j x / tg (wi j) x)) (∑ i ∈ range (fN j), ∑ k ∈ range nB, (b i * ∑ i_1 ∈ range (wn j), vc j i_1 * E3 (fi (fO j + i)) k (tC j i_1)) * c k)
  have I4 := HasI.bil (μ := volume) (fN j) (fN j) b b (f := fun s => pg (oT + fi (fO j + s))) (g := fun s => pg (oT + fi (fO j + s))) fun i x k y =>
    hasE F (v3 i x).1 (v3 k y).1 qD fun d hd => by linarith [(v3 i x).2 d hd, (v3 k y).2 d hd, t1 d]
  --> I4 : HasI volume (fun x => ((∑ i ∈ range (fN j), b i * pg (oT + fi (fO j + i)) x) * ∑ k ∈ range (fN j), b k * pg (oT + fi (fO j + k)) x) * (tg 1 x * tg 1 x / tg (wi j) x)) (∑ i ∈ range (fN j), ∑ k ∈ range (fN j), b i * E3 (fi (fO j + i)) (fi (fO j + k)) (tD j) * b k)
  obtain ⟨g, hg⟩ : ∃ g, g = lc (fN j) b fun s => PV (oT + fi (fO j + s)) := ⟨_, rfl⟩
  have fg (x) : ∑ s ∈ range (fN j), b s * pg (oT + fi (fO j + s)) x = fn g x := by simp only [hg, fn_lc, PV_fn]
  simp only [fw, fg, g1] at I1 I2 I3 I4
  --> I1 : HasI volume (fun x => fn w x * fn w x * Vw j x) (∑ i ∈ range nB, ∑ k ∈ range nB, c i * V1 j i k * c k)
  --> I2 : HasI volume (fun x => fn w x * fn w x * (Vw j x * Vw j x / tg (wi j) x)) …
  --> I3 : HasI volume (fun x => fn g x * fn w x * (Vw j x / tg (wi j) x)) …
  --> I4 : HasI volume (fun x => fn g x * fn g x * (1 * 1 / tg (wi j) x)) …
  have k1 := I1.le (hasM (VB j) w w) fun x => by rw [VB_ap F]; /-> x : Space  ⊢ fn w x * fn w x * Vw j x ≤ Vw j x * fn w x * fn w x -/ linarith
  --> k1 : ∑ i ∈ range nB, ∑ k ∈ range nB, c i * V1 j i k * c k ≤ ip μw (VB j * w) w
  have k2 := ((((I2.sub (I3.mul 2)).add I4).mul (wl j)⁻¹).add (((hasM (TG (wi j)) r r).mul (wl j)).add (((hasM (VB j) w r).sub (hasIp g r)).mul 2))).pos fun x => by
    --> x : Space
    --> ⊢ 0 ≤ (wl j)⁻¹ * (fn w x * fn w x * (Vw j x * Vw j x / tg (wi j) x) - 2 * (fn g x * fn w x * (Vw j x / tg (wi j) x)) + fn g x * fn g x * (1 * 1 / tg (wi j) x)) + (wl j * ((TG (wi j)) x * fn r x * fn r x) + 2 * ((VB j) x * fn w x * fn r x - fn g x * fn r x))
    have o := tg_pos (wi j) x; rw [TG_ap F, VB_ap F]
    --> o : 0 < tg (wi j) x
    --> ⊢ 0 ≤ … + (wl j * (tg (wi j) x * fn r x * fn r x) + 2 * (Vw j x * fn w x * fn r x - fn g x * fn r x))
    refine (show 0 ≤ (Vw j x * fn w x - fn g x + wl j * tg (wi j) x * fn r x) ^ 2 / (wl j * tg (wi j) x) by positivity).trans (le_of_eq ?_); field_simp; /-> ⊢ (Vw j x * fn w x - fn g x + wl j * tg (wi j) x * fn r x) ^ 2 = Vw j x * fn w x * (Vw j x * fn w x - fn g x * 2) + fn g x ^ 2 + wl j * tg (wi j) x * fn r x * (wl j * tg (wi j) x * fn r x + (Vw j x * fn w x - fn g x) * 2) -/ ring
  --> k2 : 0 ≤ (wl j)⁻¹ * (∑ i ∈ range nB, ∑ k ∈ range nB, c i * V2 j i k * c k - 2 * ∑ i ∈ range (fN j), ∑ k ∈ range nB, (b i * ∑ i_1 ∈ range (wn j), vc j i_1 * E3 (fi (fO j + i)) k (tC j i_1)) * c k + ∑ i ∈ range (fN j), ∑ k ∈ range (fN j), b i * E3 (fi (fO j + i)) (fi (fO j + k)) (tD j) * b k) + (wl j * ip μw (TG (wi j) * r) r + 2 * (ip μw (VB j * w) r - ip μw g r))
  have e : ∑ s ∈ range (fN j), b s * (∑ k ∈ range nB, FY k (fO j + s) * c k + 2 * ip μw (PV (oT + fi (fO j + s))) (w + r)) =
      2 * (wl j)⁻¹ * ∑ i ∈ range (fN j), ∑ k ∈ range nB, b i * (∑ s ∈ range (wn j), vc j s * E3 (fi (fO j + i)) k (tC j s)) * c k
      - (wl j)⁻¹ * ∑ i ∈ range (fN j), ∑ k ∈ range (fN j), b i * E3 (fi (fO j + i)) (fi (fO j + k)) (tD j) * b k + 2 * ip μw g r := by
    rw [hg, (ipB _).lcl, mul_sum, mul_sum, mul_sum, ← sum_sub_distrib, ← sum_add_distrib]; refine sr fun s h => ?_
    --> s : ℕ;  h : s < fN j
    --> ⊢ … = 2 * (wl j)⁻¹ * ∑ k ∈ range nB, (b s * ∑ s_1 ∈ range (wn j), vc j s_1 * E3 (fi (fO j + s)) k (tC j s_1)) * c k - (wl j)⁻¹ * ∑ k ∈ range (fN j), b s * E3 (fi (fO j + s)) (fi (fO j + k)) (tD j) * b k + 2 * (b s * ip μw (PV (oT + fi (fO j + s))) r)
    have x (k) : BB (fi (fO j + s)) k = ip μw (PV (oT + fi (fO j + s))) (PV (oT + k)) := by rw [← BB_eq, isf_eq (F.fT _ (v3 s h).1)]; /-> ⊢ ip μw (lc 1 (fun i => if 11 = 12 then zc 0 i else if 11 = 11 then 1 else GC 11 0 i) fun i => PV (oT + fi (fO j + s) + i)) (PV (oT + k)) = … -/ simp [lc]
    simp only [FY, W0, F.v4 j hj s h, x, sub_div, sub_mul, sum_sub_distrib, (ipB _).addr, E3]
    have y (a a' p p' u v z : ℝ) (h1 : b s * a = a') (h2 : b s * p = p') (h3 : u = 2 * v) : b s * (a - p - u + 2 * (v + z)) = a' - p' + 2 * (b s * z) := by subst_vars; ring
    apply y
    --> ⊢ b s * ∑ x ∈ range nB, 2 * (kp (oT + fi (fO j + s)) (oT + x) * ∑ x_1 ∈ range (wn j), vc j x_1 * X3 (pc (fi (fO j + s)) x 0) (pc (fi (fO j + s)) x 1) (pc (fi (fO j + s)) x 2) (tC j x_1)) / wl j * c x = 2 * (wl j)⁻¹ * ∑ k ∈ range nB, (b s * ∑ s_1 ∈ range (wn j), vc j s_1 * (kp (oT + fi (fO j + s)) (oT + k) * X3 (pc (fi (fO j + s)) k 0) (pc (fi (fO j + s)) k 1) (pc (fi (fO j + s)) k 2) (tC j s_1))) * c k
    · sums
    · generalize b s = z; simp only [← hb]; /-> z : ℝ  ⊢ (long) -/ sums
    --> ⊢ ∑ x ∈ range nB, 2 * ip μw (PV (oT + fi (fO j + s))) (PV (oT + x)) * c x = 2 * ip μw (PV (oT + fi (fO j + s))) w
    · rw [hw, (ipB _).lcr]; /-> ⊢ … = 2 * ∑ i ∈ range nB, c i * ip μw (PV (oT + fi (fO j + s))) (PV (oT + i)) -/ sums
  have sy : ip μw (VB j * r) w = ip μw (VB j * w) r := by unfold ip; /-> ⊢ (In μw) (VB j * r * w) = (In μw) (VB j * w * r) -/ rw [mul_right_comm]
  simp only [hb]; rw [e, QF_sub, QF_mul]; simp only [mul_add, (ipB _).addl, (ipB _).addr, sy, QF]; linarith
lemma emb {n o k o' k'} (h : o + k ≤ n) (h' : o' + k' ≤ n) (M : ℕ → ℕ → ℝ) (x) :
    QF n (fun i j => if o ≤ i ∧ i < o + k ∧ o' ≤ j ∧ j < o' + k' then M i j else 0) x = ∑ i ∈ range k, ∑ j ∈ range k', x (o + i) * M (o + i) (o' + j) * x (o' + j) := by
  have e {o k} (h : o + k ≤ n) {f : ℕ → ℝ} (z : ∀ i, ¬(o ≤ i ∧ i < o + k) → f i = 0) : ∑ i ∈ range n, f i = ∑ i ∈ range k, f (o + i) := by
    rw [sum_cut h fun i _ _ => z i (by omega), sum_range_add, sr (n := o) fun i _ => z i (by omega)]; /-> ⊢ ∑ a ∈ range o, 0 + ∑ x ∈ range k, f (o + x) = ∑ i ∈ range k, f (o + i) -/ simp
  rw [QF, e h fun i z => sum_eq_zero fun j _ => by rw [if_neg (by omega)]; /-> i : ℕ;  z : ¬(o ≤ i ∧ i < o + k);  j : ℕ;  x✝ : j ∈ range n  ⊢ x i * 0 * x j = 0 -/ simp]
  --> ⊢ ∑ i ∈ range k, ∑ x_1 ∈ range n, (x (o + i) * if o ≤ o + i ∧ o + i < o + k ∧ o' ≤ x_1 ∧ x_1 < o' + k' then M (o + i) x_1 else 0) * x x_1 = …
  refine sr fun i _ => ?_
  --> i : ℕ;  x✝ : i < k
  --> ⊢ ∑ x_1 ∈ range n, (x (o + i) * if o ≤ o + i ∧ o + i < o + k ∧ o' ≤ x_1 ∧ x_1 < o' + k' then M (o + i) x_1 else 0) * x x_1 = ∑ j ∈ range k', x (o + i) * M (o + i) (o' + j) * x (o' + j)
  rw [e h' fun j z => by rw [if_neg (by omega)]; simp]; /-> ⊢ ∑ i_1 ∈ range k', (x (o + i) * if o ≤ o + i ∧ o + i < o + k ∧ o' ≤ o' + i_1 ∧ o' + i_1 < o' + k' then M (o + i) (o' + i_1) else 0) * x (o' + i_1) = … -/ exact sr fun j _ => by rw [if_pos (by omega)]
def zf (s : ℕ) : 𝓑 := lc nB (zv s) fun i => PV (oT + i)
def Φ (q : 𝓑 → 𝓑 → ℝ) : ℝ := ΦY q + ∑ A ∈ range 5, TR nL (NA A) (fun a b => q (Fu (oA A + a)) (Fu (oA A + b))) + ∑ s ∈ range nS, q (zf s) (zf s)
lemma Xs_eq (F : Facts) (i m s) : ip μw (fm m s * ho m) (PV (oT + i)) = Xs i m s := by
  simp only [fm, lc, sum_mul, smul_mul_assoc, (ipB _).suml, (ipB _).smull]; refine sr fun k h => ?_; congr 1
  --> k : ℕ;  h : k < nK  ⊢ ip μw (PM (au k) * ho m) (PV (oT + i)) = Xi i m k
  rw [ip, mul_right_comm, ← ip, Xi]; split_ifs with c
  --> c : i < nU  ⊢ ip μw (PM (au k) * PV (oT + i)) (ho m) = yk k i * ZM (ix k i) m
  · rw [isp_PV ((F.y1 k h).2.1 i c).2.2, (ipB _).smull, ho, (ipB _).lcr]; simp only [So_eq]; /-> ⊢ kp (au k) (oT + i) * ∑ x ∈ range nH, GC 0 m x * So (oZ + ix k i) (oH + x) = yk k i * ZM (ix k i) m -/ rfl
  --> c : ¬i < nU
  --> ⊢ ip μw (PM (au k) * PV (oT + i)) (ho m) = kp (au k) (oT + i) * ∑ j ∈ range nH, GC 0 m j * T3 k (i - nU) j
  · obtain ⟨i, rfl⟩ := Nat.exists_eq_add_of_le (not_lt.1 c)
    --> c : ¬nU + i < nU
    --> ⊢ ip μw (PM (au k) * PV (oT + (nU + i))) (ho m) = kp (au k) (oT + (nU + i)) * ∑ j ∈ range nH, GC 0 m j * T3 k (nU + i - nU) j
    rw [PM, PV, Mg_Gv (ea_pos _) (ea_pos _), (ipB _).smull, ho, (ipB _).lcr, Nat.add_sub_cancel_left]
    --> ⊢ kf (ea (au k)) (ea (oT + (nU + i))) (r2 (ex (au k)) (ex (oT + (nU + i)))) * ∑ i_1 ∈ range nH, GC 0 m i_1 * ip μw (Gv (ea (au k) + ea (oT + (nU + i))) (mid (ea (au k)) (ex (au k)) (ea (oT + (nU + i))) (ex (oT + (nU + i))))) (PV (oH + i_1)) = kp (au k) (oT + (nU + i)) * ∑ j ∈ range nH, GC 0 m j * T3 k i j
    simp only [PV, ip_Gv (add_pos (ea_pos _) (ea_pos _)) (ea_pos _)]; /-> ⊢ … * ∑ x ∈ range nH, GC 0 m x * ov (ea (au k) + ea (oT + (nU + i))) (ea (oH + x)) (r2 … (ex (oH + x))) = … -/ rfl
lemma finalpsd (F : Facts) (p c : ℕ → ℝ) : 0 ≤ ∑ b ∈ range n1, (∑ i ∈ range (n1 - b), LL b i * (p (b + i) - ∑ k ∈ range nB, c k * BB (b + i) k)) ^ 2
    + QF nB (fun i j => ∑ s ∈ range nS, zv s i * zv s j) p + QF nU Pen p - 1 / 2 * QF 21 yA (fun m => p (nB + m)) + qM 21 dl (fun m => p (nB + m)) (fun m => p (nB + 21 + m))
    + ∑ A ∈ range 5, QF nL (NA A) (fun b => p (oA A + b)) + 2 * qM nB FM p c - ∑ j ∈ range nU, ∑ i ∈ range nB, p j * XX j i * c i + QF nB HM c := by
  obtain ⟨x, xp, xc⟩ : ∃ x : ℕ → ℝ, (∀ i < n1, x i = p i) ∧ ∀ i, x (n1 + i) = c i := ⟨fun i => if i < n1 then p i else c (i - n1), by simp +contextual, by simp⟩
  obtain ⟨-, s1, s2, -⟩ := F.sz
  --> s1 : nU ≤ nB;  s2 : nB + 42 ≤ n1
  refine le_trans (b := QF _ _ x) (F.k3 x) (le_of_eq ?_)
  --> ⊢ QF (n1 + nB) (fun i j => MM i j) x = …
  simp only [MM, QF_add, QF_sub, QF_mul, QF_sum (n1 + nB)]
  have A {a b c d : ℝ} (h : a = b) (k : c = d) : a + c = b + d := by rw [h, k]
  have S {a b c d : ℝ} (h : a = b) (k : c = d) : a - c = b - d := by rw [h, k]
  have M {a c d : ℝ} (k : c = d) : a * c = a * d := by rw [k]
  refine (A (S (A (A (A (S (A (A ?e ?_) ?_) (M ?_)) ?_) (sr fun A h => have := (F.fC A h).2.2.2.2; ?_)) (M ?_)) ?_) ?_)
  --> ⊢ QF (n1 + nB) (fun i j => if j ≤ i then tw i j * ∑ b ∈ range (min n1 (j + 1)), EE i b * EE j b else 0) x = …
  case e =>
    have this (i j) : ∑ b ∈ range (min n1 (j + 1)), EE i b * EE j b = ∑ b ∈ range n1, EE i b * EE j b :=
      (sum_cut (min_le_left _ _) fun b _ _ => by simp [EE, show j < n1 by omega, show ¬ b ≤ j by omega]).symm
    simp only [this]; rw [QF_tri _ _ fun i j => sc fun _ => mul_comm _ _, QF_sum]; refine sr fun b h => ?_
    --> b : ℕ;  h : b < n1  ⊢ QF (n1 + nB) (fun i j => EE i b * EE j b) x = …
    trans (∑ i ∈ range (n1 + nB), EE i b * x i) ^ 2; /-> ⊢ QF (n1 + nB) (fun i j => EE i b * EE j b) x = (∑ i ∈ range (n1 + nB), EE i b * x i) ^ 2 -/ · rw [sq, QF]; /-> ⊢ ∑ i ∈ range (n1 + nB), ∑ j ∈ range (n1 + nB), x i * (EE i b * EE j b) * x j = … * ∑ i ∈ range (n1 + nB), EE i b * x i -/ sums
    --> ⊢ (∑ i ∈ range (n1 + nB), EE i b * x i) ^ 2 = …
    congr 1; simp only [sum_range_add, mul_sub, sum_sub_distrib]; rw [sub_eq_add_neg]; congr 1
    --> ⊢ ∑ i ∈ range n1, EE i b * x i = ∑ x ∈ range (n1 - b), LL b x * p (b + x)
    · nth_rw 1 [← Nat.add_sub_cancel' h.le]; rw [sum_range_add, sr (n := b) (g := fun _ => 0) fun i k => by simp [EE, k.trans h, k.not_ge], sum_const_zero, zero_add]
      --> ⊢ ∑ x_1 ∈ range (n1 - b), EE (b + x_1) b * x (b + x_1) = ∑ x ∈ range (n1 - b), LL b x * p (b + x)
      exact sr fun i k => by have : b + i < n1 := (by omega); /-> i : ℕ;  k : i < n1 - b  ⊢ EE (b + i) b * x (b + i) = LL b i * p (b + i) -/ simp [EE, this, xp]
    --> ⊢ ∑ x_1 ∈ range nB, EE (n1 + x_1) b * x (n1 + x_1) = -∑ x ∈ range (n1 - b), LL b x * ∑ k ∈ range nB, c k * BB (b + x) k
    · simp only [EE, show ∀ i, ¬ n1 + i < n1 by omega, if_false, Nat.add_sub_cancel_left, xc, BT, neg_mul, sum_neg_distrib]; congr 1; /-> ⊢ ∑ x ∈ range nB, (∑ x_1 ∈ range (n1 - b), LL b x_1 * BB (b + x_1) x) * c x = … -/ sums
  --> ⊢ QF (n1 + nB) (fun i j => if 0 ≤ i ∧ i < 0 + nB ∧ 0 ≤ j ∧ j < 0 + nB then ∑ s ∈ range nS, zv s (i - 0) * zv s (j - 0) else 0) x = …
  all_goals
    rw [emb (by omega) (by omega)]; refine sr fun i _ => sr fun j _ => ?_
    simp (disch := omega) only [xc, xp, Nat.add_sub_cancel_left, zero_add, Nat.sub_zero]
theorem onebody (F : Facts) {u} (hu : u ∈ HD) : 0 ≤ th / 2 * KK u u +
    (∑ j ∈ range nW, ip μw (VB j * u.1) u.1 + 2 * kap * ip μw (1 * u.1) u.1 + Φ fun a b => ip μw a u.1 * ip μw b u.1) := by
  have B := ipB μw
  --> B : Bil (ip μw)
  obtain ⟨c, o⟩ := proj KB KP (fun i => PG (oT + i)) nB u
  --> c : ℕ → ℝ;  o : ∀ i < nB, KK (PG (oT + i)) (u - lc nB c fun i => PG (oT + i)) = 0
  have hr := HD.sub_mem hu (lc_mem nB c (u := fun i => PG (oT + i)) fun _ _ => PG_mem _)
  --> hr : (u - lc nB c fun i => PG (oT + i)) ∈ HD
  generalize e : u - lc nB c _ = r at o hr
  --> r : H1;  e : (u - lc nB c fun i => PG (oT + i)) = r;  o : ∀ i < nB, KK (PG (oT + i)) r = 0
  --> hr : r ∈ HD
  have e := eq_add_of_sub_eq' e
  --> e : u = (lc nB c fun i => PG (oT + i)) + r
  have kk : KK u u = 2 * QF nB (fun i k => Ki (oT + i) (oT + k)) c + KK r r := by
    rw [e, KB.addl, KB.addr, KB.addr, KB.qf, KB.symm r (lc _ _ _), KB.lcl, sr fun i h => by rw [o i h]]; /-> ⊢ QF nB (fun i j => KK (PG (oT + i)) (PG (oT + j))) c + ∑ a ∈ range nB, c a * 0 + (∑ a ∈ range nB, c a * 0 + KK r r) = … -/ simp [Ki_eq, QF_mul]
  obtain ⟨w, hw⟩ : ∃ w, w = lc nB c fun i => PV (oT + i) := ⟨_, rfl⟩
  have ef : w + r.1 = u.1 := by rw [e, Prod.fst_add, lc_fst, hw]; /-> ⊢ (lc nB c fun i => PV (oT + i)) + r.1 = (lc nB c fun i => (PG (oT + i)).1) + r.1 -/ rfl
  rw [kk, one_mul]; generalize u.1 = f at ef ⊢
  --> f : 𝓑;  ef : w + r.1 = f
  --> ⊢ 0 ≤ th / 2 * (2 * QF nB (fun i k => Ki (oT + i) (oT + k)) c + KK r r) + (∑ j ∈ range nW, ip μw (VB j * f) f + 2 * kap * ip μw f f + Φ fun a b => ip μw a f * ip μw b f)
  have k1 := sum_le_sum (s := range nW) fun j h => window F (mem_range.1 h) c r.1 w hw
  --> k1 : ∑ i ∈ range nW, (QF nB (fun i_1 k => V1 i i_1 k - (wl i)⁻¹ * V2 i i_1 k) c + (ip μw (VB i * r.1) r.1 - wl i * ip μw (TG (wi i) * r.1) r.1) + ∑ s ∈ range (fN i), (∑ i_1 ∈ range nB, c i_1 * ff i_1 (fO i + s)) * (∑ k ∈ range nB, FY k (fO i + s) * c k + 2 * ip μw (PV (oT + fi (fO i + s))) (w + r.1))) ≤ ∑ i ∈ range nW, ip μw (VB i * (w + r.1)) (w + r.1)
  have k2 := rough F hr
  --> k2 : lB * ip μw (TG 0 * r.1) r.1 ≤ thP / 2 * KK r r + kap * ip μw r.1 r.1 + ∑ j ∈ range nW, (ip μw (VB j * r.1) r.1 - wl j * ip μw (TG (wi j) * r.1) r.1) + ∑ k ∈ range nP, tP k * (ip μw (PV (2 + k)) r.1 ^ 2 / vol (ea (2 + k)))
  have k3 := birman F hr o
  --> k3 : ∑ b ∈ range n1, (∑ i ∈ range (n1 - b), LL b i * ip μw (Fu (b + i)) r.1) ^ 2 + ∑ k ∈ range nP, tP k * (ip μw (PV (2 + k)) r.1 ^ 2 / vol (ea (2 + k))) ≤ thB / 2 * KK r r
  have k4 := bessel F r.1 fun m s => ip μw (pv m s) f
  --> k4 : ∑ m ∈ range 21, ∑ s ∈ range (rk m), ip μw (fm m s * ho m) r.1 * ip μw (pv m s) f ≤ lB * ip μw (TG 0 * r.1) r.1 + Wn (v0 + v0) 0 / (4 * lB) * ∑ m ∈ range 21, yD m * ∑ s ∈ range (rk m), ∑ t ∈ range (rk m), yg m s t * (ip μw (pv m s) f * ip μw (pv m t) f)
  have k5 := finalpsd F (fun a => ip μw (Fu a) f) c
  have z (a) : ip μw (Fu a) f - ∑ k ∈ range nB, c k * BB a k = ip μw (Fu a) r.1 := by simp only [← ef, B.addr, hw, B.lcr, BB_eq]; /-> ⊢ ∑ x ∈ range nB, c x * BB a x + ip μw (Fu a) r.1 - ∑ x ∈ range nB, c x * BB a x = ip μw (Fu a) r.1 -/ ring
  have fT (i) (h : i < nB) : Fu i = PV (oT + i) := by rw [isf_eq (F.fT i h)]; /-> ⊢ (lc 1 (fun i => if 11 = 12 then zc 0 i else if 11 = 11 then 1 else GC 11 0 i) fun i_1 => PV (oT + i + i_1)) = PV (oT + i) -/ simp [lc]
  have fU (i) (h : i < nU) := fT i (h.trans_le F.sz.2.1)
  --> fU : ∀ i < nU, Fu i = PV (oT + i)
  have fH (m) (h : m < 21) : Fu (nB + m) = ho m := by rw [isf_eq (F.fH m h).1]; /-> ⊢ (lc nH (fun i => if 0 = 12 then zc m i else if 0 = 11 then 1 else GC 0 m i) fun i => PV (oH + i)) = ho m -/ rfl
  have a1 : QF nB (fun i j => ∑ s ∈ range nS, zv s i * zv s j) (fun a => ip μw (Fu a) f) = ∑ s ∈ range nS, ip μw (zf s) f * ip μw (zf s) f := by
    rw [QF, sr fun i x => sr fun j y => by rw [fT i x, fT j y]]; simp only [zf, B.lcl]; /-> ⊢ ∑ x ∈ range nB, ∑ x_1 ∈ range nB, (ip μw (PV (oT + x)) f * ∑ s ∈ range nS, zv s x * zv s x_1) * ip μw (PV (oT + x_1)) f = ∑ x ∈ range nS, (∑ x_1 ∈ range nB, zv x x_1 * ip μw (PV (oT + x_1)) f) * ∑ x_1 ∈ range nB, zv x x_1 * ip μw (PV (oT + x_1)) f -/ sums
  have a2 : QF nU Pen (fun a => ip μw (Fu a) f) = ∑ m ∈ range 21, yc m * ∑ s ∈ range (rk m), ∑ t ∈ range (rk m), yg m s t * (ip μw (pv m s) f * ip μw (pv m t) f)
      - 1 / 2 * ∑ m ∈ range 21, ∑ s ∈ range (rk m), ip μw (pv m s) f * ip μw (pv m s) f := by
    rw [QF, sr fun i x => sr fun j y => by rw [fU i x, fU j y]]; simp only [pv, B.lcl, Pen, yr, ypT, mul_sub, sub_mul, sum_sub_distrib]; congr 1 <;> sums
  have yc' (m x) : yc m * x = 1 / 2 * x - Wn (v0 + v0) 0 / (4 * lB) * (yD m * x) := by unfold yc; /-> ⊢ (1 / 2 - Wn (v0 + v0) 0 * yD m / (4 * lB)) * x = 1 / 2 * x - Wn (v0 + v0) 0 / (4 * lB) * (yD m * x) -/ ring
  simp only [yc', sum_sub_distrib, ← mul_sum] at a2
  --> a2 : (QF nU Pen fun a => ip μw (Fu a) f) = 1 / 2 * ∑ i ∈ range 21, ∑ x ∈ range (rk i), ∑ x_1 ∈ range (rk i), yg i x x_1 * (ip μw (pv i x) f * ip μw (pv i x_1) f) - Wn (v0 + v0) 0 / (4 * lB) * ∑ i ∈ range 21, yD i * ∑ x ∈ range (rk i), ∑ x_1 ∈ range (rk i), yg i x x_1 * (ip μw (pv i x) f * ip μw (pv i x_1) f) - 1 / 2 * ∑ x ∈ range 21, ∑ x_1 ∈ range (rk x), ip μw (pv x x_1) f * ip μw (pv x x_1) f
  have a3 : QF 21 yA (fun m => ip μw (Fu (nB + m)) f) = ∑ a ∈ range 21, ∑ b ∈ range 21, yA a b * (ip μw (ho a) f * ip μw (ho b) f) :=
    sr fun i x => sr fun j y => by simp only [fH i x, fH j y]; /-> i : ℕ;  x : i < 21;  j : ℕ;  y : j < 21  ⊢ ip μw (ho i) f * yA i j * ip μw (ho j) f = yA i j * (ip μw (ho i) f * ip μw (ho j) f) -/ ring
  have a4 : qM 21 dl (fun m => ip μw (Fu (nB + m)) f) (fun m => ip μw (Fu (nB + 21 + m)) f) = ∑ m ∈ range 21, ip μw (ho m) f * ip μw (Fu (nB + 21 + m)) f :=
    sr fun i x => by simp [dl, x, fH]
  have a5 : qM nB FM (fun a => ip μw (Fu a) f) c = ∑ j ∈ range nW, ∑ s ∈ range (fN j), (∑ i ∈ range nB, c i * ff i (fO j + s)) * ip μw (PV (oT + fi (fO j + s))) f := by
    rw [qM, sr fun i x => by rw [fT i x], sum_comm]
    --> ⊢ ∑ y ∈ range nB, ∑ x ∈ range nB, ip μw (PV (oT + x)) f * FM x y * c y = …
    simp only [← sum_mul, mul_comm (ip _ _ _) (FM _ _)]; simp only [FM, scat2 fun j h s k => (F.v3 j h s k).1]; /-> ⊢ ∑ x ∈ range nB, (∑ j ∈ range nW, ∑ s ∈ range (fN j), ff x (fO j + s) * ip μw (PV (oT + fi (fO j + s))) f) * c x = ∑ x ∈ range nW, ∑ x_1 ∈ range (fN x), (∑ i ∈ range nB, c i * ff i (fO x + x_1)) * ip μw (PV (oT + fi (fO x + x_1))) f -/ sums
  have a6 : ∑ j ∈ range nU, ∑ i ∈ range nB, ip μw (Fu j) f * XX j i * c i = ∑ m ∈ range 21, ∑ s ∈ range (rk m), ip μw (fm m s * ho m) w * ip μw (pv m s) f := by
    rw [sr (n := nU) fun i x => by rw [fU i x]]; simp only [hw, B.lcr, Xs_eq F, pv, B.lcl, XX, ypT]; /-> ⊢ ∑ a ∈ range nU, ∑ i ∈ range nB, (ip μw (PV (oT + a)) f * ∑ m ∈ range 21, ∑ s ∈ range (rk m), yp m s a * Xs i m s) * c i = ∑ x ∈ range 21, ∑ x_1 ∈ range (rk x), (∑ x_2 ∈ range nB, c x_2 * Xs x_2 x x_1) * ∑ x_2 ∈ range nU, yp x x_1 x_2 * ip μw (PV (oT + x_2)) f -/ sums
  have wf (a) : ip μw a w = ip μw a f - ip μw a r.1 := by rw [← ef, B.addr]; /-> ⊢ ip μw a w = ip μw a w + ip μw a r.1 - ip μw a r.1 -/ ring
  simp only [wf, sub_mul, sum_sub_distrib] at a6
  --> a6 : ∑ x ∈ range nU, ∑ x_1 ∈ range nB, ip μw (Fu x) f * XX x x_1 * c x_1 = ∑ x ∈ range 21, ∑ x_1 ∈ range (rk x), ip μw (fm x x_1 * ho x) f * ip μw (pv x x_1) f - ∑ x ∈ range 21, ∑ x_1 ∈ range (rk x), ip μw (fm x x_1 * ho x) r.1 * ip μw (pv x x_1) f
  have ww : QF nB (fun i j => So (oT + i) (oT + j)) c = ip μw w w := by simp only [hw, B.qf, So_eq]
  have a7 : QF nB HM c = th * QF nB (fun i k => Ki (oT + i) (oT + k)) c + -2 * kap * ip μw w w + ∑ j ∈ range nW, QF nB (fun i k => V1 j i k - (wl j)⁻¹ * V2 j i k) c
      + ∑ j ∈ range nW, ∑ s ∈ range (fN j), (∑ i ∈ range nB, c i * ff i (fO j + s)) * ∑ k ∈ range nB, FY k (fO j + s) * c k := by
    unfold HM; rw [QF_add, QF_add, QF_add, QF_mul, QF_mul, ww]; congr 1; swap; /-> ⊢ QF nB (fun i k => ∑ j ∈ range nW, ∑ s ∈ range (fN j), ff i (fO j + s) * FY k (fO j + s)) c = … -/ · unfold QF; /-> ⊢ ∑ i ∈ range nB, ∑ j ∈ range nB, c i * … i j * c j = … -/ sums
    --> ⊢ … + QF nB VM c = th * QF nB (fun i k => Ki (oT + i) (oT + k)) c + -2 * kap * ip μw w w + …
    congr 1; symm
    --> ⊢ ∑ j ∈ range nW, QF nB (fun i k => V1 j i k - (wl j)⁻¹ * V2 j i k) c = QF nB VM c
    have this (i k t) : E3 i k t = E3 k i t := by simp only [E3, pc, kp_symm (oT + i), max_comm (kl i _), min_comm (kl i _)]
    rw [← QF_sum, ← QF_tri _ _ fun i k => by simp only [V1, V2, this i k]]; congr 1; ext i k
    --> i k : ℕ
    --> ⊢ (if k ≤ i then tw i k * ∑ k_1 ∈ range nW, (V1 k_1 i k - (wl k_1)⁻¹ * V2 k_1 i k) else 0) = VM i k
    simp only [VM]; congr 2; rw [mul_sum]; refine sc fun j => ?_; simp only [V1, V2, E3, mul_sub]; /-> j : ℕ  ⊢ (long) -/ congr 1 <;> sums
  have a9 : kap * ip μw r.1 r.1 ≤ kap * (2 * ip μw f f + 2 * ip μw w w) := mul_le_mul_of_nonneg_left (by
    --> ⊢ ip μw r.1 r.1 ≤ 2 * ip μw f f + 2 * ip μw w w
    have := ipP μw (f + w); simp only [← ef, B.addl, B.addr, B.symm r.1 w] at this ⊢; linarith) F.th.2
  simp only [z] at k5; rw [a1, a2, a3, a4, a5, a6, a7] at k5
  have a10 (A) (p : ℕ → ℝ) : TR nL (NA A) (fun a b => p a * p b) = QF nL (NA A) p := by unfold TR QF; /-> ⊢ ∑ i ∈ range nL, ∑ j ∈ range nL, NA A i j * (fun a b => p a * p b) i j = ∑ i ∈ range nL, ∑ j ∈ range nL, p i * NA A i j * p j -/ srot
  simp only [ef, mul_add, sum_add_distrib, mul_left_comm _ (2:ℝ), ← mul_sum (a := (2:ℝ))] at k1
  simp only [Φ, ΦY, a10]; unfold th at k5 ⊢; linarith
end Sol

namespace Sol

open Real Numerics
open St in
lemma ptype2 {N} (s : St μw N) (nA n) (v : Space × Space →ᵇ ℝ) (g m : ℕ → Space × Space →ᵇ ℝ) (ξ : ℕ → ℕ → Space × Space →ᵇ ℝ) (h : ℕ → 𝓑) (φ : ℕ → ℕ → 𝓑)
    (gs : ∀ A x y, g A (x, y) = g A (y, x)) (ms : ∀ A x y, m A (x, y) = m A (y, x))
    (pw : ∀ p (a : ℝ) (z : ℕ → ℝ), ∑ A ∈ range nA, (2 * g A p * a * z A - m A p * z A ^ 2) ≤ v p * a * a) :
    2 * ∑ A ∈ range nA, (2 * ∑ j ∈ range n, s.GK (g A * ξ A j) (h A) (φ A j) - ∑ j ∈ range n, ∑ i ∈ range n,
      (ip (μw.prod μw) (m A * ξ A i) (ξ A j) * s.G (h A) (h A) (φ A i) (φ A j)
      + ip (μw.prod μw) (m A * fl (ξ A i)) (ξ A j) * s.G (φ A i) (h A) (h A) (φ A j))) ≤ s.Pair v := by
  obtain ⟨Z, hZ⟩ : ∃ Z : ℕ → Fin N → Fin N → 𝓡 N, ∀ A k l, Z A k l = ∑ j ∈ range n, At2 k l (ξ A j) * s.P k l (h A) (φ A j) :=
    ⟨_, fun _ _ _ => rfl⟩
  obtain ⟨F, hF⟩ : ∃ F : Fin N → Fin N → ℝ, ∀ k l, F k l = ∑ A ∈ range nA, (2 * ip (pm μw N) s.Ψ (At2 k l (g A) * Z A k l) -
    (ip (pm μw N) (At2 k l (m A) * Z A k l) (Z A k l) + ip (pm μw N) (At2 k l (m A) * Z A l k) (Z A k l))) := ⟨_, fun _ _ => rfl⟩
  have a (k l) : F k l + F l k ≤ ip (pm μw N) (At2 k l v * s.Ψ) s.Ψ := by
    simp only [hF, two_mul, ip, ← sum_add_distrib]; simp only [← map_add, ← map_sub, ← map_sum]
    --> ⊢ (In (pm μw N)) (∑ x ∈ range nA, (s.Ψ * ((At2 k l) (g x) * Z x k l) + s.Ψ * ((At2 k l) (g x) * Z x k l) - ((At2 k l) (m x) * Z x k l * Z x k l + (At2 k l) (m x) * Z x l k * Z x k l) + (s.Ψ * ((At2 l k) (g x) * Z x l k) + s.Ψ * ((At2 l k) (g x) * Z x l k) - ((At2 l k) (m x) * Z x l k * Z x l k + (At2 l k) (m x) * Z x k l * Z x l k)))) ≤ (In (pm μw N)) ((At2 k l) v * s.Ψ * s.Ψ)
    refine In_mono _ fun X => le_trans (le_of_eq ?_) (pw (X k, X l) (s.Ψ X) fun A => Z A k l X + Z A l k X)
    --> X : Fin N → Space
    --> ⊢ … X = ∑ A ∈ range nA, (2 * (g A) (X k, X l) * s.Ψ X * ((Z A k l) X + (Z A l k) X) - (m A) (X k, X l) * ((Z A k l) X + (Z A l k) X) ^ 2)
    rw [BoundedContinuousFunction.sum_apply]; refine sum_congr rfl fun A _ => ?_
    --> A : ℕ;  x✝ : A ∈ range nA
    --> ⊢ (s.Ψ * ((At2 k l) (g A) * Z A k l) + s.Ψ * ((At2 k l) (g A) * Z A k l) - ((At2 k l) (m A) * Z A k l * Z A k l + (At2 k l) (m A) * Z A l k * Z A k l) + (s.Ψ * ((At2 l k) (g A) * Z A l k) + s.Ψ * ((At2 l k) (g A) * Z A l k) - ((At2 l k) (m A) * Z A l k * Z A l k + (At2 l k) (m A) * Z A k l * Z A l k))) X = … - …
    simp [gs _ (X l), ms _ (X l)]; /-> ⊢ s.Ψ X * ((g A) (X k, X l) * (Z A k l) X) + s.Ψ X * ((g A) (X k, X l) * (Z A k l) X) - ((m A) (X k, X l) * (Z A k l) X * (Z A k l) X + (m A) (X k, X l) * (Z A l k) X * (Z A k l) X) + (s.Ψ X * ((g A) (X k, X l) * (Z A l k) X) + s.Ψ X * ((g A) (X k, X l) * (Z A l k) X) - ((m A) (X k, X l) * (Z A l k) X * (Z A l k) X + (m A) (X k, X l) * (Z A k l) X * (Z A l k) X)) = … -/ ring
  have b := sum_le_sum (s := univ) fun k _ => sum_le_sum (s := univ.erase k) fun l _ => a k l
  --> b : ∑ i, ∑ i_1 ∈ univ.erase i, (F i i_1 + F i_1 i) ≤ ∑ i, ∑ i_1 ∈ univ.erase i, ip (pm μw N) ((At2 i i_1) v * s.Ψ) s.Ψ
  have c : ∑ k, ∑ l ∈ univ.erase k, F l k = ∑ k, ∑ l ∈ univ.erase k, F k l := sum_comm' (by simp; tauto)
  simp only [sum_add_distrib] at b; rw [c, ← two_mul] at b
  --> b : 2 * ∑ x, ∑ x_1 ∈ univ.erase x, F x x_1 ≤ ∑ i, ∑ i_1 ∈ univ.erase i, ip (pm μw N) ((At2 i i_1) v * s.Ψ) s.Ψ
  refine le_trans (le_of_eq ?_) b; congr 1
  --> ⊢ … = ∑ x, ∑ x_1 ∈ univ.erase x, F x x_1
  have sw (n) (f : Fin N → Fin N → ℕ → ℝ) : ∑ j ∈ range n, ∑ k, ∑ l ∈ univ.erase k, f k l j = ∑ k, ∑ l ∈ univ.erase k, ∑ j ∈ range n, f k l j := by
    rw [sum_comm]; exact sum_congr rfl fun _ _ => sum_comm
  simp only [GK, G_eq, mul_sum, ← sum_add_distrib, sw, ← sum_sub_distrib]
  --> ⊢ ∑ k, ∑ l ∈ univ.erase k, ∑ j ∈ range nA, ∑ x ∈ range n, (2 * ip (pm μw N) s.Ψ ((At2 k l) (g j * ξ j x) * s.P k l (h j) (φ j x)) - ∑ j_1 ∈ range n, (ip (μw.prod μw) (m j * ξ j j_1) (ξ j x) * ip (pm μw N) (s.P k l (h j) (φ j j_1)) (s.P k l (h j) (φ j x)) + ip (μw.prod μw) (m j * fl (ξ j j_1)) (ξ j x) * ip (pm μw N) (s.P k l (φ j j_1) (h j)) (s.P k l (h j) (φ j x)))) = ∑ x, ∑ x_1 ∈ univ.erase x, F x x_1
  refine sum_congr rfl fun k _ => sum_congr rfl fun l hl => ?_
  --> k : Fin N;  x✝ : k ∈ univ;  l : Fin N;  hl : l ∈ univ.erase k
  --> ⊢ ∑ j ∈ range nA, ∑ x ∈ range n, (2 * ip (pm μw N) s.Ψ ((At2 k l) (g j * ξ j x) * s.P k l (h j) (φ j x)) - ∑ j_1 ∈ range n, (ip (μw.prod μw) (m j * ξ j j_1) (ξ j x) * ip (pm μw N) (s.P k l (h j) (φ j j_1)) (s.P k l (h j) (φ j x)) + ip (μw.prod μw) (m j * fl (ξ j j_1)) (ξ j x) * ip (pm μw N) (s.P k l (φ j j_1) (h j)) (s.P k l (h j) (φ j x)))) = F k l
  have ne := ne_of_mem_erase hl
  --> ne : l ≠ k
  rw [hF]; refine sum_congr rfl fun A _ => ?_
  --> A : ℕ;  x✝ : A ∈ range nA  ⊢ (long)
  have e1 (a b : Space × Space →ᵇ ℝ) (F : 𝓡 N) : At2 k l a * (At2 k l b * F) = At2 k l (a * b) * F := (mul_assoc ..).symm
  have e2 (a : Space × Space →ᵇ ℝ) : At2 l k a = At2 k l (fl a) := rfl
  simp only [hZ, mul_sum, (ipB _).sumr, e2, e1, P, an_comm μw ne.symm]
  simp only [(ipB _).suml, ip_At22 μw ne, sum_sub_distrib, sum_add_distrib]

section
variable {V : Type} [AddCommGroup V] [Module ℝ V]
lemma lc_add (n) (a b : ℕ → ℝ) (f : ℕ → V) : lc n (fun i => a i + b i) f = lc n a f + lc n b f := by simp only [lc, add_smul, sum_add_distrib]
lemma lc_sub (n) (a b : ℕ → ℝ) (f : ℕ → V) : lc n (fun i => a i - b i) f = lc n a f - lc n b f := by simp only [lc, sub_smul, sum_sub_distrib]
lemma lc_mul (n) (r : ℝ) (b : ℕ → ℝ) (f : ℕ → V) : lc n (fun i => r * b i) f = r • lc n b f := by simp only [lc, mul_smul, smul_sum]
end
def lf (A b : ℕ) : 𝓑 := Fu (oA A + b)
def φf (A j : ℕ) : 𝓑 := lc nL (cF A j) (lf A)
def ρf (A : ℕ) : 𝓑 := sL A • PM (iR A)
def ecg (g : ℝ) (i j : ℕ) : 𝓚 := Kg g * tp (PV i) (PV j)
def tK (A j : ℕ) : 𝓚 := lc nE (CT A j) fun e => ecg (g0 + cg A e) (ct A e) (jy A A e)
def τf (A j i : ℕ) : 𝓑 := lc nE (CB A A j) fun e => uc A i e • Gv (ua A i e) (ux A i e)
lemma two_eq {g h} (a : 0 ≤ g) (b : 0 ≤ h) (i j k l) : ip (μw.prod μw) (ecg g i k) (ecg h j l) = two i j k l (g + h) := by
  refine Eq.trans ?_ (conv2 (ea_pos i) (ea_pos j) (ea_pos k) (ea_pos l) (add_nonneg a b) (ex i) (ex j) (ex k) (ex l))
  --> ⊢ … = (In (μw.prod μw)) (Kg (g + h) * tp (Gv (ea i) (ex i) * Gv (ea j) (ex j)) (Gv (ea k) (ex k) * Gv (ea l) (ex l)))
  rw [ip, Kg_mul a b]; congr 1; ext p; simp [ecg, PV]; /-> p : Space × Space  ⊢ (Kg g) p * ((Gv (ea i) (ex i)) p.1 * (Gv (ea k) (ex k)) p.2) * ((Kg h) p * ((Gv (ea j) (ex j)) p.1 * (Gv (ea l) (ex l)) p.2)) = (Kg g) p * (Kg h) p * ((Gv (ea i) (ex i)) p.1 * (Gv (ea j) (ex j)) p.1 * ((Gv (ea k) (ex k)) p.2 * (Gv (ea l) (ex l)) p.2)) -/ ring
lemma mlt_eq (j) : St.mlt j = tw j 0 := by simp [St.mlt, tw]
lemma core1 (F : Facts) {N} (s : St μw N) {A} (hA : A < 5) :
    cA A + TR nL (NA A) (fun a b => s.γ (lf A a) (lf A b)) - s.Pot (ρf A * ρf A) ≤
    2 * ∑ j ∈ range nI, s.GK (tp (ρf A) 1 * tK A j) (lf A nO) (φf A j) - ∑ j ∈ range nI, ∑ i ∈ range nI,
      (MD A i j * s.G (lf A nO) (lf A nO) (φf A i) (φf A j) + MX A i j * s.G (φf A i) (lf A nO) (lf A nO) (φf A j)) := by
  have B := ipB μw
  --> B : Bil (ip μw)
  obtain ⟨pL, rr, lo, pl⟩ := F.c1 A hA
  --> pL : 0 < sL A;  rr : isp (iR A) (iR A) (iL A) = 1
  --> lo : ∀ i < nO, isp (iL A) (oC A + i) (oD A + i) = 1;  pl : ∀ s < nO + 1, 0 < cl A s
  obtain ⟨fh, n0, n6, l6, -⟩ := F.fC A hA
  --> fh : isf (oA A + nO) (1 + A) 0 (oD A) (gl (1 + A)) = 1;  n0 : 0 < gn (1 + A);  n6 : gn (6 + A) = nO
  --> l6 : gl (6 + A) = nO
  obtain ⟨-, -, -, ol, pI⟩ := F.sz
  --> ol : nO < nL;  pI : 0 < nI
  have cc := F.c2 A hA
  --> cc : ∀ e < nE, 0 ≤ cg A e ∧ isp (iR A) (ct A e) (jx A A e) = 1 ∧ ∀ B < 5, isp (iw B) (cx A e) (jx A B e) = 1 ∧ isp (iw B) (cy A e) (jy A B e) = 1
  have pg0 (e) (h : e < nE) : 0 < g0 + cg A e := add_pos_of_pos_of_nonneg F.pos.2.2.2.2.2.2.2.1 (cc e h).1
  have pq (i e) (h : e < nE) : 0 < qa A i e := by have := pg0 e h; have := ea_pos (oC A + i); have := ea_pos (jx A A e); unfold qa vv; /-> this✝¹ : 0 < g0 + cg A e;  this✝ : 0 < ea (oC A + i);  this : 0 < ea (jx A A e)  ⊢ 0 < (g0 + cg A e) / (1 + (g0 + cg A e) * (1 / (ea (oC A + i) + ea (jx A A e)))) -/ positivity
  have pu (i e) (h : e < nE) : 0 < ua A i e := add_pos (pq i e h) (ea_pos _)
  have h1 : ip μw (lf A nO) (lf A nO) = 1 := by
    have := gram F (p := 1 + A) (by omega) (fun i => PV (oD A + i)) (fun i x j y => by simp [Sg, x, y, So_eq, show 1 + A < 6 by omega]) 0 n0 0 n0
    --> this : ip μw (lc (gl (1 + A)) (GC (1 + A) 0) fun i => PV (oD A + i)) (lc (gl (1 + A)) (GC (1 + A) 0) fun i => PV (oD A + i)) = if 0 = 0 then 1 else 0
    simpa [lf, isf_eq fh, show 1 + A ≠ 12 by omega, show 1 + A ≠ 11 by omega] using this
  have sl (a) (x : a < nL) (b) (y : b < nL) : ip μw (lf A a) (lf A b) = SL A a b := by
    simp only [lf, Fu, lc, B.ss, F.c3 A hA a x, F.c3 A hA b y, So_eq]; /-> ⊢ ∑ x ∈ range (fL (oA A + a)), ∑ x_1 ∈ range (fL (oA A + b)), fc (oA A + a) x * So (oD A + x) (oD A + x_1) * fc (oA A + b) x_1 = SL A a b -/ rfl
  have tl (j i b) (y : b < nL) : ip μw (τf A j i) (lf A b) = TL A j i b := by
    rw [lf, Fu, B.lcr, F.c3 A hA b y]; refine sc fun k => ?_; rw [τf, B.lcl]; congr 1
    --> k : ℕ
    --> ⊢ ∑ i_1 ∈ range nE, CB A A j i_1 * ip μw (uc A i i_1 • Gv (ua A i i_1) (ux A i i_1)) (PV (oD A + k)) = TJ A j i k
    exact sr fun e h => by rw [B.smull, PV, ip_Gv (pu i e h) (ea_pos _)]; /-> e : ℕ;  h : e < nE  ⊢ CB A A j e * (uc A i e * ov (ua A i e) (ea (oD A + k)) (r2 (ux A i e) (ex (oD A + k)))) = CB A A j e * TE A i e k -/ rfl
  have qq (x) : ∑ j ∈ range nI, tw j 0 * ip μw (lc nO x (τf A j)) (lc nO x (τf A j)) = QF nO (QQ A) x := by
    simp only [B.qf, ← QF_mul, ← QF_sum]; rw [← QF_tri _ _ fun i k => by simp only [B.symm (τf A _ i)]]; congr 1; ext i k; rw [QQ]; congr 2
    --> i k : ℕ
    --> ⊢ ∑ k_1 ∈ range nI, tw k_1 0 * ip μw (τf A k_1 i) (τf A k_1 k) = ∑ e ∈ range nE, ∑ f ∈ range nE, den A e f * (uc A i e * (uc A k f * nov (ua A i e) (ua A k f) ((ux A i e 0 - ux A k f 0) ^ 2 + (ux A i e 1 - ux A k f 1) ^ 2 + (ux A i e 2 - ux A k f 2) ^ 2)))
    simp only [τf, lc, B.ss, mul_sum]; rw [sum_comm]; refine sr fun e a => ?_; rw [sum_comm]; refine sr fun f b => ?_
    --> e : ℕ;  a : e < nE;  f : ℕ;  b : f < nE
    --> ⊢ ∑ x ∈ range nI, tw x 0 * (CB A A x e * ip μw (uc A i e • Gv (ua A i e) (ux A i e)) (uc A k f • Gv (ua A k f) (ux A k f)) * CB A A x f) = …
    simp only [B.smull, B.smulr, ip_Gv (pu i e a) (pu k f b), Numerics.den]; change _ = _ * (_ * (_ * ov _ _ (r2 (ux A i e) (ux A k f)))); /-> ⊢ ∑ x ∈ range nI, tw x 0 * (CB A A x e * (uc A i e * (uc A k f * ov (ua A i e) (ua A k f) (r2 (ux A i e) (ux A k f)))) * CB A A x f) = (∑ j ∈ range nI, tw j 0 * CB A A j e * CB A A j f) * (uc A i e * (uc A k f * ov (ua A i e) (ua A k f) (r2 (ux A i e) (ux A k f)))) -/ sums
  have φ0 : φf A 0 = lf A nO := by rw [← lc_dl ol (lf A)]; /-> ⊢ φf A 0 = lc nL (dl nO) (lf A) -/ rfl
  let f (i) := gw A i • (ρf A * PV (oC A + i))
  have rf (i) (h : i < nO) : ρf A * f i = PV (oD A + i) := by
    ext x; have a := isp_pg rr x; simp only [← PM_ap, kp_eq, r2_self, kf, mul_zero, neg_zero, exp_zero, one_mul] at a
    --> x : Space;  a : (PM (iR A)) x * (PM (iR A)) x = (PM (iL A)) x  ⊢ (ρf A * f i) x = (PV (oD A + i)) x
    have b := isp_ap (lo i h) x; rw [← a] at b; have := kp_pos (iL A) (oC A + i)
    --> b : (PM (iR A)) x * (PM (iR A)) x * (PV (oC A + i)) x = kp (iL A) (oC A + i) * (PV (oD A + i)) x
    --> this : 0 < kp (iL A) (oC A + i)
    simp [f, ρf, gw]; field_simp; /-> ⊢ (PM (iR A)) x ^ 2 * (PV (oC A + i)) x = kp (iL A) (oC A + i) * (PV (oD A + i)) x -/ linarith
  have od := gram F (p := 6 + A) (by omega) f fun i x j y => by
    --> i : ℕ;  x : i < gl (6 + A);  j : ℕ;  y : j < gl (6 + A)  ⊢ ip μw (f i) (f j) = Sg (6 + A) i j
    rw [show Sg (6 + A) i j = gw A i * So (oC A + i) (oD A + j) by simp [Sg, x, y], ← So_eq, ← rf j (l6 ▸ y), B.smull]; unfold ip; congr 2; /-> ⊢ ρf A * PV (oC A + i) * f j = PV (oC A + i) * (ρf A * f j) -/ ring
  --> od : ∀ a < gn (6 + A), ∀ b < gn (6 + A), ip μw (lc (gl (6 + A)) (GC (6 + A) a) f) (lc (gl (6 + A)) (GC (6 + A) b) f) = if a = b then 1 else 0
  rw [n6, l6] at od
  --> od : ∀ a < nO, ∀ b < nO, ip μw (lc nO (GC (6 + A) a) f) (lc nO (GC (6 + A) b) f) = if a = b then 1 else 0
  have rd (a) (h : a < nO) : ρf A * lc nO (GC (6 + A) a) f = lf A a := by
    rw [lf, isf_eq (F.fD A hA a h), lc, mul_sum]; /-> ⊢ ∑ i ∈ range nO, ρf A * GC (6 + A) a i • f i = lc nO (fun i => if 6 + A = 12 then zc a i else if 6 + A = 11 then 1 else GC (6 + A) a i) fun i => PV (oD A + i) -/ exact sr fun i k => by rw [mul_smul_comm]; /-> i : ℕ;  k : i < nO  ⊢ GC (6 + A) a i • (ρf A * f i) = … i • (fun i => PV (oD A + i)) i -/ simp [rf i k, show 6 + A ≠ 12 by omega, show 6 + A ≠ 11 by omega]
  have k1 := s.restB _ h1 nI (φf A) φ0 (ρf A) (tK A) nO _ od (fun a j => lc nO (XA A a) (τf A j)) fun a j y => by
    --> a j : ℕ;  y : Space
    --> ⊢ ∫ (x : Space), (lc nO (GC (6 + A) a) f) x * (tK A j) (x, y) ∂μw = (lc nO (XA A a) (τf A j)) y
    trans ip μw (lc nO (GC (6 + A) a) f) (lc nE (fun e => CT A j e * PV (jy A A e) y) fun e => Mg (g0 + cg A e) (co y) * PV (ct A e))
    --> ⊢ … = ip μw (lc nO (GC (6 + A) a) f) (lc nE (fun e => CT A j e * (PV (jy A A e)) y) fun e => Mg (g0 + cg A e) (co y) * PV (ct A e))
    · rw [ip, In_eq]; congr 1; ext x; rw [BoundedContinuousFunction.mul_apply]; congr 1; rw [tK, lc_ap, lc_ap]
      --> x : Space
      --> ⊢ ∑ i ∈ range nE, CT A j i * (ecg (g0 + cg A i) (ct A i) (jy A A i)) (x, y) = ∑ i ∈ range nE, CT A j i * (PV (jy A A i)) y * (Mg (g0 + cg A i) (co y) * PV (ct A i)) x
      exact sr fun e h => by simp only [ecg, BoundedContinuousFunction.mul_apply, Kg_ap (pg0 e h).le, Mg_ap (pg0 e h), gs, tp_apply]; /-> e : ℕ;  h : e < nE  ⊢ CT A j e * (rexp (-(g0 + cg A e) * r2 (co x) (co y)) * ((PV (ct A e)) x * (PV (jy A A e)) y)) = CT A j e * (PV (jy A A e)) y * (rexp (-(g0 + cg A e) * r2 (co x) (co y)) * (PV (ct A e)) x) -/ ring
    --> ⊢ ip μw (lc nO (GC (6 + A) a) f) (lc nE (fun e => CT A j e * (PV (jy A A e)) y) fun e => Mg (g0 + cg A e) (co y) * PV (ct A e)) = (lc nO (XA A a) (τf A j)) y
    rw [lc_ap]; simp only [τf, lc_ap, mul_sum]; rw [lc, lc, B.ss]; refine sc fun i => sr fun e h => ?_
    --> i e : ℕ;  h : e < nE
    --> ⊢ GC (6 + A) a i * ip μw (f i) (Mg (g0 + cg A e) (co y) * PV (ct A e)) * (CT A j e * (PV (jy A A e)) y) = XA A a i * (CB A A j e * (uc A i e • Gv (ua A i e) (ux A i e)) y)
    have a : ip μw (ρf A * PV (oC A + i)) (Mg (g0 + cg A e) (co y) * PV (ct A e)) = sL A * kp (iR A) (ct A e) * (So (oC A + i) (jx A A e) * tkk (vv (oC A + i) (jx A A e)) (r2 (md (oC A + i) (jx A A e)) (co y)) (g0 + cg A e)) := by
      refine Eq.trans ?_ (congrArg _ (conv1 (ea_pos _) (ea_pos _) (pg0 e h).le (ex _) (ex _) _))
      --> ⊢ … = sL A * kp (iR A) (ct A e) * ∫ (x : Space), (Gv (ea (oC A + i)) (ex (oC A + i))) x * (Gv (ea (jx A A e)) (ex (jx A A e))) x * gs (g0 + cg A e) (co y) x ∂μw
      rw [← integral_const_mul, ip, In_eq]; congr 1; ext x; have := isp_ap (cc e h).2.1 x
      --> x : Space;  this : (PM (iR A)) x * (PV (ct A e)) x = kp (iR A) (ct A e) * (PV (jx A A e)) x
      --> ⊢ (ρf A * PV (oC A + i) * …) x = sL A * kp (iR A) (ct A e) * (… * gs (g0 + cg A e) (co y) x)
      simp [ρf, Mg_ap (pg0 e h)]; unfold PV at *; /-> rf : ∀ i < nO, ρf A * f i = Gv (ea (oD A + i)) (ex (oD A + i));  this : (PM (iR A)) x * (Gv (ea (ct A e)) (ex (ct A e))) x = kp (iR A) (ct A e) * (Gv (ea (jx A A e)) (ex (jx A A e))) x  ⊢ sL A * (PM (iR A)) x * … * (gs (g0 + cg A e) (co y) x * (Gv (ea (ct A e)) (ex (ct A e))) x) = sL A * kp (iR A) (ct A e) * ((Gv (ea (oC A + i)) (ex (oC A + i))) x * … * gs (g0 + cg A e) (co y) x) -/ linear_combination sL A * Gv (ea (oC A + i)) (ex (oC A + i)) x * gs (g0 + cg A e) (co y) x * this
    --> ⊢ GC (6 + A) a✝ i * … * (CT A j e * (PV (jy A A e)) y) = XA A a✝ i * …
    have b : (uc A i e • Gv (ua A i e) (ux A i e)) = (So (oC A + i) (jx A A e) * tkk (vv (oC A + i) (jx A A e)) 0 (g0 + cg A e)) • (Mg (qa A i e) (md (oC A + i) (jx A A e)) * PV (jy A A e)) := by
      rw [PV, Mg_Gv (pq i e h) (ea_pos _), smul_smul]; /-> ⊢ uc A i e • Gv (ua A i e) (ux A i e) = (So (oC A + i) (jx A A e) * … * kf (qa A i e) (ea (jy A A e)) (r2 (md (oC A + i) (jx A A e)) (ex (jy A A e)))) • Gv (qa A i e + ea (jy A A e)) (mid (qa A i e) (md (oC A + i) (jx A A e)) (ea (jy A A e)) (ex (jy A A e))) -/ rfl
    rw [B.smull, a, b, tk_gs, ← qa, CT, XA]; have := kp_pos (iR A) (ct A e); simp [Mg_ap (pq i e h)]; /-> this : 0 < kp (iR A) (ct A e)  ⊢ (long) -/ field_simp
  have tt : ∑ j ∈ range nI, tw j 0 * ip (μw.prod μw) (tK A j) (tK A j) = TT A :=
    ((ipB _).tr ..).trans (sr fun e a => sr fun f b => by simp only [two_eq (pg0 e a).le (pg0 f b).le])
  have hh (b) (y : b < nL) := sl nO ol b y
  --> hh : ∀ b < nL, ip μw (lf A nO) (lf A b) = SL A nO b
  have th (j i) : ip μw (lf A nO) (τf A j i) = TL A j i nO := by rw [B.symm, tl j i nO ol]
  have ld := lc_dl ol (lf A)
  --> ld : lc nL (dl nO) (lf A) = lf A nO
  have γh (b) : ∑ a ∈ range nL, dl nO a * s.γ (lf A a) b = s.γ (lf A nO) b := sum_dl ol _
  generalize lf A nO = h at *
  --> h : 𝓑;  h1 : ip μw h h = 1;  φ0 : φf A 0 = h;  hh : ∀ b < nL, ip μw h (lf A b) = SL A nO b
  --> th : ∀ (j i : ℕ), ip μw h (τf A j i) = TL A j i nO;  ld : lc nL (dl nO) (lf A) = h
  --> γh : ∀ (b : Space →ᵇ ℝ), ∑ a ∈ range nL, dl nO a * s.γ (lf A a) b = s.γ h b
  --> ⊢ … ≤ 2 * ∑ j ∈ range nI, s.GK (tp (ρf A) 1 * tK A j) h (φf A j) - ∑ j ∈ range nI, ∑ i ∈ range nI, (MD A i j * s.G h h (φf A i) (φf A j) + MX A i j * s.G (φf A i) h h (φf A j))
  have k2 := sum_le_sum (s := range nO) fun a x => s.layerB h h1 nI (φf A) (fun j => lc nO (XA A a) (τf A j)) φ0 (lc nL (cE A a) (lf A)) (pl a (by simp at x; /-> a : ℕ;  x : a < nO  ⊢ a < nO + 1 -/ omega))
  have k3 := s.layerB h h1 nI (φf A) (fun j => lc nO (XS A) (τf A j) - lc nL (cu A j) (lf A)) φ0 h (pl nO (by omega))
  have c4 := F.c4 A hA; obtain ⟨d1, d2, d3⟩ := F.c5 A hA
  --> c4 : ∀ t < 4, psd nL fun a b => cM A t a b;  d1 : psd nL fun a b => cM A 2 a b + cM A 3 a b - MU A a b
  --> d2 : psd nL fun a b => cM A 0 a b + cM A 1 a b - MU A a b - MB A a b
  --> d3 : psd nL fun a b => cM A 0 a b + cM A 1 a b - MU A a b - MB A a b + 2 * MV A a b
  have k4 := s.finite_part h h1 nL (lf A) (MU A) (MV A) (MB A) (cM A 0) (cM A 1) (cM A 2) (cM A 3) (c4 0 (by simp)) (c4 1 (by simp)) (c4 2 (by simp)) (c4 3 (by simp)) d1 d2 d3
  have k5 : cl A nO * s.b0 h h h ≤ cl A nO * 2 := mul_le_mul_of_nonneg_left (by
    --> ⊢ s.b0 h h h ≤ 2
    have a := s.Ele true h h; have b := s.Ele false h h; rw [h1] at a b; unfold St.b0; linarith [s.pauli true h, s.pauli false h]) (pl nO (by omega)).le
  have eva (a j) : ip μw h (lc nO (XA A a) (τf A j)) = va A a j := by simp only [B.lcr, th, va]
  have evs (j) : ip μw h (lc nO (XS A) (τf A j) - lc nL (cu A j) (lf A)) = vs A j := by
    simp only [B.subr, B.lcr, th, vs]; congr 1; /-> ⊢ ∑ x ∈ range nL, cu A j x * ip μw h (lf A x) = ∑ b ∈ range nL, cu A j b * SL A nO b -/ exact sr fun b y => by rw [hh b y]
  have ens : ∑ j ∈ range nI, tw j 0 * ip μw (lc nO (XS A) (τf A j) - lc nL (cu A j) (lf A)) (lc nO (XS A) (τf A j) - lc nL (cu A j) (lf A)) = Ns A := by
    rw [Ns, ← QF, ← qq, ← sum_add_distrib]; refine sc fun j => ?_
    --> j : ℕ
    --> ⊢ … = tw j 0 * ip μw (lc nO (XS A) (τf A j)) (lc nO (XS A) (τf A j)) + tw j 0 * (∑ a ∈ range nL, ∑ b ∈ range nL, cu A j a * SL A a b * cu A j b - 2 * ∑ i ∈ range nO, ∑ b ∈ range nL, XS A i * TL A j i b * cu A j b)
    have a : ip μw (lc nL (cu A j) (lf A)) (lc nL (cu A j) (lf A)) = _ := (B.ss ..).trans (sr fun a x => sr fun b y => by rw [sl a x b y])
    --> a : ip μw (lc nL (cu A j) (lf A)) (lc nL (cu A j) (lf A)) = ∑ a ∈ range nL, ∑ a_1 ∈ range nL, cu A j a * SL A a a_1 * cu A j a_1
    have b : ip μw (lc nO (XS A) (τf A j)) (lc nL (cu A j) (lf A)) = _ := (B.ss ..).trans (sr fun a x => sr fun b y => by rw [tl j a b y])
    --> b : ip μw (lc nO (XS A) (τf A j)) (lc nL (cu A j) (lf A)) = ∑ a ∈ range nO, ∑ a_1 ∈ range nL, XS A a * TL A j a a_1 * cu A j a_1
    simp only [B.subl, B.subr, B.symm (lc nL _ _) (lc nO _ _), a, b]; ring
  have ena (a) : QF nO (QQ A) (XA A a) = Na A a := rfl
  simp only [mlt_eq, eva, evs, mul_sub (tw _ _), sum_sub_distrib, qq, ens, ena, tt] at k1 k2 k3
  --> k1 : ∑ a ∈ range nO, 2 * ∑ j ∈ range nI, s.G (ρf A * lc nO (GC (6 + A) a) f) h (lc nO (XA A a) (τf A j)) (φf A j) + ∑ a ∈ range nO, s.γ (ρf A * lc nO (GC (6 + A) a) f) (ρf A * lc nO (GC (6 + A) a) f) - s.Pot (ρf A * ρf A) - (TT A - ∑ x ∈ range nO, Na A x) * s.nu nI (φf A) ≤ 2 * ∑ j ∈ range nI, s.GK (tp (ρf A) 1 * tK A j) h (φf A j)
  --> k2 : ∑ x ∈ range nO, ∑ x_1 ∈ range nI, 2 * va A x x_1 * s.G (lc nL (cE A x) (lf A)) h h (φf A x_1) - ∑ x ∈ range nO, cl A x * s.b0 h (lc nL (cE A x) (lf A)) (lc nL (cE A x) (lf A)) - ∑ x ∈ range nO, (Na A x - ∑ x_1 ∈ range nI, tw x_1 0 * va A x x_1 ^ 2) / cl A x * s.nu nI (φf A) ≤ ∑ i ∈ range nO, 2 * ∑ j ∈ range nI, s.G (lc nL (cE A i) (lf A)) h (lc nO (XA A i) (τf A j)) (φf A j)
  --> k3 : ∑ x ∈ range nI, 2 * vs A x * s.G h h h (φf A x) - cl A nO * s.b0 h h h - (Ns A - ∑ x ∈ range nI, tw x 0 * vs A x ^ 2) / cl A nO * s.nu nI (φf A) ≤ 2 * ∑ j ∈ range nI, s.G h h (lc nO (XS A) (τf A j) - lc nL (cu A j) (lf A)) (φf A j)
  have D := s.GDB h; have X := s.GXB h
  --> D : Bil (s.G h h);  X : Bil fun a b => s.G a h h b
  have ee (a) (x : a < nO) : lf A a = lc nL (cE A a) (lf A) + cw A a • h := by unfold cE; rw [lc_sub, lc_mul, ld, lc_dl (x.trans ol)]; /-> ⊢ lf A a = lf A a - cw A a • h + cw A a • h -/ simp
  rw [sr (n := nO) fun a x => by rw [rd a x, ee a x], sr (n := nO) (f := fun a => s.γ (ρf A * lc nO (GC (6 + A) a) f) (ρf A * lc nO (GC (6 + A) a) f)) fun a x => by rw [rd a x]] at k1
  --> k1 : ∑ a ∈ range nO, 2 * ∑ j ∈ range nI, s.G (lc nL (cE A a) (lf A) + cw A a • h) h (lc nO (XA A a) (τf A j)) (φf A j) + ∑ a ∈ range nO, s.γ (lf A a) (lf A a) - s.Pot (ρf A * ρf A) - … ≤ …
  simp only [St.G_add1, St.G_smul1, sum_add_distrib, mul_add] at k1
  --> k1 : ∑ x ∈ range nO, 2 * ∑ x_1 ∈ range nI, s.G (lc nL (cE A x) (lf A)) h (lc nO (XA A x) (τf A x_1)) (φf A x_1) + ∑ x ∈ range nO, 2 * ∑ x_1 ∈ range nI, cw A x * s.G h h (lc nO (XA A x) (τf A x_1)) (φf A x_1) + … - s.Pot (ρf A * ρf A) - … ≤ …
  have e1 : ∑ a ∈ range nO, 2 * ∑ j ∈ range nI, cw A a * s.G h h (lc nO (XA A a) (τf A j)) (φf A j) = 2 * ∑ j ∈ range nI, s.G h h (lc nO (XS A) (τf A j)) (φf A j) := by
    unfold XS; simp only [lc_lc, D.lcl nO (cw A)]; /-> ⊢ … = 2 * ∑ x ∈ range nI, ∑ i ∈ range nO, cw A i * s.G h h (lc nO (XA A i) (τf A x)) (φf A x) -/ sums
  simp only [D.subl, sum_sub_distrib] at k3
  --> k3 : … ≤ 2 * (∑ x ∈ range nI, s.G h h (lc nO (XS A) (τf A x)) (φf A x) - ∑ x ∈ range nI, s.G h h (lc nL (cu A x) (lf A)) (φf A x))
  have e2 : TR nL (MU A) (fun i j => s.G h h (lf A i) (lf A j)) = 2 * ∑ j ∈ range nI, s.G h h (lc nL (cu A j) (lf A)) (φf A j)
      - ∑ j ∈ range nI, ∑ i ∈ range nI, MD A i j * s.G h h (φf A i) (φf A j) + s.G h h (lc nL (ck A) (lf A)) h := by
    refine (D.tr1 ..).symm.trans ?_; unfold cU
    --> ⊢ ∑ t ∈ range nI, s.G h h (lc nL (fun b => 2 * cu A t b - ∑ i ∈ range nI, MD A i t * cF A i b + dl 0 t * ck A b) (lf A)) (lc nL (cF A t) (lf A)) = …
    simp only [lc_add, lc_sub, lc_mul, lc_lc, ← φf.eq_1, D.addl, D.subl, D.smull, D.lcl nI, sum_add_distrib, sum_sub_distrib, sum_dl pI, φ0, mul_sum]
  have e3 : TR nL (MV A) (fun i j => s.G (lf A i) h h (lf A j)) = ∑ j ∈ range nI, ∑ a ∈ range nO, 2 * va A a j * s.G (lc nL (cE A a) (lf A)) h h (φf A j)
      + ∑ j ∈ range nI, 2 * vs A j * s.G h h h (φf A j) - ∑ j ∈ range nI, ∑ i ∈ range nI, MX A i j * s.G (φf A i) h h (φf A j) - s.G (lc nL (ck A) (lf A)) h h h := by
    refine (X.tr1 ..).symm.trans ?_; unfold cV
    --> ⊢ ∑ t ∈ range nI, s.G (lc nL (fun b => ∑ a ∈ range nO, 2 * va A a t * cE A a b + 2 * vs A t * dl nO b - ∑ i ∈ range nI, MX A i t * cF A i b - dl 0 t * ck A b) (lf A)) h h (lc nL (cF A t) (lf A)) = …
    simp only [lc_add, lc_sub, lc_mul, lc_lc, ← φf.eq_1, X.addl, X.subl, X.smull, X.lcl nI, X.lcl nO, sum_add_distrib, sum_sub_distrib, sum_dl pI, φ0, ld]
    --> ⊢ ∑ x ∈ range nI, 2 * ∑ i ∈ range nO, va A i x * s.G (lc nL (cE A i) (lf A)) h h (φf A x) + ∑ x ∈ range nI, 2 * vs A x * s.G h h h (φf A x) - ∑ x ∈ range nI, ∑ i ∈ range nI, MX A i x * s.G (φf A i) h h (φf A x) - s.G (lc nL (ck A) (lf A)) h h h = … - ∑ x ∈ range nI, ∑ i ∈ range nI, MX A i x * s.G (φf A i) h h (φf A x) - s.G (lc nL (ck A) (lf A)) h h h
    simp only [mul_sum, mul_assoc]
  rw [sum_comm] at e3
  --> e3 : … = ∑ y ∈ range nO, ∑ x ∈ range nI, 2 * va A y x * s.G (lc nL (cE A y) (lf A)) h h (φf A x) + … - … - s.G (lc nL (ck A) (lf A)) h h h
  have e4 (a) : s.G a h h h = s.G h h a h := sum_comm.trans (sc fun _ => sc fun _ => s.g2_swap ..)
  have e5 : ∑ a ∈ range nO, cl A a * s.b0 h (lc nL (cE A a) (lf A)) (lc nL (cE A a) (lf A)) = TR nL (MB A) fun i j => s.b0 h (lf A i) (lf A j) := (s.b0B h).tr ..
  have e6 : TR nL (fun i j => cM A 1 i j + cM A 3 i j) (fun i j => ip μw (lf A i) (lf A j)) = tz A := sr fun a x => sr fun b y => by simp only [sl a x b y]
  have e7 : TR nL (MC A) (fun i j => s.Cf h (lf A i) (lf A j)) = 2 * QF nL (MC A) (SL A nO) - ∑ b ∈ range nL, cH A b * s.γ h (lf A b) := by
    rw [TR, sr fun a x => sr fun b y => by rw [St.Cf, hh a x, hh b y]]
    --> ⊢ ∑ a ∈ range nL, ∑ a_1 ∈ range nL, MC A a a_1 * (2 * SL A nO a * SL A nO a_1 - SL A nO a * s.γ h (lf A a_1) - SL A nO a_1 * s.γ h (lf A a)) = …
    simp only [QF, cH, sub_sub, mul_sub, mul_add, add_mul, sum_add_distrib, sum_sub_distrib]; congr 1; swap; congr 1; /-> ⊢ ∑ x ∈ range nL, ∑ x_1 ∈ range nL, MC A x x_1 * (SL A nO x * s.γ h (lf A x_1)) = ∑ x ∈ range nL, (∑ x_1 ∈ range nL, MC A x_1 x * SL A nO x_1) * s.γ h (lf A x) -/ all_goals sums
  have e8 : TR nL (NA A) (fun a b => s.γ (lf A a) (lf A b)) = TR nL (fun i j => 2 * MU A i j - MV A i j - cM A 0 i j - cM A 2 i j) (fun a b => s.γ (lf A a) (lf A b))
      - ∑ b ∈ range nL, cH A b * s.γ h (lf A b) + tz A * s.γ h h - Nn A * s.nu nI (φf A) + ∑ a ∈ range nO, s.γ (lf A a) (lf A a) := by
    unfold NA; generalize hM : (fun i j => 2 * MU A i j - MV A i j - cM A 0 i j - cM A 2 i j) = M
    --> M : ℕ → ℕ → ℝ;  hM : (fun i j => 2 * MU A i j - MV A i j - cM A 0 i j - cM A 2 i j) = M
    --> ⊢ (TR nL (fun a b => 2 * MU A a b - MV A a b - cM A 0 a b - cM A 2 a b - dl nO a * cH A b + tz A * (dl nO a * dl nO b) - Nn A * ∑ j ∈ range nI, tw j 0 * cF A j a * cF A j b + ∑ s ∈ range nO, dl s a * dl s b) fun a b => s.γ (lf A a) (lf A b)) = (TR nL M fun a b => s.γ (lf A a) (lf A b)) - … + tz A * s.γ h h - Nn A * s.nu nI (φf A) + …
    have hM (i j) : 2 * MU A i j - MV A i j - cM A 0 i j - cM A 2 i j = M i j := congrFun₂ hM i j
    simp only [hM]; simp only [TR, add_mul, sub_mul, sum_add_distrib, sum_sub_distrib]; congr 1; congr 1; congr 1; congr 1
    --> ⊢ ∑ x ∈ range nL, ∑ x_1 ∈ range nL, dl nO x * cH A x_1 * s.γ (lf A x) (lf A x_1) = …
    · simp only [← γh]; /-> ⊢ … = ∑ x ∈ range nL, cH A x * ∑ a ∈ range nL, dl nO a * s.γ (lf A a) (lf A x) -/ sums
    --> ⊢ ∑ x ∈ range nL, ∑ x_1 ∈ range nL, tz A * (dl nO x * dl nO x_1) * s.γ (lf A x) (lf A x_1) = tz A * s.γ h h
    · rw [← ld, s.γB.qf, QF]; /-> ⊢ … = tz A * ∑ i ∈ range nL, ∑ j ∈ range nL, dl nO i * s.γ (lf A i) (lf A j) * dl nO j -/ sums
    --> ⊢ ∑ x ∈ range nL, ∑ x_1 ∈ range nL, (Nn A * ∑ j ∈ range nI, tw j 0 * cF A j x * cF A j x_1) * s.γ (lf A x) (lf A x_1) = Nn A * s.nu nI (φf A)
    · simp only [St.nu, mlt_eq, φf, s.γB.qf, QF]; /-> ⊢ … = Nn A * ∑ x ∈ range nI, tw x 0 * ∑ x_1 ∈ range nL, ∑ x_2 ∈ range nL, cF A x x_1 * s.γ (lf A x_1) (lf A x_2) * cF A x x_2 -/ sums
    --> ⊢ ∑ x ∈ range nL, ∑ x_1 ∈ range nL, (∑ s ∈ range nO, dl s x * dl s x_1) * s.γ (lf A x) (lf A x_1) = …
    · symm; rw [sr (n := nO) fun a x => by rw [← lc_dl (x.trans ol) (lf A), s.γB.qf, QF]]; /-> ⊢ ∑ a ∈ range nO, ∑ i ∈ range nL, ∑ j ∈ range nL, dl a i * s.γ (lf A i) (lf A j) * dl a j = … -/ sums
  unfold MC at e7
  --> e7 : (TR nL (fun a b => MU A a b - 2 * MV A a b + MB A a b - cM A 0 a b) fun i j => s.Cf h (lf A i) (lf A j)) = 2 * QF nL (fun a b => MU A a b - 2 * MV A a b + MB A a b - cM A 0 a b) (SL A nO) - …
  rw [e8, cA, Nn]; rw [e6] at k4; rw [← sum_mul] at k2; rw [e4] at e3; unfold MC; unfold QF at e7
  --> k4 : ((TR nL (fun i j => 2 * MU A i j - MV A i j - cM A 0 i j - cM A 2 i j) fun i j => s.γ (lf A i) (lf A j)) + TR nL (fun i j => MU A i j - 2 * MV A i j + MB A i j - cM A 0 i j) fun i j => s.Cf h (lf A i) (lf A j)) - (2 - s.γ h h) * tz A ≤ ((TR nL (MU A) fun i j => s.G h h (lf A i) (lf A j)) + TR nL (MV A) fun i j => s.G (lf A i) h h (lf A j)) - TR nL (MB A) fun i j => s.b0 h (lf A i) (lf A j)
  --> k2 : … - (∑ i ∈ range nO, (Na A i - ∑ x ∈ range nI, tw x 0 * va A i x ^ 2) / cl A i) * s.nu nI (φf A) ≤ …
  --> e3 : … = … - s.G h h (lc nL (ck A) (lf A)) h
  --> e7 : … = 2 * ∑ i ∈ range nL, ∑ j ∈ range nL, SL A nO i * … i j * SL A nO j - …  ⊢ (long)
  simp only [sum_add_distrib]
  linear_combination k1 + k2 + k3 + k4 + k5 - e1 + e2 + e3 + e5 - e7
lemma shortr (F : Facts) {N} (s : St μw N) : ∑ A ∈ range 5, (cA A + TR nL (NA A) (fun a b => s.γ (lf A a) (lf A b)) - s.Pot (ρf A * ρf A))
    ≤ 1 / 2 * s.Pair (WB vt - WB (v0 + v0) + epsS • 1) := by
  have p0 := F.pos.2.2.2.2.2.2.2.1.le
  --> p0 : 0 ≤ g0
  let w (A) : 𝓚 := tp (PM (iw A)) (PM (iw A))
  let m : 𝓚 := lc nM mc fun r => Kg (me r)
  have ma (p) : m p = ∑ r ∈ range nM, mc r * exp (-me r * r2 (co p.1) (co p.2)) := (lc_ap ..).trans (sr fun r h => by rw [Kg_ap (F.radpos.2 r h)])
  let ξ (A j) : 𝓚 := lc nE (cC A j) fun e => ecg (cg A e) (cx A e) (cy A e)
  have k := ptype2 s 5 nI (WB vt - WB (v0 + v0) + epsS • 1) (fun A => Kg g0 * w A) (fun _ => m * ∑ B ∈ range 5, w B * w B) ξ (lf · nO) φf
    (fun A x y => by simp [w, Kg_ap p0, r2_symm (co x), mul_comm]) (fun A x y => by simp [w, ma, r2_symm (co x), mul_comm]) fun p a z => by
      --> p : Space × Space;  a : ℝ;  z : ℕ → ℝ
      --> ⊢ ∑ A ∈ range 5, (2 * (Kg g0 * w A) p * a * z A - (m * ∑ B ∈ range 5, w B * w B) p * z A ^ 2) ≤ (WB vt - WB (v0 + v0) + epsS • 1) p * a * a
      obtain ⟨v, r⟩ := rad2 F (r2_pos (co p.1) (co p.2))
      --> v : 0 < W vt (r2 (co p.1) (co p.2)) - W (v0 + v0) (r2 (co p.1) (co p.2)) + epsS
      --> r : rexp (-(2 * g0) * r2 (co p.1) (co p.2)) ≤ (∑ r ∈ range nM, mc r * rexp (-me r * r2 (co p.1) (co p.2))) * (W vt (r2 (co p.1) (co p.2)) - W (v0 + v0) (r2 (co p.1) (co p.2)) + epsS)
      rw [← ma, show exp (-(2 * g0) * r2 (co p.1) (co p.2)) = Kg g0 p * Kg g0 p by rw [Kg_ap p0, ← exp_add]; congr 1; ring] at r
      --> r : (Kg g0) p * (Kg g0) p ≤ m p * (W vt (r2 (co p.1) (co p.2)) - W (v0 + v0) (r2 (co p.1) (co p.2)) + epsS)
      simp only [BoundedContinuousFunction.coe_add, BoundedContinuousFunction.coe_sub, BoundedContinuousFunction.coe_smul, BoundedContinuousFunction.mul_apply,
        BoundedContinuousFunction.sum_apply, Pi.add_apply, Pi.sub_apply, smul_eq_mul, WB_ap, BoundedContinuousFunction.coe_one, Pi.one_apply, mul_one]
      --> ⊢ ∑ x ∈ range 5, (2 * ((Kg g0) p * (w x) p) * a * z x - (m p * ∑ x ∈ range 5, (w x) p * (w x) p) * z x ^ 2) ≤ (W vt (r2 (co p.1) (co p.2)) - W (v0 + v0) (r2 (co p.1) (co p.2)) + epsS) * a * a
      generalize W vt _ - _ + epsS = V at *
      --> V : ℝ;  v : 0 < V;  r : (Kg g0) p * (Kg g0) p ≤ m p * V  ⊢ … ≤ V * a * a
      have o : 0 < ∑ B ∈ range 5, w B p * w B p := sum_pos (fun B _ => by simp only [w, tp_apply, PM_ap, pg, gs]; positivity) (by simp)
      generalize hO : ∑ B ∈ range 5, w B p * w B p = O at *
      --> O : ℝ;  hO : ∑ B ∈ range 5, (w B) p * (w B) p = O;  o : 0 < O
      --> ⊢ ∑ x ∈ range 5, (2 * ((Kg g0) p * (w x) p) * a * z x - m p * O * z x ^ 2) ≤ V * a * a
      refine (sum_le_sum (g := fun B => w B p * w B p * (V * a * a) / O) fun B _ => ?_).trans (by rw [← sum_div, ← sum_mul, hO, mul_div_cancel_left₀ _ o.ne'])
      --> B : ℕ;  x✝ : B ∈ range 5
      --> ⊢ 2 * ((Kg g0) p * (w B) p) * a * z B - m p * O * z B ^ 2 ≤ (w B) p * (w B) p * (V * a * a) / O
      rw [le_div_iff₀ o]; refine le_of_mul_le_mul_left ?_ v
      --> ⊢ V * ((2 * ((Kg g0) p * (w B) p) * a * z B - m p * O * z B ^ 2) * O) ≤ V * ((w B) p * (w B) p * (V * a * a))
      linarith [sq_nonneg (V * w B p * a - Kg g0 p * O * z B), mul_le_mul_of_nonneg_right r (sq_nonneg (O * z B))]
  --> k : 2 * ∑ A ∈ range 5, (2 * ∑ j ∈ range nI, s.GK (Kg g0 * w A * ξ A j) (lf A nO) (φf A j) - ∑ j ∈ range nI, ∑ i ∈ range nI, (ip (μw.prod μw) ((m * ∑ B ∈ range 5, w B * w B) * ξ A i) (ξ A j) * s.G (lf A nO) (lf A nO) (φf A i) (φf A j) + ip (μw.prod μw) ((m * ∑ B ∈ range 5, w B * w B) * St.fl (ξ A i)) (ξ A j) * s.G (φf A i) (lf A nO) (lf A nO) (φf A j))) ≤ s.Pair (WB vt - WB (v0 + v0) + epsS • 1)
  rw [one_div_mul_eq_div, le_div_iff₀' two_pos]; refine le_trans (mul_le_mul_of_nonneg_left (sum_le_sum fun A hA => ?_) zero_le_two) k
  --> A : ℕ;  hA : A ∈ range 5
  --> ⊢ … - s.Pot (ρf A * ρf A) ≤ 2 * ∑ j ∈ range nI, s.GK (Kg g0 * w A * ξ A j) (lf A nO) (φf A j) - ∑ j ∈ range nI, ∑ i ∈ range nI, (ip (μw.prod μw) ((m * ∑ B ∈ range 5, w B * w B) * ξ A i) (ξ A j) * s.G (lf A nO) (lf A nO) (φf A i) (φf A j) + ip (μw.prod μw) ((m * ∑ B ∈ range 5, w B * w B) * St.fl (ξ A i)) (ξ A j) * s.G (φf A i) (lf A nO) (lf A nO) (φf A j))
  have hA := mem_range.1 hA; have cc := F.c2 A hA
  --> hA : A < 5
  --> cc : ∀ e < nE, 0 ≤ cg A e ∧ isp (iR A) (ct A e) (jx A A e) = 1 ∧ ∀ B < 5, isp (iw B) (cx A e) (jx A B e) = 1 ∧ isp (iw B) (cy A e) (jy A B e) = 1
  have wξ (B) (h : B < 5) (j) : w B * ξ A j = lc nE (CB A B j) fun e => ecg (cg A e) (jx A B e) (jy A B e) := by
    ext p; simp only [ξ, w, BoundedContinuousFunction.mul_apply, lc_ap, mul_sum, ecg, tp_apply, CB]; refine sr fun e x => ?_
    --> p : Space × Space;  e : ℕ;  x : e < nE
    --> ⊢ (PM (iw B)) p.1 * (PM (iw B)) p.2 * (cC A j e * ((Kg (cg A e)) p * ((PV (cx A e)) p.1 * (PV (cy A e)) p.2))) = cC A j e * (kp (iw B) (cx A e) * kp (iw B) (cy A e)) * ((Kg (cg A e)) p * ((PV (jx A B e)) p.1 * (PV (jy A B e)) p.2))
    linear_combination cC A j e * Kg (cg A e) p * congrArg₂ (· * ·) (isp_ap ((cc e x).2.2 B h).1 p.1) (isp_ap ((cc e x).2.2 B h).2 p.2)
  have wf (B) (h : B < 5) (j) : w B * St.fl (ξ A j) = lc nE (CB A B j) fun e => ecg (cg A e) (jy A B e) (jx A B e) := by
    ext p; refine Eq.trans (by simp [w, mul_comm]) ((congrArg (· (p.2, p.1)) (wξ B h j)).trans ?_)
    --> p : Space × Space
    --> ⊢ (lc nE (CB A B j) fun e => ecg (cg A e) (jx A B e) (jy A B e)) (p.2, p.1) = (lc nE (CB A B j) …) p
    simp only [lc_ap]; /-> ⊢ ∑ i ∈ range nE, CB A B j i * (ecg (cg A i) (jx A B i) (jy A B i)) (p.2, p.1) = ∑ i ∈ range nE, CB A B j i * (ecg (cg A i) (jy A B i) (jx A B i)) p -/ exact sr fun e x => by simp [ecg, Kg_ap (cc e x).1, r2_symm (co p.2), mul_comm]
  have e1 (j) : Kg g0 * w A * ξ A j = tp (ρf A) 1 * tK A j := by
    rw [mul_assoc, wξ A hA]; ext p; simp only [tK, BoundedContinuousFunction.mul_apply, lc_ap, mul_sum, ecg, tp_apply, CT]; refine sr fun e x => ?_
    --> p : Space × Space;  e : ℕ;  x : e < nE
    --> ⊢ (Kg g0) p * (CB A A j e * ((Kg (cg A e)) p * ((PV (jx A A e)) p.1 * (PV (jy A A e)) p.2))) = (ρf A) p.1 * 1 p.2 * (CB A A j e / (sL A * kp (iR A) (ct A e)) * ((Kg (g0 + cg A e)) p * ((PV (ct A e)) p.1 * (PV (jy A A e)) p.2)))
    have a := kp_pos (iR A) (ct A e); have := (F.c1 A hA).1
    --> a : 0 < kp (iR A) (ct A e);  this : 0 < sL A
    rw [Kg_mul p0 (cc e x).1, (eq_inv_mul_iff_mul_eq₀ a.ne').2 (isp_ap (cc e x).2.1 p.1).symm]; simp [ρf]; /-> ⊢ (Kg g0) p * (CB A A j e * ((Kg (cg A e)) p * ((kp (iR A) (ct A e))⁻¹ * ((PM (iR A)) p.1 * (PV (ct A e)) p.1) * (PV (jy A A e)) p.2))) = sL A * (PM (iR A)) p.1 * (… * ((Kg g0) p * (Kg (cg A e)) p * …)) -/ field_simp
  have e2 (a b : 𝓚) : ip (μw.prod μw) ((m * ∑ B ∈ range 5, w B * w B) * a) b = ∑ B ∈ range 5, ip (μw.prod μw) (m * (w B * a)) (w B * b) := by
    simp only [ip, mul_sum, sum_mul, map_sum]; /-> ⊢ ∑ x ∈ range 5, (In (μw.prod μw)) (m * (w x * w x) * a * b) = ∑ B ∈ range 5, (In (μw.prod μw)) (m * (w B * a) * (w B * b)) -/ exact sc fun B => by congr 1; /-> B : ℕ  ⊢ m * (w B * w B) * a * b = m * (w B * a) * (w B * b) -/ ring
  have e3 (a b : ℕ → ℝ) (i j k l : ℕ → ℕ) : ip (μw.prod μw) (m * lc nE a fun e => ecg (cg A e) (i e) (k e)) (lc nE b fun e => ecg (cg A e) (j e) (l e))
      = ∑ e ∈ range nE, ∑ f ∈ range nE, a e * twom (i e) (j f) (k e) (l f) (cg A e + cg A f) * b f := by
    simp only [lc, mul_sum, mul_smul_comm, (ipB _).ss]; refine sr fun e x => sr fun f y => ?_; congr 2
    --> e : ℕ;  x : e < nE;  f : ℕ;  y : f < nE
    --> ⊢ ip (μw.prod μw) (m * ecg (cg A e) (i e) (k e)) (ecg (cg A f) (j f) (l f)) = …
    simp only [m, lc, sum_mul, smul_mul_assoc, (ipB _).suml, (ipB _).smull, twom, mul_sum]; refine sr fun r z => ?_
    --> r : ℕ;  z : r < nM
    --> ⊢ mc r * ip (μw.prod μw) (Kg (me r) * ecg (cg A e) (i e) (k e)) (ecg (cg A f) (j f) (l f)) = So (i e) (j f) * So (k e) (l f) * (mc r * tk (vv (i e) (j f) + vv (k e) (l f)) ((md (i e) (j f) 0 - md (k e) (l f) 0) ^ 2 + (md (i e) (j f) 1 - md (k e) (l f) 1) ^ 2 + (md (i e) (j f) 2 - md (k e) (l f) 2) ^ 2) (me r + (cg A e + cg A f)))
    rw [ecg, ← mul_assoc, ← Kg_mul (F.radpos.2 r z) (cc e x).1, ← ecg, two_eq (add_nonneg (F.radpos.2 r z) (cc e x).1) (cc f y).1, two, add_assoc (me r)]; /-> ⊢ mc r * (So (i e) (j f) * So (k e) (l f) * …) = So (i e) (j f) * So (k e) (l f) * (mc r * tk (vv (i e) (j f) + vv (k e) (l f)) ((md (i e) (j f) 0 - md (k e) (l f) 0) ^ 2 + (md (i e) (j f) 1 - md (k e) (l f) 1) ^ 2 + (md (i e) (j f) 2 - md (k e) (l f) 2) ^ 2) (me r + (cg A e + cg A f))) -/ ring
  refine (core1 F s hA).trans (le_of_eq ?_); simp only [e1, e2]; congr 1
  --> ⊢ ∑ j ∈ range nI, ∑ i ∈ range nI, (MD A i j * … + MX A i j * …) = ∑ x ∈ range nI, ∑ x_1 ∈ range nI, ((∑ B ∈ range 5, ip (μw.prod μw) (m * (w B * ξ A x_1)) (w B * ξ A x)) * s.G (lf A nO) (lf A nO) (φf A x_1) (φf A x) + (∑ B ∈ range 5, ip (μw.prod μw) (m * (w B * St.fl (ξ A x_1))) (w B * ξ A x)) * s.G (φf A x_1) (lf A nO) (lf A nO) (φf A x))
  refine sc fun j => sc fun i => ?_; congr 2
  --> j i : ℕ  ⊢ MD A i j = ∑ B ∈ range 5, ip (μw.prod μw) (m * (w B * ξ A i)) (w B * ξ A j)
  · exact sr fun B h => by rw [wξ B h, wξ B h, e3]; /-> B : ℕ;  h : B < 5  ⊢ ∑ e ∈ range nE, ∑ f ∈ range nE, CB A B i e * ED A B e f * CB A B j f = ∑ e ∈ range nE, ∑ f ∈ range nE, CB A B i e * twom (jx A B e) (jx A B f) (jy A B e) (jy A B f) (cg A e + cg A f) * CB A B j f -/ rfl
  --> j i : ℕ  ⊢ MX A i j = ∑ B ∈ range 5, ip (μw.prod μw) (m * (w B * St.fl (ξ A i))) (w B * ξ A j)
  · exact sr fun B h => by rw [wf B h, wξ B h, e3]; /-> B : ℕ;  h : B < 5  ⊢ ∑ e ∈ range nE, ∑ f ∈ range nE, CB A B i e * EX A B e f * CB A B j f = ∑ e ∈ range nE, ∑ f ∈ range nE, CB A B i e * twom (jy A B e) (jx A B f) (jx A B e) (jy A B f) (cg A e + cg A f) * CB A B j f -/ rfl
end Sol

namespace Sol

open Real Numerics
theorem lower (F : Facts) {ψ} (h : (molecule 42 21 nuclei).IsState ψ) : min 0 EL ≤ (molecule 42 21 nuclei).energy ψ := by
  rw [nuclei_eq] at h ⊢
  --> h : (molecule 42 21 (nuc 15 Zn Rn)).IsState ψ  ⊢ min 0 EL ≤ (molecule 42 21 (nuc 15 Zn Rn)).energy ψ
  rcases phys 15 Zn Rn 21 Zn_pos F.pos.2.2.1 h with e | ⟨s, T, pT, L, k⟩; /-> e : (molecule 42 21 (nuc 15 Zn Rn)).energy ψ = 0 -/ · simp [e]
  --> s : St μw 42;  T : ℝ;  pT : 0 ≤ T;  L : Lift s T
  --> k : 1 / 2 * T + 1 / 2 * s.Pair (WB vt) - ∑ A ∈ range 15, Zn A * (s.Pot (WN vt (Rn A)) + 2 / √π * (√vt * T)) + nuclearRepulsion (nuc 15 Zn Rn) ≤ (molecule 42 21 (nuc 15 Zn Rn)).energy ψ
  refine (min_le_right _ _).trans (le_trans ?_ k); clear k h
  --> ⊢ EL ≤ 1 / 2 * T + 1 / 2 * s.Pair (WB vt) - ∑ A ∈ range 15, Zn A * (s.Pot (WN vt (Rn A)) + 2 / √π * (√vt * T)) + nuclearRepulsion (nuc 15 Zn Rn)
  have k1 := L (fun f => ∑ j ∈ range nW, ip μw (VB j * f) f + 2 * kap * ip μw (1 * f) f + Φ fun a b => ip μw a f * ip μw b f)
    (∑ j ∈ range nW, s.Pot (VB j) + 2 * kap * s.Pot 1 + Φ s.γ) (th / 2) (by
      --> ⊢ s.Rep (fun f => ∑ j ∈ range nW, ip μw (VB j * f) f + 2 * kap * ip μw (1 * f) f + Φ fun a b => ip μw a f * ip μw b f) (∑ j ∈ range nW, s.Pot (VB j) + 2 * kap * s.Pot 1 + Φ s.γ)
      unfold Φ ΦY TR
      repeat' with_reducible first | exact s.Rep_base _ _ | exact s.Rep_pot _ | apply St.Rep.add | apply St.Rep.sub | apply St.Rep.mul | refine St.Rep.sum _ fun _ => ?_)
    fun u hu => onebody F hu
  --> k1 : 0 ≤ th / 2 * T + (∑ j ∈ range nW, s.Pot (VB j) + 2 * kap * s.Pot 1 + Φ s.γ)
  have k2 := longr F s
  --> k2 : s.Pot (lc nHa hc fun k => PM (hi k)) + ∑ A ∈ range 15, Zn A * s.Pot (WN (v0 + vA) (Rn A)) - cG + ΦY s.γ ≤ 1 / 2 * s.Pair (WB (v0 + v0))
  have k3 := shortr F s
  --> k3 : ∑ A ∈ range 5, ((cA A + TR nL (NA A) fun a b => s.γ (lf A a) (lf A b)) - s.Pot (ρf A * ρf A)) ≤ 1 / 2 * s.Pair (WB vt - WB (v0 + v0) + epsS • 1)
  have B := ipB (pm μw 42)
  --> B : Bil (ip (pm μw 42))
  let P : 𝓑 →ₗ[ℝ] ℝ := ⟨⟨s.Pot, fun a b => by simp only [St.Pot, map_add, add_mul, B.addl, sum_add_distrib]⟩,
    fun r a => by simp only [St.Pot, map_smul, smul_mul_assoc, B.smull, ← mul_sum]; /-> r : ℝ;  a : 𝓑  ⊢ r * ∑ i, ip (pm μw 42) ((At i) a * s.Ψ) s.Ψ = (RingHom.id ℝ) r • ∑ k, ip (pm μw 42) ((At k) a * s.Ψ) s.Ψ -/ rfl⟩
  have Pa (a) : P a = s.Pot a := rfl
  have p1 : s.Pot 1 = 42 := by simp [St.Pot, show ∀ k : Fin 42, At k (1 : 𝓑) = 1 from fun _ => rfl, s.norm]
  have p2 : s.Pair (WB vt - WB (v0 + v0) + epsS • 1) = s.Pair (WB vt) - s.Pair (WB (v0 + v0)) + 1722 * epsS := by
    simp only [St.Pair, map_add, map_sub, map_smul, add_mul, sub_mul, smul_mul_assoc, B.addl, B.subl, B.smull, sum_add_distrib, sum_sub_distrib,
      show ∀ k l : Fin 42, At2 k l (1 : 𝓚) = 1 from fun _ _ => rfl, one_mul, s.norm]; congr 1; simp; /-> ⊢ 42 * (41 * epsS) = 1722 * epsS -/ ring
  have k4 : P (∑ j ∈ range nW, VB j + ∑ A ∈ range 5, ρf A * ρf A + ∑ A ∈ range 15, Zn A • (WN vt (Rn A) - WN (v0 + vA) (Rn A) - epsN • 1)) ≤ P (lc nHa hc fun k => PM (hi k)) := by
    rw [Pa, Pa]; refine sum_le_sum fun k _ => In_mono (pm μw 42) fun X => ?_
    --> k : Fin 42;  x✝ : k ∈ univ;  X : Fin 42 → Space
    --> ⊢ ((At k) … * s.Ψ * s.Ψ) X ≤ ((At k) (lc nHa hc fun k => PM (hi k)) * s.Ψ * s.Ψ) X
    simp only [BoundedContinuousFunction.mul_apply, At_apply, mul_assoc]; refine mul_le_mul_of_nonneg_right ?_ (mul_self_nonneg _); generalize X k = x
    --> x : Space  ⊢ … x ≤ (lc nHa hc fun k => PM (hi k)) x
    have a := sum_le_sum (s := range nT) fun i h => mul_le_mul_of_nonneg_right (F.tv i (mem_range.1 h)) (tg_pos i x).le
    --> a : ∑ i ∈ range nT, tv i * tg i x ≤ ∑ i ∈ range nT, (((∑ k ∈ range nHa, if hi k = i then hc k else 0) - ∑ A ∈ range 15, ∑ k ∈ range (nN (ty A)), if ni A k = i then Zn A * nc (ty A) k else 0) - ∑ A ∈ range 5, if iL A = i then sL A * sL A else 0) * tg i x
    simp only [sub_mul, sum_sub_distrib, tv_eq F, scat1 fun k h => (F.hidx k h).2.1, scat1 fun k h => (F.lidx k h).2, scat2 fun A h k l => ((F.nidx A h).2 k l).2.1] at a
    --> a : ∑ j ∈ range nW, Vw j x ≤ ∑ s ∈ range nHa, hc s * tg (hi s) x - ∑ j ∈ range 15, ∑ s ∈ range (nN (ty j)), Zn j * nc (ty j) s * tg (ni j s) x - ∑ s ∈ range 5, sL s * sL s * tg (iL s) x
    rw [sr (n := nHa) fun k h => by rw [tg_pg (F.hidx k h).1], sr (n := 5) (g := fun A => ρf A x * ρf A x) fun A h => by
      --> a : ∑ j ∈ range nW, Vw j x ≤ ∑ a ∈ range nHa, hc a * pg (hi a) x - … - …;  A : ℕ;  h : A < 5
      --> ⊢ sL A * sL A * tg (iL A) x = (ρf A) x * (ρf A) x
      have := isp_pg (F.c1 A h).2.1 x; simp [kp_eq, r2_self, kf] at this; simp [tg_pg (F.lidx A h).1, ρf, PM_ap, ← this]; ring] at a
    --> a : ∑ j ∈ range nW, Vw j x ≤ ∑ a ∈ range nHa, hc a * pg (hi a) x - … - ∑ a ∈ range 5, (ρf a) x * (ρf a) x
    have b : ∑ A ∈ range 15, Zn A * (WN vt (Rn A) x - WN (v0 + vA) (Rn A) x - epsN) ≤ ∑ A ∈ range 15, ∑ k ∈ range (nN (ty A)), Zn A * nc (ty A) k * tg (ni A k) x :=
      sum_le_sum fun A h => by
        --> A : ℕ;  h : A ∈ range 15
        --> ⊢ Zn A * ((WN vt (Rn A)) x - (WN (v0 + vA) (Rn A)) x - epsN) ≤ ∑ k ∈ range (nN (ty A)), Zn A * nc (ty A) k * tg (ni A k) x
        obtain ⟨t, n⟩ := F.nidx A (mem_range.1 h)
        --> t : ty A < 2
        --> n : ∀ k < nN (ty A), 2 ≤ ni A k ∧ ni A k < nT ∧ pat (ni A k) = A ∧ ea (ni A k) = na (ty A) k
        refine (mul_le_mul_of_nonneg_left (sub_le_iff_le_add'.2 (by simpa only [WN_ap] using rad1 F t (r2_pos (co x) (Rn A)))) (Zn_pos A)).trans (le_of_eq ?_)
        --> ⊢ Zn A * RAD (ty A) (r2 (co x) (Rn A)) = ∑ k ∈ range (nN (ty A)), Zn A * nc (ty A) k * tg (ni A k) x
        rw [RAD, mul_sum]; refine sr fun k l => ?_; obtain ⟨a, -, b, c⟩ := n k l
        --> x✝ : k✝ ∈ univ;  k : ℕ;  l : k < nN (ty A);  a : 2 ≤ ni A k;  b : pat (ni A k) = A
        --> c : ea (ni A k) = na (ty A) k
        --> ⊢ Zn A * (nc (ty A) k * rexp (-na (ty A) k * r2 (co x) (Rn A))) = Zn A * nc (ty A) k * tg (ni A k) x
        have : ex (ni A k) = Rn A := by ext d; /-> d : ℕ  ⊢ ex (ni A k) d = Rn A d -/ rw [ex, eb, b, if_pos (mem_range.1 h), mul_div_cancel_left₀ _ (ea_pos _).ne']
        rw [tg_pg a, pg, this, c, gs, mul_assoc]
    simp only [BoundedContinuousFunction.coe_add, BoundedContinuousFunction.coe_sub, BoundedContinuousFunction.coe_smul, BoundedContinuousFunction.mul_apply,
      BoundedContinuousFunction.sum_apply, Pi.add_apply, Pi.sub_apply, smul_eq_mul, BoundedContinuousFunction.coe_one, Pi.one_apply, mul_one, lc_ap, PM_ap, VB_ap F]
    --> ⊢ ∑ x_1 ∈ range nW, Vw x_1 x + ∑ x_1 ∈ range 5, (ρf x_1) x * (ρf x_1) x + ∑ x_1 ∈ range 15, Zn x_1 * ((WN vt (Rn x_1)) x - (WN (v0 + vA) (Rn x_1)) x - epsN) ≤ ∑ x_1 ∈ range nHa, hc x_1 * pg (hi x_1) x
    linarith
  simp only [map_add, map_sub, map_sum, map_smul] at k4; simp only [Pa, smul_eq_mul, p1, mul_sub, sum_sub_distrib, ← sum_mul] at k4
  --> k4 : ∑ x ∈ range nW, s.Pot (VB x) + ∑ x ∈ range 5, s.Pot (ρf x * ρf x) + (∑ x ∈ range 15, Zn x * s.Pot (WN vt (Rn x)) - ∑ x ∈ range 15, Zn x * s.Pot (WN (v0 + vA) (Rn x)) - (∑ i ∈ range 15, Zn i) * (epsN * 42)) ≤ s.Pot (lc nHa hc fun k => PM (hi k))
  have k5 : ∑ t ∈ range nS1, s.γ (zf t) (zf t) ≤ 2 * ∑ t ∈ range nS1, ip μw (zf t) (zf t) := by
    rw [mul_sum]; /-> ⊢ ∑ t ∈ range nS1, s.γ (zf t) (zf t) ≤ ∑ i ∈ range nS1, 2 * ip μw (zf i) (zf i) -/ exact sum_le_sum fun t _ => by unfold St.γ; /-> t : ℕ;  x✝ : t ∈ range nS1  ⊢ s.g1 true (zf t) (zf t) + s.g1 false (zf t) (zf t) ≤ 2 * ip μw (zf t) (zf t) -/ linarith [s.pauli true (zf t), s.pauli false (zf t)]
  have z (t) : ip μw (zf t) (zf t) = ∑ i ∈ range nB, ∑ j ∈ range nB, zv t i * SB (oT + i) j * zv t j := by simp only [zf, (ipB _).qf, So_eq]; /-> ⊢ QF nB (fun i j => So (oT + i) (oT + j)) (zv t) = … -/ rfl
  simp only [z] at k5
  --> k5 : ∑ t ∈ range nS1, s.γ (zf t) (zf t) ≤ 2 * ∑ x ∈ range nS1, ∑ i ∈ range nB, ∑ j ∈ range nB, zv x i * SB (oT + i) j * zv x j
  have k7 := L _ _ 0 (((s.Rep_pot 1).mul kap2).sub (St.Rep.sum (range nS2) fun t => s.Rep_base (zf (nS1 + t)) (zf (nS1 + t)))) fun u _ => by
    --> u : H1;  x✝ : u ∈ HD
    --> ⊢ 0 ≤ 0 * KK u u + (kap2 * ip μw (1 * u.1) u.1 - ∑ i ∈ range nS2, ip μw (zf (nS1 + i)) u.1 * ip μw (zf (nS1 + i)) u.1)
    generalize u.1 = f
    --> f : 𝓑
    --> ⊢ 0 ≤ 0 * KK u u + (kap2 * ip μw (1 * f) f - ∑ i ∈ range nS2, ip μw (zf (nS1 + i)) f * ip μw (zf (nS1 + i)) f)
    have C := ipB μw
    --> C : Bil (ip μw)
    have e (a b) : ∑ i ∈ range nB, zv (nS1 + a) i * zS b i = ip μw (zf (nS1 + a)) (zf (nS1 + b)) := by
      rw [zf, C.lcl]; simp only [zf, C.lcr, So_eq]; /-> ⊢ … = ∑ x ∈ range nB, zv (nS1 + a) x * ∑ x_1 ∈ range nB, zv (nS1 + b) x_1 * So (oT + x) (oT + x_1) -/ rfl
    have a : 0 ≤ QF _ _ _ := F.z2 fun t => ip μw (zf (nS1 + t)) f
    --> a : 0 ≤ QF nS2 (fun s t => kap2 * dl s t - ∑ i ∈ range nB, zv (nS1 + s) i * zS t i) fun i => ip μw (zf (nS1 + i)) f
    simp only [e] at a; rw [QF_sub, QF_mul, QF_dl] at a
    --> a : 0 ≤ kap2 * ∑ i ∈ range nS2, ip μw (zf (nS1 + i)) f * ip μw (zf (nS1 + i)) f - QF nS2 (fun s t => ip μw (zf (nS1 + s)) (zf (nS1 + t))) fun i => ip μw (zf (nS1 + i)) f
    have b := C.quad (ipP _) f (lc nS2 (fun t => ip μw (zf (nS1 + t)) f) fun t => zf (nS1 + t)) (-kap2)
    --> b : 0 ≤ ip μw f f * (-kap2 * -kap2) + 2 * ip μw f (lc nS2 (fun t => ip μw (zf (nS1 + t)) f) fun t => zf (nS1 + t)) * -kap2 + ip μw (lc nS2 (fun t => ip μw (zf (nS1 + t)) f) fun t => zf (nS1 + t)) (lc nS2 (fun t => ip μw (zf (nS1 + t)) f) fun t => zf (nS1 + t))
    rw [C.qf, C.symm f (lc _ _ _), C.lcl] at b; rw [one_mul]
    --> b : 0 ≤ ip μw f f * (-kap2 * -kap2) + (2 * ∑ i ∈ range nS2, ip μw (zf (nS1 + i)) f * ip μw (zf (nS1 + i)) f) * -kap2 + QF nS2 (fun i j => ip μw (zf (nS1 + i)) (zf (nS1 + j))) fun t => ip μw (zf (nS1 + t)) f
    --> ⊢ 0 ≤ 0 * KK u u + (kap2 * ip μw f f - ∑ i ∈ range nS2, ip μw (zf (nS1 + i)) f * ip μw (zf (nS1 + i)) f)
    exact nonneg_of_mul_nonneg_right (by linarith) F.z1.2
  --> k7 : 0 ≤ 0 * T + (kap2 * s.Pot 1 - ∑ i ∈ range nS2, s.γ (zf (nS1 + i)) (zf (nS1 + i)))
  rw [p1] at k7
  --> k7 : 0 ≤ 0 * T + (kap2 * 42 - ∑ i ∈ range nS2, s.γ (zf (nS1 + i)) (zf (nS1 + i)))
  have k6 := mul_le_mul_of_nonneg_right F.th.1 pT
  --> k6 : (th + (∑ A ∈ range 15, Zn A) * (4 / √PI * √vt)) * T ≤ 1 * T
  simp only [sum_add_distrib, sum_sub_distrib, lf, p2] at k3; rw [Φ, p1, F.z1.1, sum_range_add _ nS1 nS2] at k1
  --> k1 : 0 ≤ th / 2 * T + (∑ j ∈ range nW, s.Pot (VB j) + 2 * kap * 42 + ((ΦY s.γ + ∑ A ∈ range 5, TR nL (NA A) fun a b => s.γ (Fu (oA A + a)) (Fu (oA A + b))) + (∑ x ∈ range nS1, s.γ (zf x) (zf x) + ∑ x ∈ range nS2, s.γ (zf (nS1 + x)) (zf (nS1 + x)))))
  --> k3 : (∑ x ∈ range 5, cA x + ∑ x ∈ range 5, TR nL (NA x) fun a b => s.γ (Fu (oA x + a)) (Fu (oA x + b))) - ∑ x ∈ range 5, s.Pot (ρf x * ρf x) ≤ 1 / 2 * (s.Pair (WB vt) - s.Pair (WB (v0 + v0)) + 1722 * epsS)
  simp only [mul_add, sum_add_distrib, ← sum_mul]; rw [Enn_eq, EL, cAs]; unfold PI at k6
  --> k6 : (th + (∑ A ∈ range 15, Zn A) * (4 / √π * √vt)) * T ≤ 1 * T
  --> ⊢ Enn - cG - 42 * (2 * kap + (∑ A ∈ range 15, Zn A) * epsN) - 861 * epsS + ∑ A ∈ range 5, cA A - 2 * ∑ s ∈ range nS1, ∑ i ∈ range nB, ∑ j ∈ range nB, zv s i * SB (oT + i) j * zv s j - 42 * kap2 ≤ 1 / 2 * T + 1 / 2 * s.Pair (WB vt) - (∑ x ∈ range 15, Zn x * s.Pot (WN vt (Rn x)) + (∑ i ∈ range 15, Zn i) * (2 / √π * (√vt * T))) + Enn
  linear_combination k1 + k2 + k3 + k4 + k5 + k7 + 1 / 2 * k6
theorem both (F : Facts) {L U : ℝ} (h0 : L ≤ 0) (hL : L ≤ EL) (hU : EU < U) : Claim L ∧ ¬Claim U := by
  obtain ⟨φ, a, b⟩ := upper F hU
  --> φ : (Fin 42 → Space) → ℝ;  a : (molecule 42 21 nuclei).IsState φ
  --> b : (molecule 42 21 nuclei).energy φ < U
  have l : L ∈ lowerBounds ((molecule 42 21 nuclei).energy '' {ψ | (molecule 42 21 nuclei).IsState ψ}) := by
    rintro _ ⟨ψ, h, rfl⟩; /-> ψ : (Fin 42 → Space) → ℝ;  h : ψ ∈ {ψ | (molecule 42 21 nuclei).IsState ψ}  ⊢ L ≤ (molecule 42 21 nuclei).energy ψ -/ exact (le_min h0 hL).trans (lower F h)
  exact ⟨le_csInf ⟨_, φ, a, rfl⟩ l, not_le.2 ((csInf_le ⟨_, l⟩ ⟨φ, a, rfl⟩).trans_lt b)⟩
end Sol

theorem main : Facts → Claim (-245.8339) ∧ ¬Claim (-232.1671) := fun F =>
  Sol.both F (by norm_num) F.lb F.ub
```
